# Hydrogen peroxide: a lower bound proved in Lean

## Problem

I want a rigorous lower bound on the ground-state energy of hydrogen peroxide H₂O₂ at its equilibrium geometry, with an O–O bond of 2.745 bohr, O–H bonds of 1.817 bohr and a twist of 112.5 degrees. The Hamiltonian is the nonrelativistic Coulomb one, with fixed point nuclei, and the energy includes their repulsion. The known value is -151.564 hartree.

## Result

The exact value is at least -152.6911. That is below the reference value by 0.74% of that value's size.

## The claim in Lean 4

```lean
import Mathlib

open MeasureTheory

abbrev Space := EuclideanSpace ℝ (Fin 3)

/-- The Coulomb energy of electrons at `x`, among nuclei given as (charge, position). -/
noncomputable def potential {N : ℕ} (nuclei : List (ℝ × Space)) (x : Fin N → Space) : ℝ :=
  ∑ i, ((∑ j ∈ Finset.Iio i, 1 / ‖x i - x j‖) - (nuclei.map fun n => n.1 / ‖x i - n.2‖).sum)

noncomputable def kinetic {N : ℕ} (ψ : (Fin N → Space) → ℝ) (x : Fin N → Space) : ℝ :=
  ∑ i, ∑ k, fderiv ℝ ψ x (Pi.single i (EuclideanSpace.single k 1)) ^ 2 / 2

/-- Every state of `N` electrons, of which the first `up` have spin up, has energy at least `E`. -/
def EnergyAtLeast (N up : ℕ) (nuclei : List (ℝ × Space)) (E : ℝ) : Prop :=
  ∀ ψ : (Fin N → Space) → ℝ, ContDiff ℝ (⊤ : ℕ∞) ψ → HasCompactSupport ψ →
    (∀ i j : Fin N, i ≠ j → (i.val < up ↔ j.val < up) → ∀ x, ψ (x ∘ Equiv.swap i j) = -ψ x) →
    E * ∫ x, ψ x ^ 2 ≤ ∫ x, (kinetic ψ x + potential nuclei x * ψ x ^ 2)

/-- The Coulomb repulsion of the nuclei, with each pair counted once. -/
noncomputable def nuclearRepulsion : List (ℝ × Space) → ℝ
  | [] => 0
  | n :: rest => (rest.map fun m => n.1 * m.1 / ‖n.2 - m.2‖).sum + nuclearRepulsion rest

/-- The electrons' energy plus the nuclei's repulsion is at least `E` in every state. -/
def TotalEnergyAtLeast (N up : ℕ) (nuclei : List (ℝ × Space)) (E : ℝ) : Prop :=
  EnergyAtLeast N up nuclei (E - nuclearRepulsion nuclei)

def Claim (bound : ℝ) : Prop :=
  TotalEnergyAtLeast 18 9
    [(8, !₂[0, 1.3723, 0]), (8, !₂[0, -1.3723, 0]), (1, !₂[1.4882, 1.6879, 0.9944]),
      (1, !₂[-1.4882, -1.6879, 0.9944])] bound
```

## Numerical facts

These assertions were checked in ball arithmetic. The proof assumes them, as the proposition `Facts` about exact real numbers, with their definitions in the namespace `Numerics`. A body of `...` stands for an array in the certificate.

```python
# The finite facts behind the lower bound for H2O2. Solution.lean explains how they are used.
bits = 128

def sz(i: Nat) -> Nat: ...
def pr(i: Nat) -> Real: ...

def dl(i: Nat, j: Nat) -> Real:
    return real(1) if i == j else 0
def sg(s: Nat) -> Real:
    return real(1) if s % 2 == 0 else -1
def hw(i: Nat, j: Nat) -> Real:
    return 1 / 2 if i == j else 1
def pos(x: Real) -> Real:
    return x if 0 < x else 1
def un(x: Real) -> Real:
    return x / 1000000000000
def ov(a: Real, b: Real, r: Real) -> Real:
    return exp(-(a * b / (a + b)) * r) * sqrt(pi / (a + b)) ** 3
def md(a: Real, x: Real, b: Real, y: Real) -> Real:
    return (a * x + b * y) / (a + b)
def ms(u: Nat, d: Nat) -> Real:
    return sg(u) if d < 2 else 1
def tri(i: Nat, j: Nat) -> Nat:
    return max(i, j) * (max(i, j) + 1) // 2 + min(i, j)

nK = sz(0)   # active orbitals
nL = sz(1)   # one-body basis functions, of which the first nK are the active orbitals
mK = sz(2)   # Gaussians on half of the molecule, for the active orbitals
mL = sz(3)   # and for the one-body basis
nT = sz(4)   # lattice Gaussians for the pair functions
nP = sz(5)   # lattice Gaussians for the Poincare inequality
nE = sz(6)   # products of two lattice Gaussians, up to symmetry
nF = sz(7)   # long-range potentials
nM = sz(8)   # their combinations, for each symmetry
nR = sz(9)   # radial cells
eta = pos(pr(0))
alpha = 1 - 144 * eta
delta = pos(pr(1))
deltaW = pr(2)
deltaR = pos(pr(3))
kW = pos(pr(4))
kS = pos(pr(5))
theta = pos(pr(6))
eps1 = pos(pr(7))
eps2 = pos(pr(8))
eps3 = pos(pr(9))
xi = pos(pr(10))
big = pr(11)
assert 9 <= nK and nK <= nL and mK <= mL and 0 < alpha  # sizes

def nuc(a: Nat, d: Nat) -> Real:
    return ms(a, d) * ((real(1372300000000) if d == 1 else 0) if a < 2 else (real(1488200000000) if d == 0 else (real(1687900000000) if d == 1 else 994400000000)))
def chg(t: Nat) -> Real:
    return real(8) if t == 0 else 1

# ---- Radial functions of u = r^2, each a constant plus a sum of exponentials.
# 0: 1/(short-range repulsion), 1: long-range repulsion, 2: Green's function, 3-4: screened nuclei,
# 5-6: their inverses, 7-8: rough bounds on them, 9-10: the screening potentials.
def rn(f: Nat) -> Nat: ...
def rc0(f: Nat) -> Real: ...
def rc(f: Nat, j: Nat) -> Real: ...
def rgd(f: Nat, j: Nat) -> Real: ...
def rnode(i: Nat) -> Real: ...
def rg(f: Nat, j: Nat) -> Real:
    return pos(rgd(f, j))
def rnd(i: Nat) -> Real:
    return rnode(i // 64) + (rnode(i // 64 + 1) - rnode(i // 64)) * (i % 64) / 64
@table(nR + 2)
def RX(i: Nat) -> Real:
    return rnd(min(i, nR))
@table(11, nR + 2)
def RV(f: Nat, i: Nat) -> Real:
    return rc0(f) + sum(rc(f, j) * exp(-rg(f, j) * RX(i)) for j in range(rn(f)))
@table(11, nR + 1)
def RE(f: Nat, i: Nat) -> Real:
    return sum(abs(rc(f, j)) * (((rg(f, j) * (RX(i + 1) - RX(i))) ** 2 / 8 if i < nR else 1) * exp(-rg(f, j) * RX(i))) for j in range(rn(f)))
def me(a: Real, b: Real, e: Real, c: Real, d: Real, h: Real) -> Real:
    return abs((b - a) * (d - c)) / 4 + e * max(abs(c), abs(d)) + max(abs(a), abs(b)) * h + e * h
def mef(f: Nat, g: Nat, i: Nat) -> Real:
    return me(RV(f, i), RV(f, i + 1), RE(f, i), RV(g, i), RV(g, i + 1), RE(g, i))
def rlo(f: Nat, i: Nat) -> Real:
    return min(RV(f, i), RV(f, i + 1)) - RE(f, i)
def rxv(i: Nat) -> Real:
    return RV(0, i) * RV(1, i) + 1
def rsq(i: Nat, a: Real, b: Real, e: Real, c: Real) -> Real:
    return me(RX(i) + c, RX(i + 1) + c, 0, a * a, b * b, me(a, b, e, a, b, e))
def rdf(i: Nat) -> Real:
    return RV(0, i) * RV(0, i) - (RX(i) + 0) * (rxv(i) * rxv(i))
def ruv(t: Nat, i: Nat) -> Real:
    return RV(3 + t, i) + RV(9 + t, i)
def rue(t: Nat, i: Nat) -> Real:
    return RE(3 + t, i) + RE(9 + t, i)
def rus(t: Nat, i: Nat) -> Real:
    return (RX(i) + eta ** 2) * (ruv(t, i) * ruv(t, i))
kap = 2 * delta / alpha
assert RX(0) <= 0  # rzero
assert all(1 / 1000 <= rlo(0, i) for i in range(nR + 1))  # rpos
assert all(max(rxv(i), rxv(i + 1)) + mef(0, 1, i) <= 0 or (i < nR and 0 <= min(rdf(i), rdf(i + 1)) - (mef(0, 0, i) + rsq(i, rxv(i), rxv(i + 1), mef(0, 1, i), 0))) for i in range(nR + 1))  # rrep
assert all(2 / alpha <= min((RX(i) + kap) * RV(2, i), (RX(i + 1) + kap) * RV(2, i + 1)) - me(RX(i) + kap, RX(i + 1) + kap, 0, RV(2, i), RV(2, i + 1), RE(2, i)) and 0 <= rlo(2, i) for i in range(nR + 1))  # rgreen
assert all(0 <= min(ruv(t, i), ruv(t, i + 1)) - rue(t, i) and chg(t) ** 2 <= min(rus(t, i), rus(t, i + 1)) - rsq(i, ruv(t, i), ruv(t, i + 1), rue(t, i), eta ** 2) for i in range(nR + 1) for t in range(2))  # rnuc
assert all(0 < rlo(3 + t, i) and 1 <= min(RV(3 + t, i) * RV(5 + t, i), RV(3 + t, i + 1) * RV(5 + t, i + 1)) - mef(3 + t, 5 + t, i) for i in range(nR + 1) for t in range(2))  # rinv
assert all(0 <= min(RV(7 + t, i) - RV(3 + t, i), RV(7 + t, i + 1) - RV(3 + t, i + 1)) - (RE(7 + t, i) + RE(3 + t, i)) for i in range(nR + 1) for t in range(2))  # rbar

# ---- The basis. Polynomial factors are made by finite differences of displaced s-Gaussians.
def aex(a: Nat) -> Real: ...
def acen(a: Nat, d: Nat) -> Real: ...
def adeg(a: Nat, d: Nat) -> Nat: ...
def astep(a: Nat, d: Nat) -> Real: ...
def cmono(k: Nat, a: Nat) -> Real: ...
def syd(k: Nat) -> Nat: ...
def sy(k: Nat) -> Nat:
    return syd(k) % 2
def par(p: Nat, q: Nat) -> Nat:
    return (sy(p) + sy(q)) % 2
@table(mL)
def ex(a: Nat) -> Real:
    return pos(aex(a))
@table(mL, 2, 3)
def cen(a: Nat, u: Nat, d: Nat) -> Real:
    return un(ms(u, d) * acen(a, d))
@table(mL, mL)
def lobe(a: Nat, b: Nat) -> Real:
    return prod(choose(adeg(b, d), adeg(a, d)) * sg(adeg(a, d) + adeg(b, d)) * exp(ex(a) * (adeg(a, d) * un(astep(a, d))) ** 2) / (2 * ex(a) * un(astep(a, d))) ** adeg(b, d) for d in range(3)) if adeg(a, 3) == adeg(b, 3) else 0
@table(nL, mL)
def CO(k: Nat, a: Nat) -> Real:
    return 0 if k < nK and mK <= a else sum(lobe(a, b) * cmono(k, b) for b in range(mL))

def k1(a: Real, x: Real, b: Real, y: Real, s: Real) -> Real:
    z = a + b + 4 * s * a * b
    return sqrt(pi / z) * exp(-(a * b / z) * (x - y) ** 2)
def wint(f: Nat, p: Real, r: Real) -> Real:
    return rc0(f) * sqrt(pi / p) ** 3 + sum(rc(f, j) * ov(rg(f, j), p, r) for j in range(rn(f)))
# 0: overlap, 1: kinetic energy plus a constant, 2: its inverse, 3: attraction, 4-7: the inverse attractions.
def prim(t: Nat, a: Nat, u: Nat, b: Nat, v: Nat) -> Real:
    r = sum((cen(a, u, d) - cen(b, v, d)) ** 2 for d in range(3))
    m = ex(a) * ex(b) / (ex(a) + ex(b))
    o = ov(ex(a), ex(b), r)
    def w(f: Nat, c: Nat) -> Real:
        return exp(-m * r) * wint(f + c // 2, ex(a) + ex(b), sum((un(nuc(c, d)) - md(ex(a), cen(a, u, d), ex(b), cen(b, v, d))) ** 2 for d in range(3)))
    return o if t == 0 else (alpha * (m * (3 - 2 * m * r) * o) + delta * o if t == 1 else (
        rc0(2) * o + sum(rc(2, j) * prod(k1(ex(a), cen(a, u, d), ex(b), cen(b, v, d), rg(2, j)) for d in range(3)) for j in range(rn(2))) if t == 2 else (
        sum(w(3, c) for c in range(4)) if t == 3 else w(5, t - 4))))
@table(8, mL, 2, mL, 2)
def PM(t: Nat, a: Nat, u: Nat, b: Nat, v: Nat) -> Real:
    return prim(t, a, u, b, v) if b <= a else 0
@table(8, 2, 2, mL, mL)
def PS(t: Nat, s: Nat, z: Nat, a: Nat, b: Nat) -> Real:
    return sum(sg(s * u + z * v) * (PM(t, a, u, b, v) if b <= a else PM(t, b, v, a, u)) for u in range(2) for v in range(2))
@table(8, nL, 2, mL)
def PQ(t: Nat, l: Nat, s: Nat, a: Nat) -> Real:
    z = sy(l)
    return sum(CO(l, b) * PS(t, s, z, a, b) for b in range(mL))
@table(8, nL, nL)
def ML(t: Nat, k: Nat, l: Nat) -> Real:
    s = sy(k)
    return sum(CO(k, a) * PQ(t, l, s, a) for a in range(mL)) if l <= k else 0
@table(8, nL, nL)
def MM(t: Nat, k: Nat, l: Nat) -> Real:
    return ML(t, k, l) if l <= k else ML(t, l, k)
assert psd(nL, lambda i, j: dl(i, j) - MM(0, i, j))  # sub1

def ud64(t: Nat, k: Nat, i: Nat) -> Real: ...
def ud32(t: Nat, k: Nat, i: Nat) -> Real: ...
rU = min(sz(14), nL // 2)
def ul(t: Nat, k: Nat) -> Nat:
    return min(nL if t == 0 else k + 1, nL)
@table(6, nL, nL)
def UD(t: Nat, k: Nat, i: Nat) -> Real:
    return 0 if ul(t, k) <= i or (t == 0 and k < 2 * rU and sy(i) != k % 2) else (ud64(t, k, i) if t < 2 else ud32(t // 2 - 1, k, i) * sg(t * sy(i)))
@table(nL, nL)
def EB(i: Nat, k: Nat) -> Real:
    return sum(UD(0, k, j) * MM(0, i, j) for j in range(nL))
@table(6, nL, nL)
def KM(t: Nat, i: Nat, j: Nat) -> Real:
    return MM(1, i, j) if t == 0 else (MM(2, i, j) - sum(EB(i, k) * EB(j, k) for k in range(nL)) if t == 1 else MM(t + 2, i, j))
@table(6, nL, nL)
def KU(t: Nat, l: Nat, i: Nat) -> Real:
    return sum(UD(t, l, j) * KM(t, i, j) for j in range(ul(t, l))) if i < ul(t, l) else 0
assert all(psd(nL, lambda k, l: (2 - dl(k, l)) * (dl(k, l) - sum(UD(t, l, i) * KU(t, k, i) for i in range(ul(t, l)))) if l <= k else 0) for t in range(6))  # ud

# ---- Lattice Gaussians. Number 2 i + 1 is the mirror image of number 2 i.
def gex(i: Nat) -> Real: ...
def gcen(i: Nat, d: Nat) -> Real: ...
def gi(i: Nat, d: Nat) -> Nat: ...
def g1(d: Nat, i: Nat, c: Nat) -> Real: ...
def g1n(d: Nat) -> Nat: ...
@table(nT + nP)
def ga(i: Nat) -> Real:
    return pos(gex(i // 2))
@table(nT + nP, 3)
def gc(i: Nat, d: Nat) -> Real:
    return un(ms(i, d) * gcen(i // 2, d))
assert all(g1(d, gi(i, d), 0) == gex(i // 2) and g1(d, gi(i, d), 1) == ms(i, d) * gcen(i // 2, d) for i in range(nT + nP) for d in range(3))  # gi
def kk1(d: Nat, x: Nat, y: Nat, j: Nat) -> Real:
    return k1(pos(g1(d, x, 0)), un(g1(d, x, 1)), pos(g1(d, y, 0)), un(g1(d, y, 1)), rg(2, j))
@table(g1n(0), g1n(0), rn(2))
def KX(x: Nat, y: Nat, j: Nat) -> Real:
    return rc(2, j) * kk1(0, x, y, j)
@table(g1n(1), g1n(1), rn(2))
def KY(x: Nat, y: Nat, j: Nat) -> Real:
    return kk1(1, x, y, j)
@table(g1n(2), g1n(2), rn(2))
def KZ(x: Nat, y: Nat, j: Nat) -> Real:
    return kk1(2, x, y, j)
@table((nT + nP) // 2, 2, mL)
def OA(i: Nat, s: Nat, a: Nat) -> Real:
    return sum(sg(s * u) * ov(ga(2 * i), ex(a), sum((gc(2 * i, d) - cen(a, u, d)) ** 2 for d in range(3))) for u in range(2))
@table((nT + nP) // 2, nL)
def O0(i: Nat, k: Nat) -> Real:
    s = sy(k)
    return sum(CO(k, a) * OA(i, s, a) for a in range(mL))
@table(nT, nL)
def OG(i: Nat, k: Nat) -> Real:
    return sg(sy(k) * i) * O0(i // 2, k)
@table(2, (nT + nP) // 2, rU)
def EG(s: Nat, i: Nat, k: Nat) -> Real:
    return sum(UD(0, 2 * k + s, j) * O0(i, j) for j in range(nL))
def gee(r: Nat, s: Nat, i: Nat, j: Nat) -> Real:
    return sum(EG(s, i, k) * EG(s, j, k) for k in range(r)) if j <= i else 0
def gov(a: Nat, b: Nat) -> Real:
    return ov(ga(a), ga(b), sum((gc(a, d) - gc(b, d)) ** 2 for d in range(3)))
# The Green's function on the complement of the basis, given the basis's even and odd parts x and y.
def gg0(a: Nat, b: Nat, x: Real, y: Real) -> Real:
    return rc0(2) * gov(a, b) + sum(KX(gi(a, 0), gi(b, 0), j) * KY(gi(a, 1), gi(b, 1), j) * KZ(gi(a, 2), gi(b, 2), j) for j in range(rn(2))) - (x + sg(a + b) * y)

# ---- The attraction is small on the complement of the basis: Gaussian Poincare inequalities.
def psc(k: Nat) -> Real: ...
def wi(c: Nat, j: Nat) -> Nat: ...
def mx(d: Nat, i: Nat) -> Real: ...
def mn(d: Nat) -> Nat: ...
def bdeg(a: Nat) -> Nat: ...
def badj(a: Nat, k: Nat) -> Nat: ...
nB = sz(10)
rP = min(sz(11), rU)
assert all(wi(c, j) < nP and gex((nT + wi(c, j)) // 2) == rgd(7 + c // 2, j) and all(ms(nT + wi(c, j), d) * gcen((nT + wi(c, j)) // 2, d) == nuc(c, d) for d in range(3)) for c in range(4) for j in range(rn(7 + c // 2)))  # wi
assert nT % 2 == 0 and nP % 2 == 0 and mx(1, 0) <= 0 and all(wi(2 * t, j) % 2 == 0 and wi(2 * t + 1, j) == wi(2 * t, j) + 1 for t in range(2) for j in range(rn(7 + t)))  # half
def pc(k: Nat) -> Real:
    return eps1 * psc(k // 2) ** 2 * sqrt(pi / ga(nT + k)) ** 3
def pw(k: Nat) -> Real:
    return sum(dl(wi(c, j), k) * (1 + kW) * rc(7 + c // 2, j) for c in range(4) for j in range(rn(7 + c // 2)))
@table(2, nP)
def mco(t: Nat, k: Nat) -> Real:
    return -(pc(k) / ga(nT + k)) if t == 0 else pc(k) - pw(k)
def msel(t: Nat, k: Nat) -> Nat: ...
assert all((msel(t, k) == 0 and 0 <= mco(t, k)) or (msel(t, k) == 1 and mco(t, k) <= 0) for t in range(2) for k in range(nP))  # msel
def ce(a: Real, l: Real, r: Real) -> Real:
    return min(real(1), 2 * a * max(real(0), 1 - 2 * a * max(real(0), max(l, -r)) ** 2) * ((r - l) ** 2 / 8)) * exp(-a * max(real(0), max(l, -r)) ** 2)
def cl(a: Real, l: Real, r: Real, v: Real) -> Real:
    e = 2 * a * max(real(0), 2 * a * max(l ** 2, r ** 2) - 1) * exp(-a * max(real(0), max(l, -r)) ** 2) * ((r - l) ** 2 / 8)
    return v - e if e < exp(-a * l ** 2) and e < exp(-a * r ** 2) else 0
def mval(e: Nat, d: Nat, i: Nat, a: Real, c: Real) -> Real:
    v = exp(-a * (mx(d, i) - c) ** 2)
    return min(dl(d, 1) if i == 0 else cl(a, mx(d, i - 1) - c, mx(d, i) - c, v), 0 if i == mn(d) else cl(a, mx(d, i) - c, mx(d, i + 1) - c, v)) if e == 0 else (
        v + max((1 - dl(d, 1)) * exp(-a * max(real(0), c - mx(d, i)) ** 2) if i == 0 else ce(a, mx(d, i - 1) - c, mx(d, i) - c),
                exp(-a * max(real(0), mx(d, i) - c) ** 2) if i == mn(d) else ce(a, mx(d, i) - c, mx(d, i + 1) - c)))
@table(2, 3, max(mn(0), max(mn(1), mn(2))) + 1, max(g1n(0), max(g1n(1), g1n(2))))
def MV(e: Nat, d: Nat, i: Nat, x: Nat) -> Real:
    return mval(e, d, i, pos(g1(d, x, 0)), un(g1(d, x, 1)))
@table(mn(0) + 1, mn(1) + 1, 2, nB)
def MR(i: Nat, j: Nat, t: Nat, a: Nat) -> Real:
    e = msel(t, badj(a, 0))
    return sum(mco(t, badj(a, k)) * MV(e, 0, i, gi(nT + badj(a, k), 0)) * MV(e, 1, j, gi(nT + badj(a, k), 1)) for k in range(bdeg(a)))
@table(2, mn(2) + 1, nB)
def MZ(t: Nat, k: Nat, a: Nat) -> Real:
    return MV(msel(t, badj(a, 0)), 2, k, gi(nT + badj(a, 0), 2))
def msum(t: Nat, i: Nat, j: Nat, k: Nat) -> Real:
    return sum(MR(i, j, t, a) * MZ(t, k, a) for a in range(nB))
assert all(sum(1 if badj(a, k) == e else 0 for a in range(nB) for k in range(bdeg(a))) == 1 for e in range(nP))  # bcov
assert all(badj(a, k) < nP and gi(nT + badj(a, k), 2) == gi(nT + badj(a, 0), 2) and all(msel(t, badj(a, k)) == msel(t, badj(a, 0)) for t in range(2)) for a in range(nB) for k in range(bdeg(a)))  # badj
assert all(-theta <= msum(0, i, j, k) and -deltaW <= msum(1, i, j, k) for i in range(mn(0) + 1) for j in range(mn(1) + 1) for k in range(mn(2) + 1))  # mesh
@table(2, nP // 2, nP // 2)
def EEP(s: Nat, i: Nat, j: Nat) -> Real:
    return gee(rP, s, nT // 2 + i, nT // 2 + j)
assert psd(nP, lambda k, l: (2 - dl(k, l)) * (dl(k, l) - psc(k // 2) * psc(l // 2) * gg0(nT + k, nT + l, EEP(0, k // 2, l // 2), EEP(1, k // 2, l // 2))) if l <= k else 0)  # poin
delta2 = deltaW + deltaR - theta / alpha * delta + (1 + kW) * sum(rc0(7 + c // 2) for c in range(4))

# ---- The long-range repulsion: mean field and uncertainty relations.
def uj(t: Nat, j: Nat) -> Nat: ...
def fj(a: Nat) -> Nat: ...
def fad(a: Nat) -> Real: ...
def fc(a: Nat, d: Nat) -> Real: ...
def fT(m: Nat, a: Nat) -> Real: ...
def yd(m: Nat, p: Nat, q: Nat) -> Real: ...
def fa(a: Nat) -> Real:
    return pos(fad(a))
def fb(j: Nat, a: Real) -> Real:
    return 2 * rg(1, j) * a / (2 * rg(1, j) - a)
def fk(j: Nat) -> Real:
    return rc(1, j) / sqrt(pi / (2 * rg(1, j) + 2 * rg(1, j))) ** 3
def fnorm(j: Nat, a: Real) -> Real:
    return 1 / (fk(j) * sqrt(pi / (2 * rg(1, j) + fb(j, a))) ** 3)
def fgram(j: Nat, a: Real, k: Nat, b: Real, r: Real) -> Real:
    return fk(j) * (fnorm(j, a) * fnorm(k, b) * ov(fb(j, a), fb(k, b), r)) if j == k else 0
assert all(0 < rc(1, j) for j in range(rn(1)))  # wpos
assert all(uj(t, j) < rn(1) and rg(9 + t, j) < 2 * rg(1, uj(t, j)) for t in range(2) for j in range(rn(9 + t)))  # uj
assert all(fj(a) < rn(1) and fa(a) < 2 * rg(1, fj(a)) for a in range(nF))  # fj
@table(nF, nF)
def FH(a: Nat, b: Nat) -> Real:
    return fgram(fj(a), fa(a), fj(b), fa(b), sum((fc(a, d) - fc(b, d)) ** 2 for d in range(3)))
assert psd(2 * nM, lambda m, n: dl(m, n) - sum(fT(m, a) * FH(a, b) * fT(n, b) for a in range(nF) for b in range(nF)))  # fT
dW = sum(rc(9 + c // 2, j) * rc(9 + e // 2, k) * fgram(uj(c // 2, j), rg(9 + c // 2, j), uj(e // 2, k), rg(9 + e // 2, k), sum((un(nuc(c, d)) - un(nuc(e, d))) ** 2 for d in range(3)))
         for c in range(4) for j in range(rn(9 + c // 2)) for e in range(4) for k in range(rn(9 + e // 2)))
shift = 18 * (delta + delta2 + sum(rc0(9 + c // 2) for c in range(4))) + dW / 2 + 9 * sum(rc(1, j) for j in range(rn(1))) - 153 * rc0(1)
@table(nK, nK, nM)
def YA(p: Nat, q: Nat, m: Nat) -> Real:
    return yd(m, p, q) - yd(m, q, p)
def yy(m: Nat, p: Nat, q: Nat) -> Real:
    return YA(p, q, m % nM) if par(p, q) == m // nM else 0
@table(nK, nF, nK)
def YH(q: Nat, f: Nat, p: Nat) -> Real:
    return -sum(fT(m, f) * yy(m, p, q) for m in range(2 * nM))
nC = nF * mK * 2
def cco(q: Nat, f: Nat, a: Nat, u: Nat) -> Real:
    return sum(YH(q, f, p) * CO(p, a) * sg(sy(p) * u) for p in range(nK)) * exp(-(fa(f) * ex(a) / (fa(f) + ex(a))) * sum((fc(f, d) - cen(a, u, d)) ** 2 for d in range(3)))
@table(nK, nC)
def CD(q: Nat, i: Nat) -> Real:
    return cco(q, i // 2 // mK, i // 2 % mK, i % 2)
@table(nC)
def CE(i: Nat) -> Real:
    return fa(i // 2 // mK) + ex(i // 2 % mK)
@table(nC, 3)
def CX(i: Nat, d: Nat) -> Real:
    return md(fa(i // 2 // mK), fc(i // 2 // mK, d), ex(i // 2 % mK), cen(i // 2 % mK, i % 2, d))
@table(nC, nC)
def CS(i: Nat, j: Nat) -> Real:
    return (2 - dl(i, j)) * ov(CE(i), CE(j), sum((CX(i, d) - CX(j, d)) ** 2 for d in range(3))) if j <= i else 0
@table(nC, nK)
def CSD(i: Nat, q: Nat) -> Real:
    return sum(CS(i, j) * CD(q, j) for j in range(i + 1))
@table(2, mL, nC)
def CA(s: Nat, a: Nat, i: Nat) -> Real:
    return sum(sg(s * u) * ov(CE(i), ex(a), sum((CX(i, d) - cen(a, u, d)) ** 2 for d in range(3))) for u in range(2))
@table(2, mL, nK)
def CB(s: Nat, a: Nat, q: Nat) -> Real:
    return sum(CD(q, i) * CA(s, a, i) for i in range(nC))
@table(nK, nL)
def CR(q: Nat, k: Nat) -> Real:
    return sum(CO(k, a) * CB(sy(k), a, q) for a in range(mL))
@table(nK, nK)
def CN(p: Nat, q: Nat) -> Real:
    return sum(CD(p, i) * CSD(i, q) for i in range(nC)) - sum(CR(p, k) * CR(q, k) for k in range(nL))

# ---- Pairs of active orbitals. Sector b has exchange symmetry b % 2 and rotation symmetry b // 2.
def np(z: Nat) -> Nat: ...
def no(z: Nat) -> Nat: ...
def pp(z: Nat, k: Nat) -> Nat: ...
def pq(z: Nat, k: Nat) -> Nat: ...
def ps(p: Nat, q: Nat) -> Nat: ...
def wt(z: Nat, k: Nat) -> Nat:
    return 1 if pp(z, k) == pq(z, k) else 2
assert all(pp(z, k) < nK and pq(z, k) < nK and par(pp(z, k), pq(z, k)) == z for z in range(2) for k in range(np(z)))  # pp
assert all(no(z) <= np(z) and no(z) <= 25 and all(pp(z, k) < 9 and pq(z, k) < 9 for k in range(no(z))) for z in range(2))  # no
assert all(sum(wt(z, k) * ((1 if pp(z, k) == p and pq(z, k) == q else 0) + (1 if pq(z, k) == p and pp(z, k) == q else 0)) for k in range(np(z))) == (2 if par(p, q) == z else 0) for z in range(2) for p in range(nK) for q in range(nK))  # pcov
assert all((pp(par(p, q), ps(p, q)) == p and pq(par(p, q), ps(p, q)) == q) or (pp(par(p, q), ps(p, q)) == q and pq(par(p, q), ps(p, q)) == p) for p in range(nK) for q in range(nK))  # ps

# ---- Pair functions on the lattice, and the kinetic energy that pays for them.
def tf(e: Nat, s: Nat) -> Nat: ...
def tc(b: Nat, m: Nat, e: Nat) -> Real: ...
def xd(p: Nat, k: Nat) -> Real: ...
def ygd(i: Nat) -> Real: ...
def hM(p: Nat, q: Nat) -> Real: ...
def tdeg(a: Nat) -> Nat: ...
def tadj(a: Nat, k: Nat) -> Nat: ...
def chi(b: Nat, g: Nat) -> Real:
    return sg(b * g + b // 2 * (g // 2))
def fng(e: Nat, g: Nat, s: Nat) -> Nat:
    return 2 * (tf(e, (s + g) % 2) // 2) + (tf(e, (s + g) % 2) + g // 2) % 2
@table(nE * 4, 2)
def fn(x: Nat, s: Nat) -> Nat:
    return fng(x // 4, x % 4, s)
assert all(fn(x, 0) < nT and sum(1 if tadj(a, k) == x else 0 for a in range(nT) for k in range(tdeg(a))) == 1 for x in range(nE * 4))  # tcov
assert all(tadj(a, k) < nE * 4 and fn(tadj(a, k), 1) == a for a in range(nT) for k in range(tdeg(a)))  # tadj
@table(nK, nL)
def XR(p: Nat, k: Nat) -> Real:
    return xd(p, k) if sy(k) == sy(p) else 0
@table(nL, nL)
def YG(i: Nat, j: Nat) -> Real:
    return ygd(tri(i, j))
@table(nT, nK)
def SA(a: Nat, p: Nat) -> Real:
    return sum(OG(a, k) * XR(p, k) for k in range(nL))
@table(nT, nL)
def OY(a: Nat, i: Nat) -> Real:
    return sum(YG(i, j) * OG(a, j) for j in range(nL))
@table(2, nT // 2, nT // 2)
def EET(s: Nat, i: Nat, j: Nat) -> Real:
    return gee(rU, s, i, j)
@table(nT, nT)
def G0L(a: Nat, b: Nat) -> Real:
    return gg0(a, b, EET(0, a // 2, b // 2), EET(1, a // 2, b // 2)) if b <= a else 0
def G0T(a: Nat, b: Nat) -> Real:
    return G0L(a, b) if b <= a else G0L(b, a)
@table(nT, nT)
def GYL(a: Nat, b: Nat) -> Real:
    return sum(OG(a, i) * OY(b, i) for i in range(nL)) if b <= a else 0
@table(nT, nT)
def GT(a: Nat, b: Nat) -> Real:
    return G0T(a, b) / eps2 + (GYL(a, b) if b <= a else GYL(b, a))
@table(2, nT, nK)
def SSA(t: Nat, a: Nat, p: Nat) -> Real:
    return sum(SA(a, q) * MM(0, p, q) for q in range(nK if t == 0 else 9))
@table(nT, nT)
def STH(a: Nat, b: Nat) -> Real:
    return sum(SA(a, p) * (2 * OG(b, p) + SSA(0, b, p)) for p in range(nK))
# Overlaps of the second electron's functions (0), and of their occupied parts (1).
@table(2, nT, nT)
def ST(t: Nat, a: Nat, b: Nat) -> Real:
    return gov(a, b) / 4 + (STH(a, b) + STH(b, a)) / 8 if t == 0 else sum(SA(a, p) * SSA(1, b, p) for p in range(9))
@table(4, 25, 9, 9)
def be(b: Nat, m: Nat, i: Nat, j: Nat) -> Real:
    return dl(pp(b // 2, m), i) * dl(pq(b // 2, m), j) + sg(b) * (dl(pq(b // 2, m), i) * dl(pp(b // 2, m), j))
@table(4, 25, nE * 4)
def am(b: Nat, m: Nat, x: Nat) -> Real:
    return chi(b, x % 4) * tc(b, m, x // 4)
@table(nE * 4, 9, 9)
def CC(x: Nat, i: Nat, j: Nat) -> Real:
    return sum(am(b, m, x) * be(b, m, i, j) for b in range(4) for m in range(no(b // 2)))
def gst(t: Nat, x: Nat, y: Nat) -> Real:
    return GT(fn(x, 0), fn(y, 0)) * ST(t, fn(x, 1), fn(y, 1))
def pm(s: Nat, x: Real, y: Real) -> Real:
    return x + y if s % 2 == 0 else x - y
def pm4(b: Nat, x: Real, y: Real, z: Real, w: Real) -> Real:
    return pm(b // 2, pm(b, x, y), pm(b, z, w))
def DB(t: Nat, x: Nat, c: Nat, f: Nat) -> Real:
    return pm4(c, gst(t, x, 4 * f), gst(t, x, 4 * f + 1), gst(t, x, 4 * f + 2), gst(t, x, 4 * f + 3))
# The two sectors c that can mix with sector b are numbered s = 0, 1.
def mix(t: Nat, b: Nat, s: Nat) -> Nat:
    return 2 * s + b % 2 if t == 0 else 2 * (b // 2) + s
@table(2, 4, 2, nE, nE)
def DBB(t: Nat, b: Nat, s: Nat, e: Nat, f: Nat) -> Real:
    c = mix(t, b, s)
    return pm4(b, DB(t, 4 * e, c, f), DB(t, 4 * e + 1, c, f), DB(t, 4 * e + 2, c, f), DB(t, 4 * e + 3, c, f))
@table(2, 4, 2, nE, 25)
def DC(t: Nat, b: Nat, s: Nat, e: Nat, n: Nat) -> Real:
    c = mix(t, b, s)
    return sum(tc(c, n, f) * DBB(t, b, s, e, f) for f in range(nE))
@table(2, 4, 25, 4, 25)
def Cost(t: Nat, b: Nat, m: Nat, c: Nat, n: Nat) -> Real:
    s = c // 2 if t == 0 else c % 2
    return sum(tc(b, m, e) * DC(t, b, s, e, n) for e in range(nE))
def CostB(b: Nat, m: Nat, n: Nat) -> Real:
    return Cost(0, b, m, b, n) + dl(m, n) / 100000000
assert psd(100, lambda i, j: dl(i // 25, j // 25) * CostB(i // 25, i % 25, j % 25) - dl(i // 25 % 2, j // 25 % 2) * Cost(0, i // 25, i % 25, j // 25, j % 25))  # cost
@table(4, 25, 4, 25, 9)
def OM(b: Nat, m: Nat, c: Nat, n: Nat, j: Nat) -> Real:
    return sum(12 * (be(b, m, i, j) * be(c, n, i, j)) + 9 * (be(b, m, j, i) * be(c, n, j, i)) + 36 * ((be(b, m, i, j) - be(b, m, j, i)) * (be(c, n, i, j) - be(c, n, j, i))) for i in range(9))
@table(4, 25)
def OMD(b: Nat, m: Nat) -> Real:
    return sum(OM(b, m, b, m, j) for j in range(9))
assert all(sum(OM(b, m, c, n, j) for j in range(9)) == dl(b, c) * (dl(m, n) * OMD(b, m)) and all(b // 2 == c // 2 or OM(b, m, c, n, j) == 0 for j in range(9)) for b in range(4) for m in range(no(b // 2)) for c in range(4) for n in range(no(c // 2)))  # om
@table(9)
def WH(j: Nat) -> Real:
    return sum(Cost(1, b, m, c, n) * OM(b, m, c, n, j) for b in range(4) for m in range(no(b // 2)) for c in range(4) for n in range(no(c // 2)))
@table(nE, 4, 25)
def TCW(e: Nat, b: Nat, m: Nat) -> Real:
    return OMD(b, m) * tc(b, m, e)
@table(nE, nE, 4)
def OW(e: Nat, f: Nat, b: Nat) -> Real:
    return sum(TCW(f, b, m) * tc(b, m, e) for m in range(no(b // 2)))
@table(4, 4, 4)
def CH(b: Nat, g: Nat, h: Nat) -> Real:
    return chi(b, g) * chi(b, h)
def sw1(x: Nat, y: Nat) -> Real:
    return GT(fn(x, 0), fn(y, 0)) * sum(CH(b, x % 4, y % 4) * OW(x // 4, y // 4, b) for b in range(4))
@table(nT, nT)
def SWL(a: Nat, b: Nat) -> Real:
    return sum(sw1(tadj(a, k), tadj(b, l)) for k in range(tdeg(a)) for l in range(tdeg(b))) if b <= a else 0
@table(nT, nT)
def SW(a: Nat, b: Nat) -> Real:
    return (SWL(a, b) if b <= a else SWL(b, a)) + dl(a, b) / 1000000
assert psd(nT, lambda a, b: SW(a, b))  # sw
@table(9, nE * 4)
def NU(i: Nat, x: Nat) -> Real:
    return sum((2 * CC(x, i, j) - CC(x, j, i)) * SSA(1, fn(x, 1), j) for j in range(9))
@table(9, nE * 4)
def AN(i: Nat, y: Nat) -> Real:
    return sum(GT(fn(y, 0), fn(x, 0)) * NU(i, x) for x in range(nE * 4))
nuSq = sum(NU(i, y) * AN(i, y) for i in range(9) for y in range(nE * 4))
@table(9, nT)
def XC(j: Nat, a: Nat) -> Real:
    return sum(2 * AN(i, tadj(a, k)) * (2 * CC(tadj(a, k), i, j) - CC(tadj(a, k), j, i)) for k in range(tdeg(a)) for i in range(9))
trS = sum(SW(a, b) * G0T(a, b) for a in range(nT) for b in range(nT))
trX = sum(XC(j, a) * G0T(a, b) * XC(j, b) for j in range(9) for a in range(nT) for b in range(nT))
assert show(theta / alpha + eps1 + eps2 + eps3 + 3 / 8 * (1 + 1 / kS) * trS + trX / (16 * xi)) <= 1  # budget

# ---- The one-body inequality.
@table(nL, nT)
def OT(i: Nat, a: Nat) -> Real:
    return OG(a, i)
@table(nL, nT)
def SO(j: Nat, a: Nat) -> Real:
    return 2 * sum(SW(a, b) * OT(j, b) for b in range(a)) + SW(a, a) * OT(j, a)
@table(nL, nL)
def OSO(i: Nat, j: Nat) -> Real:
    return sum(OT(i, a) * SO(j, a) for a in range(nT))
@table(6, nL, nL)
def UT(t: Nat, i: Nat, k: Nat) -> Real:
    return UD(t, k, i)
def uu(t: Nat, i: Nat, j: Nat) -> Real:
    return (2 - dl(i, j)) * sum(UT(t, i, k) * UT(t, j, k) for k in range(nL)) if j <= i else 0
@table(nL, nL)
def UE(i: Nat, j: Nat) -> Real:
    return uu(1, i, j)
@table(nL, nL)
def UW(i: Nat, j: Nat) -> Real:
    return sum(uu(c + 2, i, j) for c in range(4))
@table(nK, nL)
def XS(p: Nat, k: Nat) -> Real:
    return -XR(p, k) if p < 9 else XR(p, k)
@table(nK, nK)
def XX(p: Nat, q: Nat) -> Real:
    return sum(XS(p, k) * XS(q, k) for k in range(nL))
def v5(x: Nat, a: Real, b: Real, c: Real, d: Real, e: Real) -> Real:
    return a if x == 0 else (b if x == 1 else (c if x == 2 else (d if x == 3 else e)))
@table(5, 5)
def VV0(x: Nat, y: Nat) -> Real:
    return v5(x, 1, 0, 0, 0, 0) * v5(y, 1, 0, 0, 0, 0)
@table(5, 5)
def VV1(x: Nat, y: Nat) -> Real:
    return v5(x, 1, 0, 0, 0, 0) * v5(y, 0, -1, 2, 0, 0)
@table(5, 5)
def VV2(x: Nat, y: Nat) -> Real:
    return v5(x, 0, 1 + kW, -kW, 0, 0) * v5(y, 0, 1 + kW, -kW, 0, 0)
@table(5, 5)
def VV3(x: Nat, y: Nat) -> Real:
    return v5(x, 0, -1, 1, 0, 0) * v5(y, 0, -1, 1, 0, 0)
@table(5, 5)
def VV4(x: Nat, y: Nat) -> Real:
    return v5(x, 0, 0, 1, 0, 0) * v5(y, 1, -1, 1, 0, 0)
@table(5, 5)
def VV5(x: Nat, y: Nat) -> Real:
    return v5(x, 0, 0, 1, 0, 0) * v5(y, 0, 0, 1, 0, 0)
@table(5, 5)
def VV6(x: Nat, y: Nat) -> Real:
    return v5(x, 0, 0, 0, 0, 1) * v5(y, 0, 0, 0, 0, 1)
@table(5, 5)
def VV7(x: Nat, y: Nat) -> Real:
    return v5(x, 0, 0, 1, 0, 0) * v5(y, 0, 0, 0, 0, 1)
@table(5, 5)
def VV8(x: Nat, y: Nat) -> Real:
    return v5(x, 0, 0, 0, 1, 0) * v5(y, 0, 0, 0, 1, 0)
@table(5, 5)
def VV9(x: Nat, y: Nat) -> Real:
    return v5(x, 1, 0, 0, 0, 0) * v5(y, 0, 0, 0, 1, 0)
@table(5, 5)
def VV10(x: Nat, y: Nat) -> Real:
    return v5(x, 0, 0, 1, 0, 0) * v5(y, 0, 0, 0, 1, 0)
@table(5, 5)
def VV11(x: Nat, y: Nat) -> Real:
    return v5(x, -1, 1, 0, 0, 0) * v5(y, 0, 1, 0, 0, 0)
@table(5, 5)
def VV12(x: Nat, y: Nat) -> Real:
    return v5(x, -1, 1, 0, 0, 0) * v5(y, 1, 0, 0, 0, 0)
@table(5, 5)
def VV13(x: Nat, y: Nat) -> Real:
    return v5(x, -1, 0, 0, 0, 2) * v5(y, -1, 0, 0, 0, 2)
@table(5, 5)
def VV14(x: Nat, y: Nat) -> Real:
    return v5(x, 0, 0, 1, 0, 0) * v5(y, -1, 0, 0, 0, 2)
def one(x: Nat, i: Nat, y: Nat, j: Nat) -> Real:
    return (VV0(x, y) * MM(1, i, j)
        - (1 + 1 / kW) * (VV0(x, y) * MM(3, i, j))
        + delta2 * (VV1(x, y) * dl(i, j))
        + 1 / kW * (VV2(x, y) * UW(i, j))
        + eps3 * (VV3(x, y) * UE(i, j))
        + deltaR * (VV3(x, y) * dl(i, j))
        + VV4(x, y) * (CR(i, j) if i < nK and j < nL else 0)
        - 1 / (4 * deltaR) * (VV5(x, y) * (CN(i, j) if i < nK and j < nK else 0))
        - VV5(x, y) * (hM(i, j) if i < nK and j < nK else 0)
        - 3 / 2 * (1 + kS) * (VV6(x, y) * OSO(i, j))
        - VV7(x, y) * (sum(XC(i, a) * OT(j, a) for a in range(nT)) if i < 9 and j < nL else 0)
        - xi * (VV5(x, y) * (dl(i, j) if i < 9 and j < 9 else 0))
        + VV8(x, y) * YG(i, j)
        - 2 * (VV9(x, y) * dl(i, j))
        + 2 * (VV10(x, y) * (XR(i, j) if i < nK and j < nL else 0))
        + big * (VV11(x, y) * dl(i, j) - VV12(x, y) * MM(0, i, j))
        + big * (VV13(x, y) * dl(i, j)
            - 2 * (VV14(x, y) * (XS(i, j) if i < nK and j < nL else 0))
            + VV5(x, y) * (XX(i, j) if i < nK and j < nK else 0)))
assert psd(5 * nL, lambda i, j: one(i // nL, i % nL, j // nL, j % nL))  # one

# ---- Two-electron integrals of the inverse of the short-range repulsion.
def p1(d: Nat, x: Nat, c: Nat) -> Real: ...
def p1n(d: Nat) -> Nat: ...
def px(a: Nat, u: Nat, b: Nat, v: Nat, d: Nat) -> Nat: ...
def tA(x: Nat) -> Nat: ...
def tB(x: Nat) -> Nat: ...
def qoff(x: Nat) -> Nat: ...
def qX(i: Nat) -> Nat: ...
nJ = rn(0) + 1
nX = tri(mK, 0)
nN = max(np(0), np(1))
def kc(j: Nat) -> Real:
    return rc(0, j) if j < rn(0) else rc0(0)
def kg(j: Nat) -> Real:
    return rg(0, j) if j < rn(0) else 0
def pf(a: Real, x: Real, b: Real, y: Real) -> Real:
    return exp(-(a * b / (a + b)) * (x - y) ** 2)
def e1(p: Real, x: Real, q: Real, y: Real, g: Real) -> Real:
    z = p * q + g * (p + q)
    return pi / sqrt(z) * exp(-(p * q * g / z) * (x - y) ** 2)
assert all((p1(d, px(a, u, b, v, d), 0) == aex(a) and p1(d, px(a, u, b, v, d), 1) == ms(u, d) * acen(a, d) and p1(d, px(a, u, b, v, d), 2) == aex(b) and p1(d, px(a, u, b, v, d), 3) == ms(v, d) * acen(b, d))
           or (p1(d, px(a, u, b, v, d), 2) == aex(a) and p1(d, px(a, u, b, v, d), 3) == ms(u, d) * acen(a, d) and p1(d, px(a, u, b, v, d), 0) == aex(b) and p1(d, px(a, u, b, v, d), 1) == ms(v, d) * acen(b, d))
           for a in range(mK) for u in range(2) for b in range(mK) for v in range(2) for d in range(3))  # px
assert all(tA(tri(a, b)) == a and tB(tri(a, b)) == b and all(qX(qoff(tri(a, b)) + tri(c, d)) == tri(a, b) for c in range(a + 1) for d in range(c + 1)) for a in range(mK) for b in range(a + 1))  # tri
@table(3, max(p1n(0), max(p1n(1), p1n(2))), 3)
def P1(d: Nat, x: Nat, c: Nat) -> Real:
    a = pos(p1(d, x, 0))
    b = pos(p1(d, x, 2))
    return a + b if c == 0 else (md(a, un(p1(d, x, 1)), b, un(p1(d, x, 3))) if c == 1 else pf(a, un(p1(d, x, 1)), b, un(p1(d, x, 3))))
def ee(d: Nat, x: Nat, y: Nat, j: Nat) -> Real:
    return P1(d, x, 2) * P1(d, y, 2) * e1(P1(d, x, 0), P1(d, x, 1), P1(d, y, 0), P1(d, y, 1), kg(j))
@table(p1n(0), p1n(0), nJ)
def EX(x: Nat, y: Nat, j: Nat) -> Real:
    return kc(j) * ee(0, x, y, j)
@table(p1n(1), p1n(1), nJ)
def EY(x: Nat, y: Nat, j: Nat) -> Real:
    return ee(1, x, y, j)
@table(p1n(2), p1n(2), nJ)
def EZ(x: Nat, y: Nat, j: Nat) -> Real:
    return ee(2, x, y, j)
def e6(a: Nat, b: Nat, c: Nat, d: Nat, e: Nat, f: Nat) -> Real:
    return sum(EX(a, b, j) * EY(c, d, j) * EZ(e, f, j) for j in range(nJ))
def pint(a: Nat, b: Nat, v: Nat, c: Nat, u: Nat, d: Nat, w: Nat) -> Real:
    return 2 * hw(a, b) * hw(c, d) * hw(a, c) * e6(px(a, 0, b, v, 0), px(c, u, d, w, 0), px(a, 0, b, v, 1), px(c, u, d, w, 1), px(a, 0, b, v, 2), px(c, u, d, w, 2))
@table(qoff(nX), 2, 2, 2)
def PI(i: Nat, v: Nat, u: Nat, w: Nat) -> Real:
    return pint(tA(qX(i)), tB(qX(i)), v, tA(i - qoff(qX(i))), u, tB(i - qoff(qX(i))), w)
@table(2, 2, 2, qoff(nX))
def PJ(z: Nat, t: Nat, s: Nat, i: Nat) -> Real:
    return pm(t, pm(z + s, pm(s, PI(i, 0, 0, 0), PI(i, 0, 0, 1)), pm(s, PI(i, 0, 1, 0), PI(i, 0, 1, 1))), pm(z + s, pm(s, PI(i, 1, 0, 0), PI(i, 1, 0, 1)), pm(s, PI(i, 1, 1, 0), PI(i, 1, 1, 1))))
@table(2, 2, nX, mK, nK)
def H1(z: Nat, t: Nat, x: Nat, c: Nat, q: Nat) -> Real:
    s = sy(q)
    o = qoff(x)
    return sum(CO(q, d) * PJ(z, t, s, o + tri(c, d)) for d in range(c + 1)) if c <= tA(x) else 0
@table(2, 2, nX, nN)
def H2(z: Nat, t: Nat, x: Nat, k: Nat) -> Real:
    p = pp(z, k)
    q = pq(z, k)
    return sum(CO(p, c) * H1(z, t, x, c, q) + CO(q, c) * H1(z, t, x, c, p) for c in range(tA(x) + 1))
@table(2, nN, mK, nK)
def H3(z: Nat, k: Nat, a: Nat, q: Nat) -> Real:
    t = sy(q)
    return sum(CO(q, b) * H2(z, t, tri(a, b), k) for b in range(a + 1))
@table(2, nN, nN)
def H4(z: Nat, k: Nat, l: Nat) -> Real:
    p = pp(z, l)
    q = pq(z, l)
    return sum(CO(p, a) * H3(z, k, a, q) + CO(q, a) * H3(z, k, a, p) for a in range(mK))
def ER(p: Nat, q: Nat, r: Nat, s: Nat) -> Real:
    return H4(par(p, q), ps(p, q), ps(r, s)) + H4(par(p, q), ps(r, s), ps(p, q))
def RB(b: Nat, k: Nat, l: Nat) -> Real:
    z = b // 2
    return 2 * (ER(pp(z, k), pp(z, l), pq(z, k), pq(z, l)) + sg(b) * ER(pp(z, k), pq(z, l), pq(z, k), pp(z, l)))

# A triangular factor U of a lower bound on the inverse of RB. The large products use whole numbers with offsets.
def rlow(b: Nat, i: Nat) -> Nat: ...
def rdiag(b: Nat, k: Nat) -> Nat: ...
def ubyte(c: Nat, b: Nat, i: Nat) -> Nat: ...
def umul(c: Nat, b: Nat, i: Nat) -> Nat: ...
rstep = pr(12)
ustep = pr(13)
roff = sz(12)
uoff = sz(13)
@table(32)
def pow2(n: Nat) -> Nat:
    return 2 ** n
def floor(x: Real, n: Nat, a: Nat) -> Nat:
    return a if n == 0 else floor(x, n - 1, a if x < a + pow2(n - 1) else a + pow2(n - 1))
@table(4, nN, nN)
def RL(b: Nat, k: Nat, l: Nat) -> Nat:
    d = rlow(b, tri(k, l) // 4) // 4 ** (tri(k, l) % 4) % 4
    return 4 * floor((RB(b, k, l) / rstep + roff - d) / 4 + 1 / 2, 30, 0) + d + (rdiag(b, k) if k == l else 0) if l <= k and k < np(b // 2) else 0
@table(4, nN, nN)
def RN(b: Nat, k: Nat, l: Nat) -> Nat:
    return RL(b, max(k, l), min(k, l))
@table(4, nN, nN)
def UN(b: Nat, i: Nat, k: Nat) -> Nat:
    v = sum(256 ** c * ubyte(c, b, tri(i, k)) for c in range(3))
    m = max(1, umul(0, b, i) * umul(1, b, k) // 65536)
    return uoff + m * (v // 2) if v % 2 == 0 else uoff - m * (v // 2 + 1)
@table(4, nN, nN)
def UNT(b: Nat, k: Nat, i: Nat) -> Nat:
    return UN(b, i, k)
def RR(b: Nat, k: Nat, l: Nat) -> Real:
    return (real(RN(b, k, l)) - roff) * rstep
@table(4, nN, nN)
def UR(b: Nat, k: Nat, i: Nat) -> Real:
    return (real(UNT(b, k, i)) - uoff) * ustep
assert all(psd(np(b // 2), lambda k, l: RR(b, k, l) - RB(b, k, l)) for b in range(4))  # rr
woff = sz(18)
wbase = sz(19)
@table(4, nN)
def UCS(b: Nat, l: Nat) -> Nat:
    return sum(UNT(b, l, l + j) for j in range(np(b // 2) - l))
# The product of RR and U is rstep * ustep * (RU - woff).
@table(4, nN, nN)
def RU(b: Nat, l: Nat, i: Nat) -> Nat:
    n = np(b // 2) - l
    return sum(RN(b, i, l + j) * UNT(b, l, l + j) for j in range(n)) + n * (roff * uoff) + woff - (uoff * sum(RN(b, i, l + j) for j in range(n)) + roff * UCS(b, l)) if l <= i and i < np(b // 2) else 1
assert all(0 < RU(b, l, i) for i in range(nN) for l in range(nN) for b in range(4))  # ru
@table(4, nN, nN)
def RUH(b: Nat, l: Nat, i: Nat) -> Nat:
    return RU(b, l, i) // wbase
@table(4, nN, nN)
def RUL(b: Nat, l: Nat, i: Nat) -> Nat:
    return RU(b, l, i) % wbase
def uru(b: Nat, k: Nat, l: Nat) -> Real:
    n = np(b // 2) - k
    return rstep * ustep * ustep * (real(wbase) * sum(UNT(b, k, k + i) * RUH(b, l, k + i) for i in range(n)) + sum(UNT(b, k, k + i) * RUL(b, l, k + i) for i in range(n))
                                    - real(uoff) * sum(RU(b, l, k + i) for i in range(n)) - real(woff) * UCS(b, k) + n * (real(uoff) * woff))
assert all(psd(np(b // 2), lambda k, l: (2 - dl(k, l)) * (dl(k, l) - uru(b, k, l)) if l <= k else 0) for b in range(4))  # uru
@table(4, nN)
def URS(b: Nat, l: Nat) -> Real:
    return sum(real(UN(b, l, j)) - uoff for j in range(l + 1))
@table(4, nN, nN)
def UUL(b: Nat, k: Nat, l: Nat) -> Real:
    return ustep * ustep * (real(sum(UN(b, k, j) * UN(b, l, j) for j in range(l + 1))) - real(uoff) * sum(UN(b, k, j) for j in range(l + 1)) - uoff * URS(b, l)) if l <= k else 0
def UU(b: Nat, k: Nat, l: Nat) -> Real:
    return UUL(b, k, l) if l <= k else UUL(b, l, k)

# Integrals between the lattice pair functions and the active pairs.
def a1(d: Nat, i: Nat, c: Nat) -> Real: ...
def a1n(d: Nat) -> Nat: ...
def ax(a: Nat, u: Nat, d: Nat) -> Nat: ...
def t1(d: Nat, h: Nat, s: Nat) -> Nat: ...
def t1n(d: Nat) -> Nat: ...
def tx(e: Nat, d: Nat) -> Nat: ...
assert all(a1(d, ax(a, u, d), 0) == aex(a) and a1(d, ax(a, u, d), 1) == ms(u, d) * acen(a, d) for a in range(mK) for u in range(2) for d in range(3))  # ax
assert all(tf(e, s) < nT and t1(d, tx(e, d), s) == gi(tf(e, s), d) for e in range(nE) for s in range(2) for d in range(3))  # tx
@table(3, max(g1n(0), max(g1n(1), g1n(2))), max(a1n(0), max(a1n(1), a1n(2))), 3)
def T1(d: Nat, x: Nat, i: Nat, c: Nat) -> Real:
    a = pos(g1(d, x, 0))
    b = pos(a1(d, i, 0))
    return a + b if c == 0 else (md(a, un(g1(d, x, 1)), b, un(a1(d, i, 1))) if c == 1 else pf(a, un(g1(d, x, 1)), b, un(a1(d, i, 1))))
def te(d: Nat, h: Nat, i: Nat, k: Nat, j: Nat) -> Real:
    x = t1(d, h, 0)
    y = t1(d, h, 1)
    return T1(d, x, i, 2) * T1(d, y, k, 2) * e1(T1(d, x, i, 0), T1(d, x, i, 1), T1(d, y, k, 0), T1(d, y, k, 1), kg(j))
@table(t1n(0), a1n(0), a1n(0), nJ)
def TX(h: Nat, i: Nat, k: Nat, j: Nat) -> Real:
    return kc(j) * te(0, h, i, k, j)
@table(t1n(1), a1n(1), a1n(1), nJ)
def TY(h: Nat, i: Nat, k: Nat, j: Nat) -> Real:
    return te(1, h, i, k, j)
@table(t1n(2), a1n(2), a1n(2), nJ)
def TZ(h: Nat, i: Nat, k: Nat, j: Nat) -> Real:
    return te(2, h, i, k, j)
def t9(x: Nat, a: Nat, b: Nat, y: Nat, c: Nat, d: Nat, z: Nat, e: Nat, f: Nat) -> Real:
    return sum(TX(x, a, b, j) * TY(y, c, d, j) * TZ(z, e, f, j) for j in range(nJ))
@table(nE, mK, mK, 2, 2)
def TP(e: Nat, a: Nat, b: Nat, u: Nat, v: Nat) -> Real:
    return t9(tx(e, 0), ax(a, u, 0), ax(b, v, 0), tx(e, 1), ax(a, u, 1), ax(b, v, 1), tx(e, 2), ax(a, u, 2), ax(b, v, 2))
@table(nE, 2, mK, 2, mK)
def TS(e: Nat, s: Nat, a: Nat, t: Nat, b: Nat) -> Real:
    return pm(s, pm(t, TP(e, a, b, 0, 0), TP(e, a, b, 0, 1)), pm(t, TP(e, a, b, 1, 0), TP(e, a, b, 1, 1)))
@table(nE, nK, 2, mK)
def TQ(e: Nat, q: Nat, s: Nat, a: Nat) -> Real:
    t = sy(q)
    return sum(CO(q, b) * TS(e, s, a, t, b) for b in range(mK))
@table(nE, nK, nK)
def TM(e: Nat, p: Nat, q: Nat) -> Real:
    s = sy(p)
    return sum(CO(p, a) * TQ(e, q, s, a) for a in range(mK))
@table(4, nN, nE)
def TRE(b: Nat, k: Nat, e: Nat) -> Real:
    return pm(b, TM(e, pp(b // 2, k), pq(b // 2, k)), TM(e, pq(b // 2, k), pp(b // 2, k)))
@table(4, nN, 25)
def TR(b: Nat, k: Nat, m: Nat) -> Real:
    return 4 * sum(tc(b, m, e) * TRE(b, k, e) for e in range(nE))
@table(4, nN, nE)
def TOE(b: Nat, k: Nat, e: Nat) -> Real:
    p = pp(b // 2, k)
    q = pq(b // 2, k)
    return pm(b, SA(tf(e, 0), p) * SA(tf(e, 1), q), SA(tf(e, 0), q) * SA(tf(e, 1), p))
@table(4, nN, 25)
def TO(b: Nat, k: Nat, m: Nat) -> Real:
    return wt(b // 2, k) * sum(tc(b, m, e) * TOE(b, k, e) for e in range(nE))
def r3(p: Real, q: Real, r: Real, g: Real) -> Real:
    z = p * q + g * (p + q)
    return (pi / sqrt(z)) ** 3 * exp(-(p * q * g / z) * r)
def gpf(a: Nat, b: Nat) -> Real:
    return exp(-(ga(a) * ga(b) / (ga(a) + ga(b))) * sum((gc(a, d) - gc(b, d)) ** 2 for d in range(3)))
def g4(a: Nat, b: Nat, c: Nat, e: Nat) -> Real:
    r = sum((md(ga(a), gc(a, d), ga(b), gc(b, d)) - md(ga(c), gc(c, d), ga(e), gc(e, d))) ** 2 for d in range(3))
    p = ga(a) + ga(b)
    q = ga(c) + ga(e)
    return gpf(a, b) * gpf(c, e) * sum(kc(j) * r3(p, q, r, kg(j)) for j in range(nJ))
@table(nE, nE, 4)
def TG(e: Nat, f: Nat, g: Nat) -> Real:
    return g4(tf(e, 0), fng(f, g, 0), tf(e, 1), fng(f, g, 1)) if f <= e else 0
def tgb(b: Nat, e: Nat, f: Nat) -> Real:
    return 4 * sum(chi(b, g) * TG(e, f, g) for g in range(4))
@table(4, nE, nE)
def TE(b: Nat, e: Nat, f: Nat) -> Real:
    return tgb(b, e, f) if f <= e else tgb(b, f, e)
@table(4, nE, 25)
def TEC(b: Nat, e: Nat, n: Nat) -> Real:
    return sum(TE(b, e, f) * tc(b, n, f) for f in range(nE))
def TEE(b: Nat, m: Nat, n: Nat) -> Real:
    return sum(tc(b, m, e) * TEC(b, e, n) for e in range(nE))
@table(4, nN, 25)
def TU(b: Nat, k: Nat, m: Nat) -> Real:
    return sum(UU(b, k, l) * TR(b, l, m) for l in range(np(b // 2)))
def TUT(b: Nat, m: Nat, n: Nat) -> Real:
    return sum(TR(b, k, m) * TU(b, k, n) for k in range(np(b // 2)))
# The effective interaction in the active space.
def Veff(b: Nat, k: Nat, l: Nat) -> Real:
    return (UU(b, k, l) + (2 * (TO(b, l, k) - TU(b, l, k)) if k < no(b // 2) and l < np(b // 2) else 0)
            + (TUT(b, k, l) - TEE(b, k, l) - 2 * CostB(b, k, l) if k < no(b // 2) and l < no(b // 2) else 0))

# ---- The certificate for the active space: multipliers of the G (t = 0, 1) and Q (t = 2, 3) conditions.
def zn(b: Nat) -> Nat: ...
def zrank(b: Nat) -> Nat: ...
def zoff(b: Nat, i: Nat) -> Nat: ...
def zbyte(c: Nat, i: Nat) -> Nat: ...
def zmul(b: Nat, k: Nat) -> Nat: ...
def zdiag(b: Nat, i: Nat) -> Real: ...
def zw(t: Nat, p: Nat, q: Nat) -> Real: ...
def zp(t: Nat, p: Nat, q: Nat) -> Nat: ...
def cq(p: Nat, q: Nat) -> Real: ...
def zh(p: Nat, q: Nat) -> Real: ...
nZ = sz(15)
loff = sz(17)
# Each multiplier is L L^T plus a diagonal, where L + loff is a matrix of whole numbers.
def lnat(b: Nat, i: Nat, k: Nat) -> Nat:
    v = sum(256 ** c * zbyte(c, zoff(b, i) + k) for c in range(3))
    return loff + zmul(b, k) * (v // 2) if v % 2 == 0 else loff - zmul(b, k) * (v // 2 + 1)
@table(8, nZ, sz(16))
def LN(b: Nat, i: Nat, k: Nat) -> Nat:
    return lnat(b, i, k) if k <= i and i < zn(b) and k < zrank(b) else loff
@table(8, nZ)
def LS(b: Nat, j: Nat) -> Real:
    return loff * sum(real(LN(b, j, k)) - loff for k in range(min(j + 1, zrank(b))))
def zlow(b: Nat, i: Nat, j: Nat) -> Real:
    n = min(j + 1, zrank(b))
    return real(sum(LN(b, i, k) * LN(b, j, k) for k in range(n))) - real(loff) * sum(LN(b, i, k) for k in range(n)) - LS(b, j) + dl(i, j) * zdiag(b, i) ** 2
@table(4, nZ + 1, nZ)
def ZL(t: Nat, i: Nat, j: Nat) -> Real:
    return zlow(2 * t, i - 1, j) if j < i else zlow(2 * t + 1, j, i)
def ZD(t: Nat, z: Nat, i: Nat, j: Nat) -> Real:
    return ZL(t, max(i, j) + 1, min(i, j)) if z == 0 else ZL(t, min(i, j), max(i, j))
def ZT(t: Nat, p: Nat, q: Nat, r: Nat, s: Nat) -> Real:
    return zw(t, p, q) * ZD(t, par(p, q), zp(t, p, q), zp(t, r, s)) * zw(t, r, s) if par(p, q) == par(r, s) else 0
def ZY(p: Nat, q: Nat, r: Nat, s: Nat) -> Real:
    return sum(YA(p, q, m) * YA(r, s, m) for m in range(nM)) / 2 if par(p, q) == par(r, s) else 0
def ZQ(p: Nat, q: Nat, r: Nat, s: Nat) -> Real:
    return ZT(2, p, q, r, s) + ZT(3, p, q, r, s)
def ZZ(a: Nat, b: Nat, c: Nat, d: Nat) -> Real:
    return (ZT(0, c, a, b, d) + ZY(c, a, b, d) - ZT(1, c, a, b, d)) - 2 * ZT(1, d, a, b, c) + ZQ(a, b, c, d)
def ZW(a: Nat, b: Nat, c: Nat, d: Nat) -> Real:
    return ZZ(a, b, c, d) + ZZ(b, a, d, c)
@table(2, nN, nN)
def ZSD(z: Nat, k: Nat, l: Nat) -> Real:
    return ZW(pp(z, k), pq(z, k), pp(z, l), pq(z, l))
@table(2, nN, nN)
def ZSX(z: Nat, k: Nat, l: Nat) -> Real:
    return ZW(pp(z, k), pq(z, k), pq(z, l), pp(z, l))
def ZB(b: Nat, k: Nat, l: Nat) -> Real:
    return real(wt(b // 2, k)) * wt(b // 2, l) / 8 * pm(b, ZSD(b // 2, k, l), ZSX(b // 2, k, l))
assert all(psd(np(b // 2), lambda k, l: Veff(b, k, l) - ZB(b, k, l) + (dl(k, l) if b % 2 == 1 and pp(b // 2, k) == pq(b // 2, k) else 0)) for b in range(4))  # slack
@table(nK, nK)
def Z1(q: Nat, s: Nat) -> Real:
    return sum(MM(0, p, r) * ((ZT(0, p, q, r, s) + ZY(p, q, r, s) + 3 * ZT(1, p, q, r, s) - 2 * ZQ(p, q, r, s)) - 2 * ZQ(q, p, s, r) + ZQ(p, q, s, r) + ZQ(q, p, r, s)) if par(p, q) == par(r, s) else 0 for p in range(nK) for r in range(nK))
@table(nK, nK)
def ZC(p: Nat, q: Nat) -> Real:
    return sum((ZT(0, p, q, r, s) + ZT(0, r, s, p, q)) * cq(r, s) for r in range(nK) for s in range(nK))
def heff(p: Nat, q: Nat) -> Real:
    return hM(p, q) + (3 * dl(p, q) * WH(p) - sum(XC(p, a) * SA(a, q) for a in range(nT)) if p < 9 and q < 9 else 0)
assert psd(nK, lambda p, q: zh(p, q))  # zh
assert psd(nK, lambda p, q: heff(p, q) - Z1(p, q) + ZC(p, q) + zh(p, q))  # hres
zq0 = sum(ZQ(p, q, r, s) * (4 * (MM(0, p, r) * MM(0, q, s)) - 2 * (MM(0, p, s) * MM(0, q, r))) for p in range(nK) for q in range(nK) for r in range(nK) for s in range(nK))
econst = 2 * nuSq - 6 * sum(WH(j) * MM(0, j, j) for j in range(9))
zconst = zq0 + sum(ZC(p, q) * cq(p, q) for p in range(nK) for q in range(nK)) / 2 + 2 * sum(zh(p, q) * MM(0, p, q) for p in range(nK) for q in range(nK))
energy = show(econst - zconst - shift)
enuc = sum(chg(a // 2) * chg(b // 2) / sqrt(sum((un(nuc(b, d)) - un(nuc(a, d))) ** 2 for d in range(3))) for a in range(4) for b in range(a))
assert energy <= 0 and -152.6911 <= show(energy + enuc)  # final
```

The certificate's arrays, by value or by size: rn = [14, 9, 39, 37, 26, 42, 34, 17, 15, 27, 9]; rc0: 11; rc: 11 × 42; rgd: 11 × 42; rnode: 837; aex: 315; acen: 315 × 3; adeg: 315 × 4; astep: 315 × 3; cmono: 519 × 315; syd: 519; ud64: 2 × 519 × 519; ud32: 2 × 519 × 519; gex: 2308; gcen: 2308 × 3; g1: 3 × 406 × 2; g1n = [272, 406, 225]; gi: 4616 × 3; bdeg: 153; badj: 153 × 70; psc: 1674; wi: 4 × 17; mx: 3 × 175; mn = [173, 124, 167]; msel: 2 × 3348; uj: 2 × 27; fj = [0, 0, 0, 0, 0, 0, 0, 0, 0, 0, 0, 0, 0, 0, 0, 0, 0, 0, 1, 1, 1, 1, 1, 1, 1, 1, 2, 2, 2, 2]; fad: 30; fc: 30 × 3; fT: 22 × 30; yd: 11 × 72 × 72; np = [1333, 1295]; no = [25, 20]; pp: 2 × 1333; pq: 2 × 1333; ps: 72 × 72; tf: 1200 × 2; tc: 4 × 25 × 1200; xd: 72 × 519; ygd: 134940; hM: 72 × 72; tdeg: 1268; tadj: 1268 × 10; a1: 3 × 48 × 2; a1n = [40, 48, 24]; ax: 76 × 2 × 3; p1: 3 × 1176 × 4; p1n = [820, 1176, 300]; px: 76 × 2 × 76 × 2 × 3; t1: 3 × 154 × 2; t1n = [88, 154, 115]; tx: 1200 × 3; tA: 2926; tB: 2926; qoff: 2927; qX: 4355351; rdiag: 4 × 1333; rlow: 4 × 222278; ubyte: 3 × 4 × 889111; umul: 2 × 4 × 1333; zn = [2284, 2280, 2284, 2280, 1133, 1095, 1061, 1095]; zrank = [349, 348, 247, 240, 16, 15, 6, 8]; zoff: 8 × 2285; zbyte: 3 × 2571150; zw: 4 × 72 × 72; zp: 4 × 72 × 72; cq: 72 × 72; zh: 72 × 72; zmul: 8 × 349; zdiag: 8 × 2284; sz: 20; pr: 14.

The calls to `show` printed:

```text
[0.9986982797725342816846498 +/- 3.25e-26]
[-189.4732396095678242989117 +/- 1.65e-23]
[-152.6158976194426372792875 +/- 3.29e-23]
```

## Proof

Comments that start with `-->` or `/->` are Lean's own output: what is new in the first goal and its hypotheses before the next tactic, apart from very long entries. In them, … is a subterm that hasn't changed since that goal or hypothesis was last shown.

```lean
/-!
A lower bound for the ground-state energy of hydrogen peroxide.

The repulsion is bounded below by a positive definite long-range kernel plus a positive short-range one.
* The long-range part gives a screening potential, improved by uncertainty relations (`lift3`).
* The short-range part is bounded by a Bazley projection on pairs of active orbitals and on lattice pair functions (`twobody`).
  The lattice functions couple to the rest of the continuum, and kinetic energy pays for that by an anticommutator bound (`T2`).
* The one-body operator is bounded in the continuum by Hardy and Gaussian Poincare inequalities and a Schur complement (`onebody`).
* What remains is a finite Hamiltonian, which is bounded by a certificate for the D, Q and G conditions (`cert`).
-/
namespace Facts
variable (F : Facts)
include F
theorem sizes_ : (((9 : ℕ) ≤ Numerics.«nK») ∧ ((Numerics.«nK» ≤ Numerics.«nL») ∧ ((Numerics.«mK» ≤ Numerics.«mL») ∧ ((0 : ℝ) < Numerics.«alpha»)))) := F.1
theorem rzero_ : ((Numerics.«RX» (0 : ℕ)) ≤ (0 : ℝ)) := F.2.1

-- Left out here: 41 repetitive declarations (rpos_, rrep_, rgreen_, …, hres_).
theorem final_ : ((Numerics.«energy» ≤ (0 : ℝ)) ∧ ((-(152.6911 : ℝ)) ≤ ((Numerics.«energy» + Numerics.«enuc»)))) := F.2.2.2.2.2.2.2.2.2.2.2.2.2.2.2.2.2.2.2.2.2.2.2.2.2.2.2.2.2.2.2.2.2.2.2.2.2.2.2.2.2.2.2.1
end Facts
noncomputable section
namespace HP
open MeasureTheory Finset

section sums
variable {α β γ δ ε ζ M : Type*} [AddCommMonoid M] {s : Finset α} {t : Finset β} {u : Finset γ}
  {v : Finset δ} {w : Finset ε} {x : Finset ζ} {g : α → M}
theorem sp0 {f : α → M} (h : ∀ a ∈ s, f a = g a) : ∑ a ∈ s, f a = ∑ a ∈ s, g a := sum_congr rfl h
theorem sp1 {f : β → α → M} (h : ∀ a ∈ s, ∑ b ∈ t, f b a = g a) :
    ∑ b ∈ t, ∑ a ∈ s, f b a = ∑ a ∈ s, g a := sum_comm.trans (sp0 h)
theorem sp2 {f : γ → β → α → M} (h : ∀ a ∈ s, ∑ c ∈ u, ∑ b ∈ t, f c b a = g a) :
    ∑ c ∈ u, ∑ b ∈ t, ∑ a ∈ s, f c b a = ∑ a ∈ s, g a :=
  (sp0 fun _ _ => sp1 fun _ _ => rfl).trans (sp1 h)
theorem sp3 {f : δ → γ → β → α → M} (h : ∀ a ∈ s, ∑ d ∈ v, ∑ c ∈ u, ∑ b ∈ t, f d c b a = g a) :
    ∑ d ∈ v, ∑ c ∈ u, ∑ b ∈ t, ∑ a ∈ s, f d c b a = ∑ a ∈ s, g a :=
  (sp0 fun _ _ => sp2 fun _ _ => rfl).trans (sp1 h)
theorem sp4 {f : ε → δ → γ → β → α → M}
    (h : ∀ a ∈ s, ∑ e ∈ w, ∑ d ∈ v, ∑ c ∈ u, ∑ b ∈ t, f e d c b a = g a) :
    ∑ e ∈ w, ∑ d ∈ v, ∑ c ∈ u, ∑ b ∈ t, ∑ a ∈ s, f e d c b a = ∑ a ∈ s, g a :=
  (sp0 fun _ _ => sp3 fun _ _ => rfl).trans (sp1 h)
theorem sp5 {f : ζ → ε → δ → γ → β → α → M}
    (h : ∀ a ∈ s, ∑ z ∈ x, ∑ e ∈ w, ∑ d ∈ v, ∑ c ∈ u, ∑ b ∈ t, f z e d c b a = g a) :
    ∑ z ∈ x, ∑ e ∈ w, ∑ d ∈ v, ∑ c ∈ u, ∑ b ∈ t, ∑ a ∈ s, f z e d c b a = ∑ a ∈ s, g a :=
  (sp0 fun _ _ => sp4 fun _ _ => rfl).trans (sp1 h)
end sums

/-- Proves that two nested sums agree up to the order of summation. -/
syntax "sum_perm" : tactic
macro_rules | `(tactic| sum_perm) => `(tactic| first
  | ((with_reducible apply sp0); intro _ _; sum_perm)
  | ((with_reducible apply sp1); intro _ _; sum_perm)
  | ((with_reducible apply sp2); intro _ _; sum_perm)
  | ((with_reducible apply sp3); intro _ _; sum_perm)
  | ((with_reducible apply sp4); intro _ _; sum_perm)
  | ((with_reducible apply sp5); intro _ _; sum_perm)
  | (with_reducible rfl)
  | ring1)
macro "lin" loc:(Lean.Parser.Tactic.location)? : tactic => `(tactic| simp only [map_sum, map_smul,
  LinearMap.sum_apply, LinearMap.smul_apply, smul_eq_mul, Finset.mul_sum, Finset.sum_mul, Finset.sum_div,
  Finset.smul_sum] $[$loc]?)
macro "addl" loc:(Lean.Parser.Tactic.location)? : tactic => `(tactic| simp only [map_add, map_sub, map_smul, map_neg,
  LinearMap.add_apply, LinearMap.sub_apply, LinearMap.neg_apply, LinearMap.smul_apply, smul_eq_mul] $[$loc]?)
macro "sum_join" : tactic => `(tactic| simp only [← Finset.sum_add_distrib, ← Finset.sum_sub_distrib,
  ← Finset.sum_neg_distrib, Finset.mul_sum, Finset.sum_mul, Finset.sum_div])
macro "sum_ring" : tactic => `(tactic| ((try lin) <;> (try sum_join) <;> sum_perm))

def qf (n : ℕ) (m : ℕ → ℕ → ℝ) (x y : ℕ → ℝ) : ℝ := ∑ i ∈ range n, ∑ j ∈ range n, x i * m i j * y j
def PSD (n : ℕ) (m : ℕ → ℕ → ℝ) : Prop := … (left out)
def dl (i j : ℕ) : ℝ := if i = j then 1 else 0

theorem sum_dl {n i : ℕ} (h : i < n) (f : ℕ → ℝ) : ∑ j ∈ range n, dl i j * f j = f i := by simp [dl, h]
theorem sum_dl2 (n : ℕ) (f : ℕ → ℕ → ℝ) :
    ∑ i ∈ range n, ∑ j ∈ range n, dl i j * f i j = ∑ i ∈ range n, f i i :=
  sp0 fun _ h => sum_dl (mem_range.1 h) _

variable {V : Type*} [AddCommGroup V] [Module ℝ V] {ι : Type*}
abbrev Bil (V : Type*) [AddCommGroup V] [Module ℝ V] := V →ₗ[ℝ] V →ₗ[ℝ] ℝ
structure IsP (B : Bil V) : Prop where
  symm : ∀ u v, B u v = B v u
  nn : ∀ u, 0 ≤ B u u

theorem PSD.congr {n A B} (h : PSD n A) (e : ∀ i < n, ∀ j < n, A i j = B i j) : PSD n B := fun x =>
  (h x).trans_eq (sp0 fun i hi => sp0 fun j hj => by rw [e i (mem_range.1 hi) j (mem_range.1 hj)])

theorem PSD.le {n} {A B : ℕ → ℕ → ℝ} (h : PSD n fun i j => A i j - B i j) (x) : qf n B x x ≤ qf n A x x := by
  have := h x
  simpa [qf, mul_sub, sub_mul] using this

theorem PSD.pull {n A} (h : PSD n A) (s : Finset ι) (p : ι → ℕ) (hp : ∀ i ∈ s, p i < n) (x : ι → ℝ) :
    0 ≤ ∑ i ∈ s, ∑ j ∈ s, x i * A (p i) (p j) * x j := by
  refine (h fun a => ∑ i ∈ s, dl (p i) a * x i).trans_eq ?_
  --> ⊢ ∑ i ∈ range n, ∑ j ∈ range n, (∑ i_1 ∈ s, dl (p i_1) i * x i_1) * A i j * ∑ i ∈ s, dl (p i) j * x i = …
  trans ∑ i ∈ s, ∑ j ∈ s, ∑ a ∈ range n, dl (p i) a * ∑ b ∈ range n, dl (p j) b * (x i * A a b * x j)
  --> ⊢ … = ∑ i ∈ s, ∑ j ∈ s, ∑ a ∈ range n, dl (p i) a * ∑ b ∈ range n, dl (p j) b * (x i * A a b * x j)
  · sum_ring
  --> ⊢ ∑ i ∈ s, ∑ j ∈ s, ∑ a ∈ range n, dl (p i) a * ∑ b ∈ range n, dl (p j) b * (x i * A a b * x j) = …
  · exact sp0 fun i hi => sp0 fun j hj => by rw [sum_dl (hp i hi), sum_dl (hp j hj)]

theorem schur (s : Finset ι) (A Q : ι → ι → ℝ) (hA : ∀ x : ι → ℝ, 0 ≤ ∑ i ∈ s, ∑ j ∈ s, x i * A i j * x j)
    (hQ : ∀ x : ι → ℝ, 0 ≤ ∑ i ∈ s, ∑ j ∈ s, x i * Q i j * x j) (hs : ∀ i j, Q i j = Q j i) :
    0 ≤ ∑ i ∈ s, ∑ j ∈ s, A i j * Q i j := by
  classical
  have r : ∀ B : ι → ι → ℝ, (∀ x : ι → ℝ, 0 ≤ ∑ i ∈ s, ∑ j ∈ s, x i * B i j * x j) →
      ∀ x : s → ℝ, 0 ≤ ∑ i : s, ∑ j : s, x i * B i j * x j := fun B h x => by
    --> B : ι → ι → ℝ;  h : ∀ (x : ι → ℝ), 0 ≤ ∑ i ∈ s, ∑ j ∈ s, x i * B i j * x j;  x : ↥s → ℝ
    --> ⊢ 0 ≤ ∑ i, ∑ j, x i * B ↑i ↑j * x j
    have := h fun i => if h : i ∈ s then x ⟨i, h⟩ else 0
    --> this : 0 ≤ ∑ i ∈ s, ∑ j ∈ s, (if h : i ∈ s then x ⟨i, h⟩ else 0) * B i j * if h : j ∈ s then x ⟨j, h⟩ else 0
    simp only [← sum_coe_sort s] at this
    --> this : 0 ≤ ∑ i, ∑ i_1, (if h : ↑i ∈ s then x ⟨↑i, h⟩ else 0) * B ↑i ↑i_1 * if h : ↑i_1 ∈ s then x ⟨↑i_1, h⟩ else 0
    simpa using this
  have : (Matrix.of fun i j : s => Q i j).PosSemidef := by
    refine Matrix.PosSemidef.of_dotProduct_mulVec_nonneg (by ext i j; simp [hs i j]) fun x => ?_
    --> x : ↥s → ℝ  ⊢ 0 ≤ star x ⬝ᵥ (Matrix.of fun i j => Q ↑i ↑j).mulVec x
    refine (r Q hQ x).trans_eq ?_
    --> ⊢ ∑ i, ∑ j, x i * Q ↑i ↑j * x j = star x ⬝ᵥ (Matrix.of fun i j => Q ↑i ↑j).mulVec x
    simp only [dotProduct, Matrix.mulVec, star_trivial, Matrix.of_apply]; /-> ⊢ ∑ i, ∑ j, x i * Q ↑i ↑j * x j = ∑ i, x i * ∑ i_1, Q ↑i ↑i_1 * x i_1 -/ sum_ring
  obtain ⟨m, v, hv⟩ := Matrix.posSemidef_iff_eq_sum_vecMulVec.1 this
  --> m : ℕ;  v : Fin m → ↥s → ℝ
  --> hv : (Matrix.of fun i j => Q ↑i ↑j) = ∑ i, Matrix.vecMulVec (v i) (star (v i))
  have e : ∀ i j : s, Q i j = ∑ k, v k i * v k j := fun i j => by
    --> i j : ↥s  ⊢ Q ↑i ↑j = ∑ k, v k i * v k j
    simpa [Matrix.sum_apply, Matrix.vecMulVec_apply] using congrFun₂ hv i j
  refine (sum_nonneg fun k (_ : k ∈ univ) => r A hA (v k)).trans_eq ?_
  --> ⊢ ∑ i, ∑ i_1, ∑ j, v i i_1 * A ↑i_1 ↑j * v i j = ∑ i ∈ s, ∑ j ∈ s, A i j * Q i j
  simp only [← sum_coe_sort s, e]; /-> ⊢ ∑ i, ∑ i_1, ∑ j, v i i_1 * A ↑i_1 ↑j * v i j = ∑ x, ∑ x_1, A ↑x ↑x_1 * ∑ k, v k x * v k x_1 -/ sum_ring

theorem bil_sum (B : Bil V) (s : Finset ι) (x y : ι → ℝ) (u v : ι → V) :
    B (∑ i ∈ s, x i • u i) (∑ i ∈ s, y i • v i) = ∑ i ∈ s, ∑ j ∈ s, x i * B (u i) (v j) * y j := by sum_ring

theorem IsP.gram {B : Bil V} (hB : IsP B) (s : Finset ι) (A : ι → ι → ℝ)
    (hA : ∀ x : ι → ℝ, 0 ≤ ∑ i ∈ s, ∑ j ∈ s, x i * A i j * x j) (v : ι → V) :
    0 ≤ ∑ i ∈ s, ∑ j ∈ s, A i j * B (v i) (v j) :=
  schur s _ _ hA (fun x => by rw [← bil_sum]; exact hB.nn _) fun _ _ => hB.symm _ _

theorem PSD.gram {n A} (h : PSD n A) {B : Bil V} (hB : IsP B) (s : Finset ι) (p : ι → ℕ)
    (hp : ∀ i ∈ s, p i < n) (v : ι → V) : 0 ≤ ∑ i ∈ s, ∑ j ∈ s, A (p i) (p j) * B (v i) (v j) :=
  hB.gram s _ (h.pull s p hp) v

theorem IsP.two {B : Bil V} (hB : IsP B) (u v : V) : 2 * B u v ≤ B u u + B v v := by
  have := hB.nn (u - v); addl at this; /-> this : 0 ≤ (B u) u - (B v) u - ((B u) v - (B v) v) -/ linarith [hB.symm u v]

theorem IsP.add_le {B : Bil V} (hB : IsP B) (u v : V) {k : ℝ} (hk : 0 < k) :
    B (u + v) (u + v) ≤ (1 + k) * B u u + (1 + 1 / k) * B v v := by
  have := hB.two (k • u) v
  --> this : 2 * (B (k • u)) v ≤ (B (k • u)) (k • u) + (B v) v
  addl at this; addl; rw [hB.symm v u]
  --> this : 2 * (k * (B u) v) ≤ k * (k * (B u) u) + (B v) v
  --> ⊢ (B u) u + (B u) v + ((B u) v + (B v) v) ≤ (1 + k) * (B u) u + (1 + 1 / k) * (B v) v
  refine le_of_mul_le_mul_left ?_ hk
  --> ⊢ k * ((B u) u + (B u) v + ((B u) v + (B v) v)) ≤ k * ((1 + k) * (B u) u + (1 + 1 / k) * (B v) v)
  field_simp; /-> ⊢ k * ((B u) u + (B u) v + ((B u) v + (B v) v)) ≤ k * (B u) u * (1 + k) + (B v) v * (k + 1) -/ nlinarith

theorem IsP.sum_le {B : Bil V} (hB : IsP B) (s : Finset ι) (v : ι → V) :
    B (∑ i ∈ s, v i) (∑ i ∈ s, v i) ≤ s.card * ∑ i ∈ s, B (v i) (v i) := by
  have := sum_le_sum fun i (_ : i ∈ s) => sum_le_sum fun j (_ : j ∈ s) => hB.two (v j) (v i)
  --> this : ∑ i ∈ s, ∑ i_1 ∈ s, 2 * (B (v i_1)) (v i) ≤ ∑ i ∈ s, ∑ i_1 ∈ s, ((B (v i_1)) (v i_1) + (B (v i)) (v i))
  simp only [sum_add_distrib, sum_const, nsmul_eq_mul, ← mul_sum] at this
  --> this : 2 * ∑ i ∈ s, ∑ i_1 ∈ s, (B (v i_1)) (v i) ≤ ↑(#s) * ∑ x ∈ s, (B (v x)) (v x) + ↑(#s) * ∑ x ∈ s, (B (v x)) (v x)
  simp only [map_sum, LinearMap.sum_apply]; /-> ⊢ ∑ x ∈ s, ∑ d ∈ s, (B (v d)) (v x) ≤ ↑(#s) * ∑ i ∈ s, (B (v i)) (v i) -/ linarith

theorem qf_dl (n : ℕ) (x y : ℕ → ℝ) : qf n dl x y = ∑ i ∈ range n, x i * y i := by
  rw [← sum_dl2 n fun i j => x i * y j, qf]; /-> ⊢ ∑ i ∈ range n, ∑ j ∈ range n, x i * dl i j * y j = ∑ i ∈ range n, ∑ j ∈ range n, dl i j * (x i * y j) -/ sum_ring

theorem sub_one {K : Bil V} {r} {u : ℕ → V} (h : PSD r fun k l => dl k l - K (u k) (u l)) (x : ℕ → ℝ) :
    K (∑ k ∈ range r, x k • u k) (∑ k ∈ range r, x k • u k) ≤ ∑ k ∈ range r, x k * x k := by
  rw [bil_sum, ← qf_dl]; /-> ⊢ ∑ i ∈ range r, ∑ j ∈ range r, x i * (K (u i)) (u j) * x j ≤ qf r dl x x -/ exact h.le x

theorem bessel {K : Bil V} {r} {u : ℕ → V} (h : PSD r fun k l => dl k l - K (u k) (u l)) (l : V →ₗ[ℝ] ℝ) {m : ℝ}
    (hm : ∀ f, 2 * l f - K f f ≤ m) : ∑ k ∈ range r, l (u k) * l (u k) ≤ m := by
  have h1 := sub_one h fun k => l (u k)
  --> h1 : (K (∑ k ∈ range r, l (u k) • u k)) (∑ k ∈ range r, l (u k) • u k) ≤ ∑ k ∈ range r, l (u k) * l (u k)
  have h2 := hm (∑ k ∈ range r, l (u k) • u k)
  --> h2 : 2 * l (∑ k ∈ range r, l (u k) • u k) - (K (∑ k ∈ range r, l (u k) • u k)) (∑ k ∈ range r, l (u k) • u k) ≤ m
  have : l (∑ k ∈ range r, l (u k) • u k) = ∑ k ∈ range r, l (u k) * l (u k) := by lin
  linarith

theorem sum_blocks {M : Type*} [AddCommMonoid M] (a n : ℕ) (f : ℕ → ℕ → M) :
    ∑ i ∈ range (a * n), f (i / n) (i % n) = ∑ b ∈ range a, ∑ i ∈ range n, f b i := by
  induction a with
  | zero => simp
  | succ a ih =>
    rw [Nat.succ_mul, sum_range_add, ih, sum_range_succ]; congr 1
    refine sp0 fun i hi => ?_
    have hi := mem_range.1 hi
    rw [mul_comm, Nat.mul_add_div (by omega), Nat.mul_add_mod, Nat.div_eq_of_lt hi, Nat.mod_eq_of_lt hi]; rfl

/-- `F` is integrable, with integral `v`. -/
structure HasI {Ω : Type*} [MeasureSpace Ω] (F : Ω → ℝ) (v : ℝ) : Prop where
  int : Integrable F
  eq : ∫ x, F x = v

section
variable {Ω : Type*} [MeasureSpace Ω] {F G : Ω → ℝ} {a b : ℝ}
theorem HasI.add (h : HasI F a) (k : HasI G b) : HasI (fun x => F x + G x) (a + b) :=
  ⟨h.1.add k.1, by rw [integral_add h.1 k.1, h.2, k.2]⟩
theorem HasI.sub (h : HasI F a) (k : HasI G b) : HasI (fun x => F x - G x) (a - b) :=
  ⟨h.1.sub k.1, by rw [integral_sub h.1 k.1, h.2, k.2]⟩
theorem HasI.mul (c : ℝ) (h : HasI F a) : HasI (fun x => c * F x) (c * a) :=
  ⟨h.1.const_mul c, by rw [integral_const_mul, h.2]⟩
theorem HasI.sum (s : Finset ι) {F : ι → Ω → ℝ} {a : ι → ℝ} (h : ∀ i, HasI (F i) (a i)) :
    HasI (fun x => ∑ i ∈ s, F i x) (∑ i ∈ s, a i) :=
  ⟨integrable_finsetSum _ fun i _ => (h i).1, by
    --> ⊢ ∫ (x : Ω), ∑ i ∈ s, F i x = ∑ i ∈ s, a i
    rw [integral_finsetSum _ fun i _ => (h i).1]; /-> ⊢ ∑ i ∈ s, ∫ (a : Ω), F i a = ∑ i ∈ s, a i -/ exact sp0 fun i _ => (h i).2⟩
theorem HasI.le (h : HasI F a) (k : HasI G b) (l : ∀ x, F x ≤ G x) : a ≤ b :=
  h.2 ▸ k.2 ▸ integral_mono h.1 k.1 l
theorem HasI.cg (h : HasI F a) (e : ∀ x, F x = G x) (f : a = b) : HasI G b := funext e ▸ f ▸ h
end
end HP
end

noncomputable section
namespace HP
open MeasureTheory Finset

abbrev SF := SchwartzMap Space ℝ
instance boolMS : MeasureSpace Bool := ⟨Measure.count⟩
instance : IsFiniteMeasure (volume : Measure Bool) := inferInstanceAs (IsFiniteMeasure Measure.count)
abbrev Y := Space × Bool
instance sfY : SigmaFinite (volume : Measure Y) := inferInstanceAs (SigmaFinite (Measure.prod volume volume))
instance {n : ℕ} : SigmaFinite (volume : Measure (Fin n → Y)) := @Measure.pi.sigmaFinite _ _ _ _ (fun _ => volume) fun _ => sfY
abbrev Fn (n : ℕ) := (Fin n → Y) → ℝ
variable {n : ℕ}

def cs (z : Y) (r : Fin n → Y) : Fin (n + 1) → Y := Fin.cons z r
@[simp] theorem cs_zero (z) (r : Fin n → Y) : cs z r 0 = z := rfl
@[simp] theorem cs_succ (z) (r : Fin n → Y) (i : Fin n) : cs z r i.succ = r i := rfl
@[fun_prop] theorem cs_meas {α : Type*} [MeasurableSpace α] {f : α → Y} {g : α → Fin n → Y} (hf : Measurable f)
    (hg : Measurable g) : Measurable fun x => cs (f x) (g x) :=
  measurable_pi_iff.2 fun i => Fin.cases hf (fun j => measurable_pi_iff.1 hg j) i

theorem int_Y {F : Y → ℝ} (h : Integrable F) : ∫ z, F z = ∑ σ, ∫ x, F (x, σ) := by
  rw [Measure.volume_eq_prod, integral_prod_symm _ h]; exact integral_count _

theorem cs_prod {F : Fn (n + 1)} {v} (h : HasI F v) : HasI (fun p : Y × (Fin n → Y) => F (cs p.1 p.2)) v := by
  have m := (volume_preserving_piFinSuccAbove (fun _ : Fin (n + 1) => Y) 0).symm
  --> m : MeasurePreserving (⇑(MeasurableEquiv.piFinSuccAbove (fun x => Y) 0).symm) volume volume
  refine HasI.cg ⟨(m.integrable_comp_emb (MeasurableEquiv.measurableEmbedding _)).2 h.1,
    m.integral_comp' F⟩ (fun p => ?_) h.2
  --> p : Y × (Fin n → Y)  ⊢ (F ∘ ⇑(MeasurableEquiv.piFinSuccAbove (fun x => Y) 0).symm) p = F (cs p.1 p.2)
  simp [cs, MeasurableEquiv.piFinSuccAbove_symm_apply, Fin.insertNthEquiv]

theorem cs_left {F : Fn (n + 1)} {v} (h : HasI F v) : HasI (fun z => ∫ r, F (cs z r)) v :=
  ⟨(cs_prod h).1.integral_prod_left, (integral_prod _ (cs_prod h).1).symm.trans (cs_prod h).2⟩
theorem cs_right {F : Fn (n + 1)} {v} (h : HasI F v) : HasI (fun r => ∑ σ, ∫ x, F (cs (x, σ) r)) v := by
  have e : (fun r => ∫ z, F (cs z r)) =ᵐ[volume] fun r => ∑ σ, ∫ x, F (cs (x, σ) r) :=
    (cs_prod h).1.prod_left_ae.mono fun r hr => int_Y hr
  exact ⟨(cs_prod h).1.integral_prod_right.congr e,
    (integral_congr_ae e).symm.trans ((integral_prod_symm _ (cs_prod h).1).symm.trans (cs_prod h).2)⟩

def env (z : Y) : ℝ := ((1 + ‖z.1‖) ^ 4)⁻¹
theorem env_pos (z) : 0 < env z := by unfold env; /-> ⊢ 0 < ((1 + ‖z.1‖) ^ 4)⁻¹ -/ positivity
theorem env_le (z) : env z ≤ 1 := inv_le_one_of_one_le₀ (one_le_pow₀ (by simp))
theorem env_int : Integrable env := by
  have := (integrable_one_add_norm (E := Space) (μ := volume) (r := 4) (by simp; norm_num)).comp_fst (volume : Measure Bool)
  --> this : Integrable (fun x => (1 + ‖x.1‖) ^ (-4)) (volume.prod volume)
  refine this.congr (.of_forall fun z => ?_)
  --> z : Space × Bool  ⊢ (fun x => (1 + ‖x.1‖) ^ (-4)) z = env z
  simp only [env]; rw [Real.rpow_neg (by positivity)]; /-> ⊢ ((1 + ‖z.1‖) ^ 4)⁻¹ = ((1 + ‖z.1‖) ^ 4)⁻¹ -/ norm_cast

/-- Measurable, and bounded by a multiple of `e`. -/
def Dom {α : Type*} [MeasurableSpace α] (e f : α → ℝ) : Prop := Measurable f ∧ ∃ C, 0 ≤ C ∧ ∀ y, |f y| ≤ C * e y
abbrev Good (F : Fn n) : Prop := Dom (fun y => ∏ i, env (y i)) F
theorem Dom.int {α : Type*} [MeasureSpace α] {e f : α → ℝ} (h : Dom e f) (he : Integrable e) : Integrable f := by
  obtain ⟨m, C, _, b⟩ := h
  --> m : Measurable f;  C : ℝ;  left✝ : 0 ≤ C;  b : ∀ (y : α), |f y| ≤ C * e y
  exact (he.const_mul C).mono' m.aestronglyMeasurable (.of_forall b)
section
variable {α : Type*} [MeasurableSpace α] {e e' f g : α → ℝ}
theorem Dom.zero : Dom e fun _ => 0 := ⟨measurable_const, 0, le_rfl, by simp⟩
theorem Dom.add (h : Dom e f) (k : Dom e g) : Dom e fun x => f x + g x := by
  obtain ⟨m, C, _, b⟩ := h; obtain ⟨m', C', _, b'⟩ := k
  --> m : Measurable f;  C : ℝ;  left✝¹ : 0 ≤ C;  b : ∀ (y : α), |f y| ≤ C * e y;  m' : Measurable g
  --> C' : ℝ;  left✝ : 0 ≤ C';  b' : ∀ (y : α), |g y| ≤ C' * e y
  exact ⟨m.add m', C + C', by positivity, fun y => by linarith [abs_add_le (f y) (g y), b y, b' y]⟩
theorem Dom.mul (h : Dom e f) (k : Dom e' g) : Dom (fun x => e x * e' x) fun x => f x * g x := by
  obtain ⟨m, C, _, b⟩ := h; obtain ⟨m', C', _, b'⟩ := k
  --> m : Measurable f;  C : ℝ;  left✝¹ : 0 ≤ C;  b : ∀ (y : α), |f y| ≤ C * e y;  m' : Measurable g
  --> C' : ℝ;  left✝ : 0 ≤ C';  b' : ∀ (y : α), |g y| ≤ C' * e' y
  refine ⟨m.mul m', C * C', by positivity, fun y => ?_⟩
  --> y : α  ⊢ |(fun x => f x * g x) y| ≤ C * C' * (fun x => e x * e' x) y
  rw [abs_mul]; /-> ⊢ |f y| * |g y| ≤ C * C' * (fun x => e x * e' x) y -/ exact (mul_le_mul (b y) (b' y) (abs_nonneg _) ((abs_nonneg _).trans (b y))).trans_eq (by ring)
theorem Dom.mono (h : Dom e f) (l : ∀ x, e x ≤ e' x) : Dom e' f := by
  obtain ⟨m, C, c, b⟩ := h
  --> m : Measurable f;  C : ℝ;  c : 0 ≤ C;  b : ∀ (y : α), |f y| ≤ C * e y
  exact ⟨m, C, c, fun y => (b y).trans (mul_le_mul_of_nonneg_left (l y) c)⟩
theorem Dom.smul (c : ℝ) (h : Dom e f) : Dom e fun x => c * f x :=
  (Dom.mul (e := fun _ => 1) ⟨measurable_const, |c|, abs_nonneg _, by simp⟩ h).mono (by simp)
theorem Dom.comp {β : Type*} [MeasurableSpace β] (h : Dom e f) {p : β → α} (hp : Measurable p) :
    Dom (fun x => e (p x)) fun x => f (p x) := by
  obtain ⟨m, C, c, b⟩ := h
  --> m : Measurable f;  C : ℝ;  c : 0 ≤ C;  b : ∀ (y : α), |f y| ≤ C * e y
  exact ⟨m.comp hp, C, c, fun y => b _⟩
theorem Dom.sum {ι : Type*} (s : Finset ι) {f : ι → α → ℝ} (h : ∀ i, Dom e (f i)) : Dom e fun x => ∑ i ∈ s, f i x := by
  classical
  induction s using Finset.induction with
  --> ⊢ Dom e fun x => ∑ i ∈ ∅, f i x
  | empty => simpa using Dom.zero
  --> a : ι;  ha : a ∉ s;  ih : Dom e fun x => ∑ i ∈ s, f i x  ⊢ Dom e fun x => ∑ i ∈ insert a s, f i x
  | insert a s ha ih => simpa [sum_insert ha] using (h a).add ih
end
theorem penv_nn (y : Fin n → Y) : 0 ≤ ∏ i, env (y i) := prod_nonneg fun _ _ => (env_pos _).le
theorem penv_le (y : Fin n → Y) : ∏ i, env (y i) ≤ 1 := prod_le_one (fun _ _ => (env_pos _).le) fun _ _ => env_le _
theorem good_int {F G : Fn n} (h : Good F) (k : Good G) : Integrable fun y => F y * G y :=
  ((h.mul k).mono fun y => mul_le_of_le_one_left (penv_nn y) (penv_le y)).int (Integrable.fintype_prod fun _ => env_int)
theorem good_cs {F : Fn (n + 1)} (h : Good F) (z) : Good fun r => F (cs z r) :=
  (h.comp (by fun_prop)).mono fun y => by
    --> ⊢ ∏ i, env (cs z y i) ≤ ∏ i, env (y i)
    simpa [Fin.prod_univ_succ] using mul_le_of_le_one_left (penv_nn y) (env_le z)
theorem good_int1 {F : Fn n} (h : Good F) {f} (hf : Dom env f) {p : Y → Fin n → Y} (hp : Measurable p) :
    Integrable fun z => f z * F (p z) :=
  ((hf.mul (h.comp hp)).mono fun z => mul_le_of_le_one_right (env_pos z).le (penv_le _)).int env_int

def ann (f : Y → ℝ) (F : Fn (n + 1)) : Fn n := fun r => ∫ z, f z * F (cs z r)
def cre (f : Y → ℝ) (F : Fn n) : Fn (n + 1) := fun y => ∑ k : Fin (n + 1), (-1) ^ k.val * (f (y k) * F fun i => y (k.succAbove i))

theorem cre_cs (f) (F : Fn (n + 1)) (z r) : cre f F (cs z r) = f z * F r - cre f (fun t => F (cs z t)) r := by
  have : ∀ k : Fin (n + 1), (fun i => cs z r (k.succ.succAbove i)) = cs z fun i => r (k.succAbove i) := fun k => by
    --> k : Fin (n + 1)  ⊢ (fun i => cs z r (k.succ.succAbove i)) = cs z fun i => r (k.succAbove i)
    funext i; /-> i : Fin (n + 1)  ⊢ cs z r (k.succ.succAbove i) = cs z (fun i => r (k.succAbove i)) i -/ cases i using Fin.cases <;> simp
  rw [cre, Fin.sum_univ_succ]; /-> ⊢ (-1) ^ ↑0 * (f (cs z r 0) * F fun i => cs z r (Fin.succAbove 0 i)) + ∑ i, (-1) ^ ↑i.succ * (f (cs z r i.succ) * F fun i_1 => cs z r (i.succ.succAbove i_1)) = … -/ simp [cre, this, pow_succ, sub_eq_add_neg]
theorem cre_zero (f) (F : Fn 0) (z r) : cre f F (cs z r) = f z * F r := by simp [cre]

theorem Dom.integ {α β : Type*} [MeasureSpace α] [SFinite (volume : Measure α)] [MeasurableSpace β] {e : α → ℝ} {e' : β → ℝ} {f : α → β → ℝ}
    (h : Dom (fun p : α × β => e p.1 * e' p.2) fun p => f p.1 p.2) (i : Integrable e) (p : ∀ z, 0 ≤ e z) : Dom e' fun r => ∫ z, f z r := by
  obtain ⟨m, C, c, b⟩ := h
  --> m : Measurable fun p => f p.1 p.2;  C : ℝ;  c : 0 ≤ C
  --> b : ∀ (y : α × β), |(fun p => f p.1 p.2) y| ≤ C * (fun p => e p.1 * e' p.2) y
  refine ⟨(m.stronglyMeasurable.integral_prod_left' (μ := volume)).measurable, C * ∫ z, e z, mul_nonneg c (integral_nonneg p), fun r => ?_⟩
  --> r : β  ⊢ |(fun r => ∫ (z : α), f z r) r| ≤ (C * ∫ (z : α), e z) * e' r
  refine (norm_integral_le_of_norm_le (f := fun z => f z r) ((i.mul_const (e' r)).const_mul C) (.of_forall fun z => b (z, r))).trans_eq ?_
  --> ⊢ ∫ (x : α), C * (e x * e' r) = (C * ∫ (z : α), e z) * e' r
  rw [integral_const_mul, integral_mul_const]; /-> ⊢ C * ((∫ (a : α), e a) * e' r) = (C * ∫ (z : α), e z) * e' r -/ ring

theorem good_ann {F : Fn (n + 1)} (h : Good F) {f} (hf : Dom env f) : Good (ann f F) := by
  have := (hf.comp (measurable_fst (β := Fin n → Y))).mul (h.comp (p := fun p : Y × (Fin n → Y) => cs p.1 p.2) (cs_meas measurable_fst measurable_snd))
  --> this : Dom (fun x => env x.1 * ∏ i, env (cs x.1 x.2 i)) fun x => f x.1 * F (cs x.1 x.2)
  unfold ann
  --> ⊢ Good fun r => ∫ (z : Y), f z * F (cs z r)
  refine Dom.integ (e := env) (f := fun z r => f z * F (cs z r)) (this.mono fun p => ?_) env_int fun z => (env_pos z).le
  --> p : Y × (Fin n → Y)  ⊢ env p.1 * ∏ i, env (cs p.1 p.2 i) ≤ env p.1 * ∏ i, env (p.2 i)
  exact mul_le_mul_of_nonneg_left (by simpa [Fin.prod_univ_succ] using mul_le_of_le_one_left (penv_nn p.2) (env_le p.1)) (env_pos _).le

theorem good_cre {F : Fn n} (h : Good F) {f} (hf : Dom env f) : Good (cre f F) := by
  unfold cre
  --> ⊢ Good fun y => ∑ k, (-1) ^ ↑k * (f (y k) * F fun i => y (k.succAbove i))
  refine Dom.sum _ fun k => Dom.smul _ ?_
  --> k : Fin (n + 1)  ⊢ Dom (fun y => ∏ i, env (y i)) fun y => f (y k) * F fun i => y (k.succAbove i)
  have := (hf.comp (p := fun y : Fin (n + 1) → Y => y k) (measurable_pi_apply k)).mul (h.comp (p := fun (y : Fin (n + 1) → Y) i => y (k.succAbove i)) (by fun_prop))
  --> this : Dom (fun x => env (x k) * ∏ i, env (x (k.succAbove i))) fun x => f (x k) * F fun i => x (k.succAbove i)
  exact this.mono fun y => (Fin.prod_univ_succAbove (fun i => env (y i)) k).ge

def Anti : ∀ n, Fn n → Prop
  | 0, _ => True
  | 1, _ => True
  | n + 2, F => (∀ x y r, F (cs x (cs y r)) = -F (cs y (cs x r))) ∧ ∀ x, Anti (n + 1) fun r => F (cs x r)

theorem anti_cs : ∀ {n} {F : Fn (n + 1)}, Anti _ F → ∀ z, Anti n fun r => F (cs z r)
  | 0, _, _, _ => trivial
  | _ + 1, _, h, z => h.2 z

theorem anti_op {ι : Type} (T : (ι → ℝ) → ℝ) (hT : ∀ f, T (fun i => -f i) = -T f) :
    ∀ n (F : ι → Fn n), (∀ i, Anti n (F i)) → Anti n fun r => T fun i => F i r
  | 0, _, _ => trivial
  | 1, _, _ => trivial
  | n + 2, F, h => ⟨fun x y r => by rw [← hT]; /-> ⊢ (fun r => T fun i => F i r) (cs x (cs y r)) = T fun i => -F i (cs y (cs x r)) -/ exact congrArg T (funext fun i => (h i).1 x y r),
    fun x => anti_op T hT (n + 1) (fun i r => F i (cs x r)) fun i => (h i).2 x⟩

theorem anti_lin {F G : Fn n} (h : Anti n F) (k : Anti n G) (a b : ℝ) : Anti n fun r => a * F r + b * G r :=
  anti_op (fun v => a * v true + b * v false) (fun _ => by ring) n (fun i => cond i F G) (by simp [h, k])

theorem anti_ann {F : Fn (n + 1)} (h : Anti _ F) (f) : Anti n (ann f F) :=
  anti_op (fun v => ∫ z, f z * v z) (fun _ => by simp [integral_neg]) n _ (anti_cs h)

theorem anti_cre (f) : ∀ n (F : Fn n), Anti n F → Anti (n + 1) (cre f F)
  | 0, _, _ => trivial
  | n + 1, F, h => by
    --> ⊢ Anti (n + 1 + 1) (cre f F)
    refine ⟨fun x y r => ?_, fun x => ?_⟩
    --> x y : Y;  r : Fin n → Y  ⊢ cre f F (cs x (cs y r)) = -cre f F (cs y (cs x r))
    · cases n with
      --> F : Fn (0 + 1);  h : Anti (0 + 1) F;  r : Fin 0 → Y
      | zero => simp only [cre_cs, cre_zero]; /-> ⊢ f x * F (cs y r) - f y * F (cs x r) = -(f y * F (cs x r) - f x * F (cs y r)) -/ ring
      | succ n =>
        --> F : Fn (n + 1 + 1);  h : Anti (n + 1 + 1) F;  r : Fin (n + 1) → Y
        simp only [cre_cs, h.1 x y]; simp only [cre, mul_neg, sum_neg_distrib]; /-> ⊢ f x * F (cs y r) - (f y * F (cs x r) - -∑ x_1, (-1) ^ ↑x_1 * (f (r x_1) * F (cs y (cs x fun i => r (x_1.succAbove i))))) = -(f y * F (cs x r) - (f x * F (cs y r) - ∑ x_1, (-1) ^ ↑x_1 * (f (r x_1) * F (cs y (cs x fun i => r (x_1.succAbove i)))))) -/ ring
    --> x : Y  ⊢ Anti (n + 1) fun r => cre f F (cs x r)
    · simpa [cre_cs, sub_eq_add_neg] using anti_lin h (anti_cre f n _ (anti_cs h x)) (f x) (-1)

theorem ann_pair {f} (hf : Dom env f) {F : Fn n} {G : Fn (n + 1)} (h : Good F) (k : Good G) :
    HasI (fun y : Fin (n + 1) → Y => f (y 0) * F (fun i => y i.succ) * G y) (∫ r, F r * ann f G r) := by
  have g : Good fun y : Fin (n + 1) → Y => f (y 0) * F (fun i => y i.succ) :=
    ((hf.comp (measurable_pi_apply 0)).mul (h.comp (by fun_prop))).mono fun y => (Fin.prod_univ_succ (fun i => env (y i))).ge
  have p := cs_prod ⟨good_int g k, rfl⟩
  --> p : HasI (fun p => (f (cs p.1 p.2 0) * F fun i => cs p.1 p.2 i.succ) * G (cs p.1 p.2)) (∫ (x : Fin (n + 1) → Y), (f (x 0) * F fun i => x i.succ) * G x)
  refine ⟨good_int g k, ?_⟩
  --> ⊢ ∫ (x : Fin (n + 1) → Y), (f (x 0) * F fun i => x i.succ) * G x = ∫ (r : Fin n → Y), F r * ann f G r
  rw [← p.2, Measure.volume_eq_prod, integral_prod_symm _ p.1]
  --> ⊢ ∫ (y : Fin n → Y) (x : Y), (f (cs (x, y).1 (x, y).2 0) * F fun i => cs (x, y).1 (x, y).2 i.succ) * G (cs (x, y).1 (x, y).2) = ∫ (r : Fin n → Y), F r * ann f G r
  congr 1; funext r; rw [ann, ← integral_const_mul]; congr 1; funext z; simp only [cs_zero, cs_succ]; /-> r : Fin n → Y;  z : Y  ⊢ (f z * F fun i => r i) * G (cs z r) = F r * (f z * G (cs z r)) -/ ring

theorem cre_adj {f} (hf : Dom env f) : ∀ n (F : Fn n) (G : Fn (n + 1)), Good F → Good G → Anti _ G →
    ∫ y, cre f F y * G y = (n + 1) * ∫ r, F r * ann f G r
  | 0, F, G, h, k, _ => by rw [← (ann_pair hf h k).2]; /-> ⊢ ∫ (y : Fin (0 + 1) → Y), cre f F y * G y = (↑0 + 1) * ∫ (x : Fin (0 + 1) → Y), (f (x 0) * F fun i => x i.succ) * G x -/ simp [cre]
  | n + 1, F, G, h, k, a => by
    --> ⊢ ∫ (y : Fin (n + 1 + 1) → Y), cre f F y * G y = (↑(n + 1) + 1) * ∫ (r : Fin (n + 1) → Y), F r * ann f G r
    have h1 := cs_left ((ann_pair hf h k).sub ⟨good_int (good_cre h hf) k, rfl⟩)
    --> h1 : HasI (fun z => ∫ (r : Fin (n + 1) → Y), (f (cs z r 0) * F fun i => cs z r i.succ) * G (cs z r) - cre f F (cs z r) * G (cs z r)) ((∫ (r : Fin (n + 1) → Y), F r * ann f G r) - ∫ (x : Fin (n + 1 + 1) → Y), cre f F x * G x)
    have h2 := (cs_left ⟨good_int h (good_ann k hf), rfl⟩).mul (-(n + 1))
    --> h2 : HasI (fun x => -(↑n + 1) * ∫ (r : Fin n → Y), F (cs x r) * ann f G (cs x r)) (-(↑n + 1) * ∫ (x : Fin (n + 1) → Y), F x * ann f G x)
    have := (h2.cg (fun z => ?_) rfl).2.symm.trans h1.2
    --> this : -(↑n + 1) * ∫ (x : Fin (n + 1) → Y), F x * ann f G x = (∫ (r : Fin (n + 1) → Y), F r * ann f G r) - ∫ (x : Fin (n + 1 + 1) → Y), cre f F x * G x
    · push_cast; /-> ⊢ ∫ (y : Fin (n + 1 + 1) → Y), cre f F y * G y = (↑n + 1 + 1) * ∫ (r : Fin (n + 1) → Y), F r * ann f G r -/ linarith
    --> z : Y
    --> ⊢ -(↑n + 1) * ∫ (r : Fin n → Y), F (cs z r) * ann f G (cs z r) = ∫ (r : Fin (n + 1) → Y), (f (cs z r 0) * F fun i => cs z r i.succ) * G (cs z r) - cre f F (cs z r) * G (cs z r)
    simp only [cre_cs, cs_zero, cs_succ, sub_mul, sub_sub_cancel]
    --> ⊢ … = ∫ (r : Fin (n + 1) → Y), cre f (fun t => F (cs z t)) r * G (cs z r)
    rw [cre_adj hf n _ _ (good_cs h z) (good_cs k z) (a.2 z)]
    --> ⊢ … = (↑n + 1) * ∫ (r : Fin n → Y), F (cs z r) * ann f (fun r => G (cs z r)) r
    simp only [ann, a.1 z, mul_neg, integral_neg, neg_mul]

theorem ann_cre {f g} (hf : Dom env f) (hg : Dom env g) {F : Fn (n + 1)} (h : Good F) (r) :
    ann f (cre g F) r = (∫ z, f z * g z) * F r - cre g (ann f F) r := by
  have h1 : HasI (fun z => f z * g z) _ :=
    ⟨((hf.mul hg).mono fun z => mul_le_of_le_one_right (env_pos z).le (env_le _)).int env_int, rfl⟩
  --> h1 : HasI (fun z => f z * g z) (∫ (x : Y), f x * g x)
  have h2 := HasI.sum univ fun k : Fin (n + 1) => (HasI.mul (g (r k))
    ⟨good_int1 h hf (p := fun z => cs z fun i => r (k.succAbove i)) (by fun_prop), rfl⟩).mul ((-1) ^ k.val)
  --> h2 : HasI (fun x => ∑ i, (-1) ^ ↑i * (g (r i) * (f x * F (cs x fun i_1 => r (i.succAbove i_1))))) (∑ i, (-1) ^ ↑i * (g (r i) * ∫ (x : Y), f x * F (cs x fun i_1 => r (i.succAbove i_1))))
  refine (((h1.mul (F r)).sub h2).cg (fun z => ?_) (by rw [mul_comm]; rfl)).2
  --> z : Y
  --> ⊢ F r * (f z * g z) - ∑ i, (-1) ^ ↑i * (g (r i) * (f z * F (cs z fun i_1 => r (i.succAbove i_1)))) = f z * cre g F (cs z r)
  rw [cre_cs, mul_sub, cre]; /-> ⊢ … = f z * (g z * F r) - f z * ∑ k, (-1) ^ ↑k * (g (r k) * F (cs z fun i => r (k.succAbove i))) -/ congr 1 <;> sum_ring

theorem ann_ann {f g} (hf : Dom env f) (hg : Dom env g) {F : Fn (n + 2)} (h : Good F) (a : Anti _ F) (r) :
    ann f (ann g F) r = -ann g (ann f F) r := by
  simp only [ann, ← integral_const_mul, ← integral_neg]
  --> ⊢ ∫ (z : Y) (a : Y), f z * (g a * F (cs a (cs z r))) = ∫ (a : Y) (a_1 : Y), -(g a * (f a_1 * F (cs a_1 (cs a r))))
  rw [integral_integral_swap]
  --> ⊢ ∫ (y : Y) (x : Y), f x * (g y * F (cs y (cs x r))) = …
  · congr 1; funext x; congr 1; funext y; rw [a.1 x y]; /-> x y : Y  ⊢ f y * (g x * -F (cs y (cs x r))) = -(g x * (f y * F (cs y (cs x r)))) -/ ring
  --> ⊢ Integrable (Function.uncurry fun z a => f z * (g a * F (cs a (cs z r)))) (volume.prod volume)
  refine (((hf.comp measurable_fst).mul ((hg.comp measurable_snd).mul
    (h.comp (p := fun p : Y × Y => cs p.2 (cs p.1 r)) (by fun_prop)))).mono fun p => ?_).int (env_int.mul_prod env_int)
  --> p : Y × Y  ⊢ env p.1 * (env p.2 * ∏ i, env (cs p.2 (cs p.1 r) i)) ≤ env p.1 * env p.2
  exact mul_le_mul_of_nonneg_left (mul_le_of_le_one_right (env_pos _).le (penv_le _)) (env_pos _).le

def HS (n : ℕ) : Submodule ℝ (Fn n) where
  carrier := {F | Good F ∧ Anti n F}
  add_mem' h k := ⟨h.1.add k.1, by simpa [Pi.add_def] using anti_lin h.2 k.2 1 1⟩
  zero_mem' := ⟨Dom.zero, anti_op (ι := Empty) (fun _ => 0) (by simp) n (fun _ _ => 0) (fun i => i.elim)⟩
  smul_mem' c F h := ⟨h.1.smul c, by simpa [Pi.smul_def] using anti_lin h.2 h.2 c 0⟩
/-- Antisymmetric functions of `n` electrons with spin. -/
def H (n : ℕ) : Type := HS n
instance : AddCommGroup (H n) := inferInstanceAs (AddCommGroup (HS n))
instance : Module ℝ (H n) := inferInstanceAs (Module ℝ (HS n))
def ev (r : Fin n → Y) : H n →ₗ[ℝ] ℝ := ⟨⟨fun u => (show HS n from u).1 r, fun _ _ => rfl⟩, fun _ _ => rfl⟩
theorem H.good (u : H n) : Good fun r => ev r u := (show HS n from u).2.1
theorem H.anti (u : H n) : Anti n fun r => ev r u := (show HS n from u).2.2
theorem H.ext {u v : H n} (h : ∀ r, ev r u = ev r v) : u = v := Subtype.ext (funext h)
def H.mk (F : Fn n) (h : Good F) (a : Anti n F) : H n := (⟨F, h, a⟩ : HS n)
@[simp] theorem ev_mk (F : Fn n) (h a r) : ev r (H.mk F h a) = F r := rfl

def spin (σ : Bool) (f : SF) (z : Y) : ℝ := (if z.2 = σ then 1 else 0) * f z.1
theorem sf_dom (f : SF) : Dom env fun z : Y => f z.1 := by
  refine ⟨f.continuous.measurable.comp measurable_fst, 2 ^ 4 * (Finset.Iic (4, 0)).sup (fun m => SchwartzMap.seminorm ℝ m.1 m.2) f, by positivity, fun z => ?_⟩
  --> z : Y
  --> ⊢ |(fun z => f z.1) z| ≤ 2 ^ 4 * ((Iic (4, 0)).sup fun m => SchwartzMap.seminorm ℝ m.1 m.2) f * env z
  have := SchwartzMap.one_add_le_sup_seminorm_apply (𝕜 := ℝ) (m := (4, 0)) (k := 4) (n := 0) le_rfl le_rfl f z.1
  --> this : (1 + ‖z.1‖) ^ 4 * ‖iteratedFDeriv ℝ 0 (⇑f) z.1‖ ≤ 2 ^ (4, 0).1 * ((Iic (4, 0)).sup fun m => SchwartzMap.seminorm ℝ m.1 m.2) f
  rw [env, ← div_eq_mul_inv, le_div_iff₀' (by positivity)]; /-> ⊢ (1 + ‖z.1‖) ^ 4 * |(fun z => f z.1) z| ≤ 2 ^ 4 * ((Iic (4, 0)).sup fun m => SchwartzMap.seminorm ℝ m.1 m.2) f -/ simpa using this
theorem spin_dom (σ f) : Dom env (spin σ f) :=
  (Dom.mul (e := fun _ => 1) (f := fun z : Y => if z.2 = σ then 1 else 0)
    ⟨(measurable_of_finite fun b : Bool => if b = σ then (1:ℝ) else 0).comp measurable_snd, 1, zero_le_one,
    fun z => by by_cases h : z.2 = σ <;> simp [h]⟩ (sf_dom f)).mono (by simp)

def ip : Bil (H n) := LinearMap.mk₂ ℝ (fun u v => (∫ r, ev r u * ev r v) / n.factorial)
  (fun u v w => by simp only [map_add, add_mul, integral_add (good_int u.good w.good) (good_int v.good w.good), add_div])
  (fun c u v => by simp only [map_smul, smul_eq_mul, mul_assoc, integral_const_mul, mul_div_assoc])
  (fun u v w => by simp only [map_add, mul_add, integral_add (good_int u.good v.good) (good_int u.good w.good), add_div])
  (fun c u v => by simp only [map_smul, smul_eq_mul, mul_left_comm _ c, integral_const_mul, mul_div_assoc])
theorem ip_def (u v : H n) : ip u v = (∫ r, ev r u * ev r v) / n.factorial := rfl
theorem ip_has (u v : H n) : HasI (fun r => ev r u * ev r v) (n.factorial * ip u v) :=
  ⟨good_int u.good v.good, by rw [ip_def]; /-> ⊢ ∫ (x : Fin n → Y), (ev x) u * (ev x) v = ↑n.factorial * ((∫ (r : Fin n → Y), (ev r) u * (ev r) v) / ↑n.factorial) -/ field_simp⟩
theorem ipP : IsP (ip (n := n)) :=
  ⟨fun u v => by simp only [ip_def, mul_comm], fun u => div_nonneg (integral_nonneg fun _ => mul_self_nonneg _) (by positivity)⟩

theorem an_int (σ f) (u : H (n + 1)) (r) : Integrable fun z => spin σ f z * ev (cs z r) u :=
  good_int1 u.good (spin_dom σ f) (p := fun z => cs z r) (by fun_prop)
theorem spin_add (σ f g z) : spin σ (f + g) z = spin σ f z + spin σ g z := mul_add _ _ _
theorem spin_smul (σ) (c : ℝ) (f z) : spin σ (c • f) z = c * spin σ f z := mul_left_comm _ _ _

def an (σ : Bool) : SF →ₗ[ℝ] H (n + 1) →ₗ[ℝ] H n :=
  LinearMap.mk₂ ℝ (fun f u => H.mk _ (good_ann u.good (spin_dom σ f)) (anti_ann u.anti _))
  (fun f g u => H.ext fun r => by simp only [map_add, ev_mk, ann, spin_add, add_mul, integral_add (an_int ..) (an_int ..)])
  (fun c f u => H.ext fun r => by simp only [map_smul, ev_mk, ann, spin_smul, smul_eq_mul, mul_assoc, integral_const_mul])
  (fun f u v => H.ext fun r => by simp only [map_add, ev_mk, ann, mul_add, integral_add (an_int ..) (an_int ..)])
  (fun c f u => H.ext fun r => by simp only [map_smul, ev_mk, ann, smul_eq_mul, mul_left_comm _ c, integral_const_mul])
def cr (σ : Bool) : SF →ₗ[ℝ] H n →ₗ[ℝ] H (n + 1) :=
  LinearMap.mk₂ ℝ (fun f u => H.mk _ (good_cre u.good (spin_dom σ f)) (anti_cre _ _ _ u.anti))
  (fun f g u => H.ext fun r => by simp only [map_add, ev_mk, cre, spin_add]; /-> ⊢ ∑ x, (-1) ^ ↑x * ((spin σ f (r x) + spin σ g (r x)) * (ev fun i => r (x.succAbove i)) u) = ∑ x, (-1) ^ ↑x * (spin σ f (r x) * (ev fun i => r (x.succAbove i)) u) + ∑ x, (-1) ^ ↑x * (spin σ g (r x) * (ev fun i => r (x.succAbove i)) u) -/ sum_ring)
  (fun c f u => H.ext fun r => by simp only [map_smul, ev_mk, cre, spin_smul]; /-> ⊢ ∑ x, (-1) ^ ↑x * (c * spin σ f (r x) * (ev fun i => r (x.succAbove i)) u) = c • ∑ x, (-1) ^ ↑x * (spin σ f (r x) * (ev fun i => r (x.succAbove i)) u) -/ sum_ring)
  (fun f u v => H.ext fun r => by simp only [map_add, ev_mk, cre]; /-> ⊢ ∑ x, (-1) ^ ↑x * (spin σ f (r x) * ((ev fun i => r (x.succAbove i)) u + (ev fun i => r (x.succAbove i)) v)) = ∑ x, (-1) ^ ↑x * (spin σ f (r x) * (ev fun i => r (x.succAbove i)) u) + ∑ x, (-1) ^ ↑x * (spin σ f (r x) * (ev fun i => r (x.succAbove i)) v) -/ sum_ring)
  (fun c f u => H.ext fun r => by simp only [map_smul, ev_mk, cre]; /-> ⊢ ∑ x, (-1) ^ ↑x * (spin σ f (r x) * c • (ev fun i => r (x.succAbove i)) u) = c • ∑ x, (-1) ^ ↑x * (spin σ f (r x) * (ev fun i => r (x.succAbove i)) u) -/ sum_ring)
theorem ev_an (σ f) (u : H (n + 1)) (r) : ev r (an σ f u) = ann (spin σ f) (fun y => ev y u) r := rfl
theorem ev_cr (σ f) (u : H n) (r) : ev r (cr σ f u) = cre (spin σ f) (fun y => ev y u) r := rfl
theorem ev_an' (σ f) (u : H (n + 1)) (r) : ev r (an σ f u) = ∫ x, f x * ev (cs (x, σ) r) u := by
  rw [ev_an, ann, int_Y (an_int ..)]; /-> ⊢ ∑ σ_1, ∫ (x : Space), spin σ f (x, σ_1) * (ev (cs (x, σ_1) r)) u = ∫ (x : Space), f x * (ev (cs (x, σ) r)) u -/ cases σ <;> simp [spin]

theorem cr_adj (σ f) (u : H n) (v) : ip (cr σ f u) v = ip u (an σ f v) := by
  simp only [ip_def, ev_an, ev_cr]
  --> ⊢ (∫ (r : Fin (n + 1) → Y), cre (spin σ f) (fun y => (ev y) u) r * (ev r) v) / ↑(n + 1).factorial = (∫ (r : Fin n → Y), (ev r) u * ann (spin σ f) (fun y => (ev y) v) r) / ↑n.factorial
  rw [cre_adj (spin_dom σ f) n _ _ u.good v.good v.anti, Nat.factorial_succ]; push_cast; /-> ⊢ ((↑n + 1) * ∫ (r : Fin n → Y), (ev r) u * ann (spin σ f) (fun r => (ev r) v) r) / ((↑n + 1) * ↑n.factorial) = (∫ (r : Fin n → Y), (ev r) u * ann (spin σ f) (fun r => (ev r) v) r) / ↑n.factorial -/ field_simp
theorem cr_adj' (σ f) (u : H n) (v) : ip v (cr σ f u) = ip (an σ f v) u := by rw [ipP.symm, cr_adj, ipP.symm]
theorem an_an (σ τ f g) (u : H (n + 2)) : an σ f (an τ g u) = -an τ g (an σ f u) :=
  H.ext fun r => by rw [map_neg]; /-> ⊢ (ev r) (((an σ) f) (((an τ) g) u)) = -(ev r) (((an τ) g) (((an σ) f) u)) -/ exact ann_ann (spin_dom σ f) (spin_dom τ g) u.good u.anti r

/-- The pointwise product. -/
def sm : SF →ₗ[ℝ] SF →ₗ[ℝ] SF := LinearMap.mk₂ ℝ (fun f g => SchwartzMap.pairing (ContinuousLinearMap.mul ℝ ℝ) f g)
  (by simp) (by simp) (by simp) (by simp)
@[simp] theorem sm_apply (f g : SF) (x) : sm f g x = f x * g x := rfl
def SI : SF →ₗ[ℝ] ℝ := (SchwartzMap.integralCLM ℝ volume : SF →L[ℝ] ℝ)
theorem SI_def (f : SF) : SI f = ∫ x, f x := rfl
/-- The overlap. -/
def S : Bil SF := sm.compr₂ SI
theorem S_def (f g : SF) : S f g = ∫ x, f x * g x := rfl
theorem S_has (f g : SF) : HasI (fun x => f x * g x) (S f g) := ⟨(sm f g).integrable, rfl⟩
theorem SP : IsP S := ⟨fun u v => by simp only [S_def, mul_comm], fun u => integral_nonneg fun _ => mul_self_nonneg _⟩

theorem an_cr (σ τ f g) (u : H (n + 1)) :
    an σ f (cr τ g u) = (if σ = τ then S f g else 0) • u - cr τ g (an σ f u) := H.ext fun r => by
  --> ⊢ (ev r) (((an σ) f) (((cr τ) g) u)) = (ev r) ((if σ = τ then (S f) g else 0) • u - ((cr τ) g) (((an σ) f) u))
  have : ∫ z, spin σ f z * spin τ g z = if σ = τ then S f g else 0 := by
    rw [int_Y ((((spin_dom σ f).mul (spin_dom τ g)).mono fun z => mul_le_of_le_one_right (env_pos z).le (env_le _)).int env_int)]
    --> ⊢ ∑ σ_1, ∫ (x : Space), spin σ f (x, σ_1) * spin τ g (x, σ_1) = if σ = τ then (S f) g else 0
    cases σ <;> cases τ <;> simp [spin, S_def]
  rw [← this, map_sub, map_smul]; /-> ⊢ (ev r) (((an σ) f) (((cr τ) g) u)) = (∫ (z : Y), spin σ f z * spin τ g z) • (ev r) u - (ev r) (((cr τ) g) (((an σ) f) u)) -/ exact ann_cre (spin_dom σ f) (spin_dom τ g) u.good r

attribute [irreducible] an cr ip S sm SI ev
end HP
end

noncomputable section
namespace HP
open MeasureTheory Finset
variable {n : ℕ} {ι : Type*}

theorem cc (σ τ f g) (u v : H (n + 1)) :
    ip (cr σ f u) (cr τ g v) = (if σ = τ then S f g else 0) * ip u v - ip (an τ g u) (an σ f v) := by
  rw [cr_adj, an_cr, map_sub, map_smul, cr_adj', smul_eq_mul]

abbrev Mode := Bool × SF
def SM (I J : Mode) : ℝ := if I.1 = J.1 then S I.2 J.2 else 0
theorem SM_symm (I J) : SM I J = SM J I := by simp only [SM, SP.symm I.2, eq_comm]
def aa (I : Mode) : H (n + 1) →ₗ[ℝ] H n := an I.1 I.2
def ca (I : Mode) : H n →ₗ[ℝ] H (n + 1) := cr I.1 I.2
theorem cc' (I J) (u v : H (n + 1)) : ip (ca I u) (ca J v) = SM I J * ip u v - ip (aa J u) (aa I v) := cc ..
theorem aa_ca (I J) (u : H (n + 1)) : aa I (ca J u) = SM I J • u - ca J (aa I u) := an_cr ..
theorem aa_aa (I J) (u : H (n + 2)) : aa I (aa J u) = -aa J (aa I u) := an_an ..
theorem ca_adj (I) (u : H n) (v) : ip (ca I u) v = ip u (aa I v) := cr_adj ..
theorem ca_adj' (I) (u : H n) (v) : ip v (ca I u) = ip (aa I v) u := cr_adj' ..

theorem cccc (I J K L) (u v : H (n + 2)) : ip (ca J (ca I u)) (ca L (ca K v)) =
    (SM I K * SM J L - SM I L * SM J K) * ip u v - SM J L * ip (aa K u) (aa I v) - SM I K * ip (aa L u) (aa J v)
    + SM I L * ip (aa K u) (aa J v) + SM J K * ip (aa L u) (aa I v) + ip (aa L (aa K u)) (aa J (aa I v)) := by
  rw [cc', cc', aa_ca, aa_ca]; addl
  --> ⊢ SM J L * (SM I K * (ip u) v - (ip ((aa K) u)) ((aa I) v)) - (SM J K * (SM L I * (ip u) v - (ip ((ca I) ((aa L) u))) v) - (SM L I * (ip u) ((ca K) ((aa J) v)) - (ip ((ca I) ((aa L) u))) ((ca K) ((aa J) v)))) = …
  rw [cc', ca_adj, ca_adj', aa_aa K L, aa_aa I J, SM_symm L I]; addl; /-> ⊢ … - (SM J K * (SM I L * (ip u) v - (ip ((aa L) u)) ((aa I) v)) - (SM I L * (ip ((aa K) u)) ((aa J) v) - (SM I K * (ip ((aa L) u)) ((aa J) v) - - -…))) = (SM I K * SM J L - SM I L * SM J K) * (ip u) v - SM J L * (ip ((aa K) u)) ((aa I) v) - SM I K * (ip ((aa L) u)) ((aa J) v) + SM I L * (ip ((aa K) u)) ((aa J) v) + SM J K * (ip ((aa L) u)) ((aa I) v) + (ip ((aa L) ((aa K) u))) ((aa J) ((aa I) v)) -/ ring

section
variable (Ψ : H 18)
def gam : Bil SF := ∑ σ, ip.compl₁₂ ((an σ).flip Ψ) ((an σ).flip Ψ)
theorem gam_def (f g) : gam Ψ f g = ∑ σ, ip (an σ f Ψ) (an σ g Ψ) := by simp [gam]
def Gam (f g h k : SF) : ℝ := ∑ σ, ∑ τ, ip (an τ g (an σ f Ψ)) (an τ k (an σ h Ψ))
theorem gamP : IsP (gam Ψ) := ⟨fun u v => by simp only [gam_def, ipP.symm (an _ u Ψ)],
  fun u => by rw [gam_def]; /-> ⊢ 0 ≤ ∑ σ, (ip (((an σ) u) Ψ)) (((an σ) u) Ψ) -/ exact sum_nonneg fun _ _ => ipP.nn _⟩
theorem Gam_symm (f g h k) : Gam Ψ f g h k = Gam Ψ h k f g := sp0 fun _ _ => sp0 fun _ _ => ipP.symm _ _
theorem Gam_swap (f g h k) : Gam Ψ f g h k = Gam Ψ g f k h := sp1 fun σ _ => sp0 fun τ _ => by
  --> ⊢ (ip (((an σ) g) (((an τ) f) Ψ))) (((an σ) k) (((an τ) h) Ψ)) = (ip (((an τ) f) (((an σ) g) Ψ))) (((an τ) h) (((an σ) k) Ψ))
  rw [an_an σ τ g, an_an σ τ k]; /-> ⊢ (ip (-((an τ) f) (((an σ) g) Ψ))) (-((an τ) h) (((an σ) k) Ψ)) = … -/ simp

def hol : Bil SF := (2 * ip Ψ Ψ) • S - gam Ψ
theorem hol_eq (f g) : hol Ψ f g = 2 * ip Ψ Ψ * S f g - gam Ψ f g := rfl
theorem hol_def (f g) : hol Ψ f g = ∑ σ, ip (cr σ f Ψ) (cr σ g Ψ) := by
  rw [hol_eq, (gamP Ψ).symm]; simp [cc, gam_def]; /-> ⊢ 2 * (ip Ψ) Ψ * (S f) g = 2 * ((S f) g * (ip Ψ) Ψ) -/ ring
theorem holP : IsP (hol Ψ) := ⟨fun u v => by simp only [hol_def, ipP.symm (cr _ u Ψ)],
  fun u => by rw [hol_def]; /-> ⊢ 0 ≤ ∑ σ, (ip (((cr σ) u) Ψ)) (((cr σ) u) Ψ) -/ exact sum_nonneg fun _ _ => ipP.nn _⟩

def G0f (p q r s : SF) : ℝ := S p r * gam Ψ q s + Gam Ψ q r p s
def G1f (p q r s : SF) : ℝ := 3 * (S p r * gam Ψ q s) - 2 * Gam Ψ q r s p - Gam Ψ q r p s
def Qf (p q r s : SF) : ℝ := (4 * (S p r * S q s) - 2 * (S p s * S q r)) * ip Ψ Ψ - 2 * (S q s * gam Ψ p r)
  - 2 * (S p r * gam Ψ q s) + S p s * gam Ψ q r + S q r * gam Ψ p s + Gam Ψ p q r s
def EE (p q : SF) : H 18 := ∑ σ, cr σ p (an σ q Ψ)
theorem G0f_eq (p q r s) : G0f Ψ p q r s = ip (EE Ψ p q) (EE Ψ r s) := by
  simp [G0f, EE, cc, gam_def, Gam, an_an _ _ s p Ψ]; ring

variable (s : Finset ι) (A : ι → ι → ℝ) (hA : ∀ x : ι → ℝ, 0 ≤ ∑ i ∈ s, ∑ j ∈ s, x i * A i j * x j) (p q : ι → SF)
include hA
theorem G0_pos : 0 ≤ ∑ i ∈ s, ∑ j ∈ s, A i j * G0f Ψ (p i) (q i) (p j) (q j) := by
  simp only [G0f_eq]; /-> ⊢ 0 ≤ ∑ x ∈ s, ∑ x_1 ∈ s, A x x_1 * (ip (EE Ψ (p x) (q x))) (EE Ψ (p x_1) (q x_1)) -/ exact ipP.gram s A hA _
theorem G1_pos : 0 ≤ ∑ i ∈ s, ∑ j ∈ s, A i j * G1f Ψ (p i) (q i) (p j) (q j) := by
  have h := fun σ τ => ipP.gram s A hA fun i => cr σ (p i) (an τ (q i) Ψ)
  --> h : ∀ (σ τ : Bool), 0 ≤ ∑ i ∈ s, ∑ j ∈ s, A i j * (ip (((cr σ) (p i)) (((an τ) (q i)) Ψ))) (((cr σ) (p j)) (((an τ) (q j)) Ψ))
  have k := ipP.gram s A hA fun i => cr true (p i) (an true (q i) Ψ) - cr false (p i) (an false (q i) Ψ)
  --> k : 0 ≤ ∑ i ∈ s, ∑ j ∈ s, A i j * (ip (((cr true) (p i)) (((an true) (q i)) Ψ) - ((cr false) (p i)) (((an false) (q i)) Ψ))) (((cr true) (p j)) (((an true) (q j)) Ψ) - ((cr false) (p j)) (((an false) (q j)) Ψ))
  refine (add_nonneg k (mul_nonneg zero_le_two (add_nonneg (h true false) (h false true)))).trans_eq ?_
  sum_join; refine sp0 fun i _ => sp0 fun j _ => ?_
  --> i : ι;  x✝¹ : i ∈ s;  j : ι;  x✝ : j ∈ s
  --> ⊢ A i j * (ip (((cr true) (p i)) (((an true) (q i)) Ψ) - ((cr false) (p i)) (((an false) (q i)) Ψ))) (((cr true) (p j)) (((an true) (q j)) Ψ) - ((cr false) (p j)) (((an false) (q j)) Ψ)) + 2 * (A i j * (ip (((cr true) (p i)) (((an false) (q i)) Ψ))) (((cr true) (p j)) (((an false) (q j)) Ψ)) + A i j * (ip (((cr false) (p i)) (((an true) (q i)) Ψ))) (((cr false) (p j)) (((an true) (q j)) Ψ))) = …
  simp [G1f, cc, gam_def, Gam, an_an _ _ (q j) (p i) Ψ]; ring
theorem Q_pos : 0 ≤ ∑ i ∈ s, ∑ j ∈ s, A i j * Qf Ψ (p i) (q i) (p j) (q j) := by
  have h := fun σ τ => ipP.gram s A hA fun i => ca (τ, q i) (ca (σ, p i) Ψ)
  --> h : ∀ (σ τ : Bool), 0 ≤ ∑ i ∈ s, ∑ j ∈ s, A i j * (ip ((ca (τ, q i)) ((ca (σ, p i)) Ψ))) ((ca (τ, q j)) ((ca (σ, p j)) Ψ))
  refine (add_nonneg (add_nonneg (h true true) (h false false)) (add_nonneg (h true false) (h false true))).trans_eq ?_
  sum_join; refine sp0 fun i _ => sp0 fun j _ => ?_
  --> i : ι;  x✝¹ : i ∈ s;  j : ι;  x✝ : j ∈ s
  --> ⊢ A i j * (ip ((ca (true, q i)) ((ca (true, p i)) Ψ))) ((ca (true, q j)) ((ca (true, p j)) Ψ)) + A i j * (ip ((ca (false, q i)) ((ca (false, p i)) Ψ))) ((ca (false, q j)) ((ca (false, p j)) Ψ)) + (A i j * (ip ((ca (false, q i)) ((ca (true, p i)) Ψ))) ((ca (false, q j)) ((ca (true, p j)) Ψ)) + A i j * (ip ((ca (true, q i)) ((ca (false, p i)) Ψ))) ((ca (true, q j)) ((ca (false, p j)) Ψ))) = …
  rw [Qf, Gam_symm]; simp only [(gamP Ψ).symm (p i), (gamP Ψ).symm (q i), cccc]
  simp [gam_def, Gam, SM, aa]; ring
end

theorem SM_psd (s : Finset ι) (m : ι → Mode) (x : ι → ℝ) : 0 ≤ ∑ i ∈ s, ∑ j ∈ s, x i * SM (m i) (m j) * x j := by
  have h := fun σ => SP.nn (∑ i ∈ s, (if (m i).1 = σ then x i else 0) • (m i).2)
  --> h : ∀ (σ : Bool), 0 ≤ (S (∑ i ∈ s, (if (m i).1 = σ then x i else 0) • (m i).2)) (∑ i ∈ s, (if (m i).1 = σ then x i else 0) • (m i).2)
  refine (add_nonneg (h true) (h false)).trans_eq ?_
  --> ⊢ (S (∑ i ∈ s, (if (m i).1 = true then x i else 0) • (m i).2)) (∑ i ∈ s, (if (m i).1 = true then x i else 0) • (m i).2) + (S (∑ i ∈ s, (if (m i).1 = false then x i else 0) • (m i).2)) (∑ i ∈ s, (if (m i).1 = false then x i else 0) • (m i).2) = …
  simp only [bil_sum]; sum_join; refine sp0 fun i _ => sp0 fun j _ => ?_
  --> i : ι;  x✝¹ : i ∈ s;  j : ι;  x✝ : j ∈ s
  --> ⊢ (((if (m i).1 = true then x i else 0) * (S (m i).2) (m j).2 * if (m j).1 = true then x j else 0) + … * (S (m i).2) (m j).2 * if (m j).1 = false then x j else 0) = x i * SM (m i) (m j) * x j
  unfold SM; /-> ⊢ … = (x i * if (m i).1 = (m j).1 then (S (m i).2) (m j).2 else 0) * x j -/ cases (m i).1 <;> cases (m j).1 <;> simp

/-- The anticommutator bound. -/
theorem T2_core (s : Finset ι) (m : ι → Mode) (v : ι → ι → H 17) :
    -∑ I ∈ s, ∑ J ∈ s, ∑ K ∈ s, ∑ L ∈ s, ip (aa (m L) (aa (m K) (v I J))) (aa (m J) (aa (m I) (v K L))) ≤
    ∑ I ∈ s, ∑ K ∈ s, SM (m I) (m K) * ip (∑ J ∈ s, ca (m J) (v I J - v J I)) (∑ J ∈ s, ca (m J) (v K J - v J K)) := by
  let T (F : ι → ι → ι → ι → ℝ) := ∑ I ∈ s, ∑ J ∈ s, ∑ K ∈ s, ∑ L ∈ s, F I J K L
  have s1 : ∀ F, T F = T fun I J K L => F J I K L := fun F => sum_comm
  have s2 : ∀ F, T F = T fun I J K L => F I J L K := fun F => sp0 fun _ _ => sp0 fun _ _ => sum_comm
  have s4 : ∀ F, 4 * T F = T fun I J K L => F I J K L + F J I K L + F I J L K + F J I L K := fun F => by
    --> F : ι → ι → ι → ι → ℝ  ⊢ 4 * T F = T fun I J K L => F I J K L + F J I K L + F I J L K + F J I L K
    have a := s1 F; have b := s2 F; have c := s1 fun I J K L => F I J L K
    --> a : T F = T fun I J K L => F J I K L;  b : T F = T fun I J K L => F I J L K
    --> c : (T fun I J K L => F I J L K) = T fun I J K L => F J I L K
    simp only [T, sum_add_distrib] at *; linarith
  have h1 : 0 ≤ T fun I J K L => ip (ca (m J) (ca (m I) (v I J))) (ca (m L) (ca (m K) (v K L))) :=
    (ipP.nn (∑ I ∈ s, ∑ J ∈ s, ca (m J) (ca (m I) (v I J)))).trans_eq (by simp only [T, LinearMap.map_sum₂]; /-> ⊢ ∑ x ∈ s, ∑ i ∈ s, (ip ((ca (m i)) ((ca (m x)) (v x i)))) (∑ I ∈ s, ∑ J ∈ s, (ca (m J)) ((ca (m I)) (v I J))) = ∑ x ∈ s, ∑ x_1 ∈ s, ∑ x_2 ∈ s, ∑ x_3 ∈ s, (ip ((ca (m x_1)) ((ca (m x)) (v x x_1)))) ((ca (m x_3)) ((ca (m x_2)) (v x_2 x_3))) -/ lin)
  have h2 : 0 ≤ T fun I J K L => SM (m I) (m K) * SM (m J) (m L) * ip (v I J - v J I) (v K L - v L K) := by
    have := ipP.gram (s ×ˢ s) (fun a b => SM (m a.1) (m b.1) * SM (m a.2) (m b.2)) (fun x => ?_) fun a => v a.1 a.2 - v a.2 a.1
    --> this : 0 ≤ ∑ i ∈ s ×ˢ s, ∑ j ∈ s ×ˢ s, SM (m i.1) (m j.1) * SM (m i.2) (m j.2) * (ip (v i.1 i.2 - v i.2 i.1)) (v j.1 j.2 - v j.2 j.1)
    · simpa only [sum_product] using this
    --> x : ι × ι → ℝ
    --> ⊢ 0 ≤ ∑ i ∈ s ×ˢ s, ∑ j ∈ s ×ˢ s, x i * (SM (m i.1) (m j.1) * SM (m i.2) (m j.2)) * x j
    refine (schur (s ×ˢ s) (fun a b => x a * SM (m a.1) (m b.1) * x b) _ (fun y => ?_) (SM_psd _ fun a => m a.2) fun _ _ => SM_symm _ _).trans_eq (by sum_perm)
    --> y : ι × ι → ℝ  ⊢ 0 ≤ ∑ i ∈ s ×ˢ s, ∑ j ∈ s ×ˢ s, y i * (x i * SM (m i.1) (m j.1) * x j) * y j
    exact (SM_psd (s ×ˢ s) (fun a => m a.1) fun a => x a * y a).trans_eq (by sum_perm)
  have e : ∑ I ∈ s, ∑ K ∈ s, SM (m I) (m K) * ip (∑ J ∈ s, ca (m J) (v I J - v J I)) (∑ J ∈ s, ca (m J) (v K J - v J K)) =
      T fun I J K L => SM (m I) (m K) * ip (ca (m J) (v I J - v J I)) (ca (m L) (v K L - v L K)) := by
    simp only [T, LinearMap.map_sum₂]; lin; /-> ⊢ ∑ x ∈ s, ∑ x_1 ∈ s, ∑ x_2 ∈ s, ∑ i ∈ s, SM (m x) (m x_1) * (ip ((ca (m x_2)) (v x x_2 - v x_2 x))) ((ca (m i)) (v x_1 i - v i x_1)) = ∑ x ∈ s, ∑ x_1 ∈ s, ∑ x_2 ∈ s, ∑ x_3 ∈ s, SM (m x) (m x_2) * (ip ((ca (m x_1)) (v x x_1 - v x_1 x))) ((ca (m x_3)) (v x_2 x_3 - v x_3 x_2)) -/ exact sp0 fun _ _ => sum_comm
  rw [e]
  --> ⊢ … ≤ T fun I J K L => SM (m I) (m K) * (ip ((ca (m J)) (v I J - v J I))) ((ca (m L)) (v K L - v L K))
  have z := s4 fun I J K L => SM (m I) (m K) * ip (ca (m J) (v I J - v J I)) (ca (m L) (v K L - v L K))
    + ip (aa (m L) (aa (m K) (v I J))) (aa (m J) (aa (m I) (v K L)))
    - ip (ca (m J) (ca (m I) (v I J))) (ca (m L) (ca (m K) (v K L)))
    - SM (m I) (m K) * SM (m J) (m L) * ip (v I J - v J I) (v K L - v L K) / 2
  replace z := z.trans (sum_eq_zero fun I _ => sum_eq_zero fun J _ => sum_eq_zero fun K _ => sum_eq_zero fun L _ => ?_)
  --> z : (4 * T fun I J K L => SM (m I) (m K) * (ip ((ca (m J)) (v I J - v J I))) ((ca (m L)) (v K L - v L K)) + (ip ((aa (m L)) ((aa (m K)) (v I J)))) ((aa (m J)) ((aa (m I)) (v K L))) - (ip ((ca (m J)) ((ca (m I)) (v I J)))) ((ca (m L)) ((ca (m K)) (v K L))) - SM (m I) (m K) * SM (m J) (m L) * (ip (v I J - v J I)) (v K L - v L K) / 2) = 0
  · simp only [T, sum_add_distrib, sum_sub_distrib, ← sum_div] at z h1 h2 ⊢; linarith
  --> I : ι;  x✝³ : I ∈ s;  J : ι;  x✝² : J ∈ s;  K : ι;  x✝¹ : K ∈ s;  L : ι;  x✝ : L ∈ s  ⊢ (long)
  simp only [cccc]; simp only [cc']; addl; ring

section
variable (Ψ : H 18) (φ : ℕ → SF) (hφ : PSD 9 fun i j => dl i j - S (φ i) (φ j))
local notation "O" => range 9

theorem cr_le (σ f) (u : H (n + 1)) : ip (cr σ f u) (cr σ f u) ≤ S f f * ip u u := by
  simpa [cc] using ipP.nn _
theorem an_le (σ f) (u : H (n + 1)) : ip (an σ f u) (an σ f u) ≤ S f f * ip u u := by
  simpa [cc] using ipP.nn (cr σ f u)

/-- The remainder from one term. -/
def Rm (σ τ : Bool) (f tv t0 : SF) : ℝ := 3 / 2 * ip (an τ tv Ψ) (an τ tv Ψ) + 3 * (S t0 t0 * ip (cr σ f Ψ) (cr σ f Ψ))

include hφ in
theorem C_le (σ τ) (tv t0 : ℕ → SF) : ∃ w : H 18,
    ∑ j ∈ O, cr σ (φ j) (an τ (tv j + t0 j) Ψ) = w + (if τ = σ then ∑ j ∈ O, S (t0 j) (φ j) else 0) • Ψ ∧
    ip w w ≤ 9 * ∑ j ∈ O, Rm Ψ σ τ (φ j) (tv j) (t0 j) := by
  refine ⟨∑ j ∈ O, (cr σ (φ j) (an τ (tv j) Ψ) + -an τ (t0 j) (cr σ (φ j) Ψ)), ?_, (ipP.sum_le _ _).trans ?_⟩
  --> ⊢ … = ∑ j ∈ O, (((cr σ) (φ j)) (((an τ) (tv j)) Ψ) + -((an τ) (t0 j)) (((cr σ) (φ j)) Ψ)) + …
  · have : (if τ = σ then ∑ j ∈ O, S (t0 j) (φ j) else 0) = ∑ j ∈ O, if τ = σ then S (t0 j) (φ j) else 0 := by simp
    rw [this, sum_smul, ← sum_add_distrib]; refine sp0 fun j _ => ?_
    --> j : ℕ;  x✝ : j ∈ O
    --> ⊢ … = ((cr σ) (φ j)) (((an τ) (tv j)) Ψ) + -((an τ) (t0 j)) (((cr σ) (φ j)) Ψ) + (if τ = σ then (S (t0 j)) (φ j) else 0) • Ψ
    rw [an_cr]; addl; /-> ⊢ ((cr σ) (φ j)) (((an τ) (tv j)) Ψ) + ((cr σ) (φ j)) (((an τ) (t0 j)) Ψ) = ((cr σ) (φ j)) (((an τ) (tv j)) Ψ) + -(… - ((cr σ) (φ j)) (((an τ) (t0 j)) Ψ)) + (if τ = σ then (S (t0 j)) (φ j) else 0) • Ψ -/ abel
  --> ⊢ ↑(#O) * ∑ i ∈ O, (ip (((cr σ) (φ i)) (((an τ) (tv i)) Ψ) + -((an τ) (t0 i)) (((cr σ) (φ i)) Ψ))) (((cr σ) (φ i)) (((an τ) (tv i)) Ψ) + -((an τ) (t0 i)) (((cr σ) (φ i)) Ψ)) ≤ …
  rw [card_range]; refine mul_le_mul_of_nonneg_left (sum_le_sum fun j hj => ?_) (by norm_num)
  --> j : ℕ;  hj : j ∈ O
  --> ⊢ (ip (((cr σ) (φ j)) (((an τ) (tv j)) Ψ) + -((an τ) (t0 j)) (((cr σ) (φ j)) Ψ))) (((cr σ) (φ j)) (((an τ) (tv j)) Ψ) + -((an τ) (t0 j)) (((cr σ) (φ j)) Ψ)) ≤ Rm Ψ σ τ (φ j) (tv j) (t0 j)
  have h1 := hφ.pull {j} id (by simpa using hj) 1
  --> h1 : 0 ≤ ∑ i ∈ {j}, ∑ j ∈ {j}, 1 i * (dl (id i) (id j) - (S (φ (id i))) (φ (id j))) * 1 j
  simp [dl] at h1
  --> h1 : (S (φ j)) (φ j) ≤ 1
  refine (ipP.add_le _ _ (k := 1 / 2) (by norm_num)).trans ?_
  --> ⊢ (1 + 1 / 2) * (ip (((cr σ) (φ j)) (((an τ) (tv j)) Ψ))) (((cr σ) (φ j)) (((an τ) (tv j)) Ψ)) + (1 + 1 / (1 / 2)) * (ip (-((an τ) (t0 j)) (((cr σ) (φ j)) Ψ))) (-((an τ) (t0 j)) (((cr σ) (φ j)) Ψ)) ≤ Rm Ψ σ τ (φ j) (tv j) (t0 j)
  have := an_le τ (t0 j) (cr σ (φ j) Ψ)
  --> this : (ip (((an τ) (t0 j)) (((cr σ) (φ j)) Ψ))) (((an τ) (t0 j)) (((cr σ) (φ j)) Ψ)) ≤ (S (t0 j)) (t0 j) * (ip (((cr σ) (φ j)) Ψ)) (((cr σ) (φ j)) Ψ)
  have := (cr_le σ (φ j) (an τ (tv j) Ψ)).trans (mul_le_of_le_one_left (ipP.nn _) h1)
  --> this : (ip (((cr σ) (φ j)) (((an τ) (tv j)) Ψ))) (((cr σ) (φ j)) (((an τ) (tv j)) Ψ)) ≤ (ip (((an τ) (tv j)) Ψ)) (((an τ) (tv j)) Ψ)
  unfold Rm; addl; norm_num; /-> ⊢ 3 / 2 * … + 3 * (ip (((an τ) (t0 j)) (((cr σ) (φ j)) Ψ))) (((an τ) (t0 j)) (((cr σ) (φ j)) Ψ)) ≤ 3 / 2 * (ip (((an τ) (tv j)) Ψ)) (((an τ) (tv j)) Ψ) + 3 * ((S (t0 j)) (t0 j) * (ip (((cr σ) (φ j)) Ψ)) (((cr σ) (φ j)) Ψ)) -/ linarith

def TH (T : ℕ → ℕ → SF) (σ : Bool) : H 17 := ∑ τ, ∑ i ∈ O, ∑ j ∈ O, cr τ (T i j) (an τ (φ j) (an σ (φ i) Ψ))

theorem T2_aux (T : ℕ → ℕ → SF) (σ) : ip (TH Ψ φ T σ) (TH Ψ φ T σ) -
    ∑ i ∈ O, ∑ j ∈ O, ∑ k ∈ O, ∑ l ∈ O, S (T i j) (T k l) * ∑ τ, ip (an τ (φ j) (an σ (φ i) Ψ)) (an τ (φ l) (an σ (φ k) Ψ)) =
    -∑ I ∈ (univ : Finset Bool) ×ˢ O, ∑ J ∈ (univ : Finset Bool) ×ˢ O, ∑ K ∈ (univ : Finset Bool) ×ˢ O, ∑ L ∈ (univ : Finset Bool) ×ˢ O,
      ip (aa (L.1, φ L.2) (aa (K.1, φ K.2) (if I.1 = σ then an J.1 (T I.2 J.2) Ψ else 0)))
        (aa (J.1, φ J.2) (aa (I.1, φ I.2) (if K.1 = σ then an L.1 (T K.2 L.2) Ψ else 0))) := by
  have e : ∀ (a b c : Bool) (f g k : SF), an a f (an b g (an c k Ψ)) = an b g (an c k (an a f Ψ)) := fun a b c f g k => by
    --> a b c : Bool;  f g k : SF
    --> ⊢ ((an a) f) (((an b) g) (((an c) k) Ψ)) = ((an b) g) (((an c) k) (((an a) f) Ψ))
    rw [an_an a b, an_an a c, map_neg, neg_neg]
  have one : ∀ F : Bool × ℕ → ℝ, (∀ I, I.1 ≠ σ → F I = 0) → ∑ I ∈ univ ×ˢ O, F I = ∑ i ∈ O, F (σ, i) := fun F h => by
    --> F : Bool × ℕ → ℝ;  h : ∀ (I : Bool × ℕ), I.1 ≠ σ → F I = 0
    --> ⊢ ∑ I ∈ univ ×ˢ O, F I = ∑ i ∈ O, F (σ, i)
    rw [sum_product]; /-> ⊢ ∑ x, ∑ y ∈ O, F (x, y) = ∑ i ∈ O, F (σ, i) -/ exact Fintype.sum_eq_single σ fun τ t => sum_eq_zero fun i _ => h _ t
  have th : TH Ψ φ T σ = ∑ i ∈ O, ∑ J ∈ (univ : Finset Bool) ×ˢ O, cr J.1 (T i J.2) (an J.1 (φ J.2) (an σ (φ i) Ψ)) :=
    sp1 fun _ _ => by rw [sum_product]
  trans ∑ i ∈ O, ∑ J ∈ (univ : Finset Bool) ×ˢ O, ∑ k ∈ O, ∑ L ∈ (univ : Finset Bool) ×ˢ O,
    (ip (cr J.1 (T i J.2) (an J.1 (φ J.2) (an σ (φ i) Ψ))) (cr L.1 (T k L.2) (an L.1 (φ L.2) (an σ (φ k) Ψ))) -
      (if J.1 = L.1 then S (T i J.2) (T k L.2) else 0) * ip (an J.1 (φ J.2) (an σ (φ i) Ψ)) (an L.1 (φ L.2) (an σ (φ k) Ψ)))
  --> ⊢ … = ∑ i ∈ O, ∑ J ∈ univ ×ˢ O, ∑ k ∈ O, ∑ L ∈ univ ×ˢ O, ((ip (((cr J.1) (T i J.2)) (((an J.1) (φ J.2)) (((an σ) (φ i)) Ψ)))) (((cr L.1) (T k L.2)) (((an L.1) (φ L.2)) (((an σ) (φ k)) Ψ))) - (if J.1 = L.1 then (S (T i J.2)) (T k L.2) else 0) * (ip (((an J.1) (φ J.2)) (((an σ) (φ i)) Ψ))) (((an L.1) (φ L.2)) (((an σ) (φ k)) Ψ)))
  · simp only [sum_sub_distrib]; refine congrArg₂ _ ?_ ?_
    --> ⊢ (ip (TH Ψ φ T σ)) (TH Ψ φ T σ) = ∑ x ∈ O, ∑ x_1 ∈ univ ×ˢ O, ∑ x_2 ∈ O, ∑ x_3 ∈ univ ×ˢ O, (ip (((cr x_1.1) (T x x_1.2)) (((an x_1.1) (φ x_1.2)) (((an σ) (φ x)) Ψ)))) (((cr x_3.1) (T x_2 x_3.2)) (((an x_3.1) (φ x_3.2)) (((an σ) (φ x_2)) Ψ)))
    · rw [th]; simp only [LinearMap.map_sum₂]; /-> ⊢ ∑ x ∈ O, ∑ i ∈ univ ×ˢ O, (ip (((cr i.1) (T x i.2)) (((an i.1) (φ i.2)) (((an σ) (φ x)) Ψ)))) (∑ i ∈ O, ∑ J ∈ univ ×ˢ O, ((cr J.1) (T i J.2)) (((an J.1) (φ J.2)) (((an σ) (φ i)) Ψ))) = … -/ simp only [map_sum]
    --> ⊢ … = ∑ x ∈ O, ∑ x_1 ∈ univ ×ˢ O, ∑ x_2 ∈ O, ∑ x_3 ∈ univ ×ˢ O, (if x_1.1 = x_3.1 then (S (T x x_1.2)) (T x_2 x_3.2) else 0) * (ip (((an x_1.1) (φ x_1.2)) (((an σ) (φ x)) Ψ))) (((an x_3.1) (φ x_3.2)) (((an σ) (φ x_2)) Ψ))
    refine sp0 fun i _ => ?_
    --> i : ℕ;  x✝ : i ∈ O
    --> ⊢ … = ∑ x ∈ univ ×ˢ O, ∑ x_1 ∈ O, ∑ x_2 ∈ univ ×ˢ O, (if x.1 = x_2.1 then (S (T i x.2)) (T x_1 x_2.2) else 0) * (ip (((an x.1) (φ x.2)) (((an σ) (φ i)) Ψ))) (((an x_2.1) (φ x_2.2)) (((an σ) (φ x_1)) Ψ))
    rw [sum_product_right]; refine sp0 fun j _ => ?_
    --> j : ℕ;  x✝ : j ∈ O
    --> ⊢ … = ∑ x, ∑ x_1 ∈ O, ∑ x_2 ∈ univ ×ˢ O, (if (x, j).1 = x_2.1 then (S (T i (x, j).2)) (T x_1 x_2.2) else 0) * (ip (((an (x, j).1) (φ (x, j).2)) (((an σ) (φ i)) Ψ))) …
    simp only [mul_sum]; refine sp2 fun τ _ => sp0 fun k _ => ?_
    --> τ : Bool;  x✝¹ : τ ∈ univ;  k : ℕ;  x✝ : k ∈ O
    --> ⊢ ∑ b ∈ O, (S (T i j)) (T k b) * … (((an τ) (φ b)) (((an σ) (φ k)) Ψ)) = ∑ x ∈ univ ×ˢ O, (if τ = x.1 then (S (T i j)) (T k x.2) else 0) * (ip (((an τ) (φ j)) (((an σ) (φ i)) Ψ))) (((an x.1) (φ x.2)) (((an σ) (φ k)) Ψ))
    rw [sum_product_right]; refine sp0 fun l _ => ?_
    --> l : ℕ;  x✝ : l ∈ O
    --> ⊢ (S (T i j)) (T k l) * … (((an τ) (φ l)) (((an σ) (φ k)) Ψ)) = ∑ x, (if τ = (x, l).1 then (S (T i j)) (T k (x, l).2) else 0) * … (((an (x, l).1) (φ (x, l).2)) (((an σ) (φ k)) Ψ))
    simp only [ite_mul, zero_mul, sum_ite_eq, mem_univ, if_true]
  --> ⊢ ∑ i ∈ O, ∑ J ∈ univ ×ˢ O, ∑ k ∈ O, ∑ L ∈ univ ×ˢ O, ((ip (((cr J.1) (T i J.2)) (((an J.1) (φ J.2)) (((an σ) (φ i)) Ψ)))) (((cr L.1) (T k L.2)) (((an L.1) (φ L.2)) (((an σ) (φ k)) Ψ))) - (if J.1 = L.1 then (S (T i J.2)) (T k L.2) else 0) * (ip (((an J.1) (φ J.2)) (((an σ) (φ i)) Ψ))) (((an L.1) (φ L.2)) (((an σ) (φ k)) Ψ))) = …
  rw [one _ fun I h => by simp only [if_neg h, map_zero, LinearMap.zero_apply, sum_const_zero], ← sum_neg_distrib]
  --> ⊢ … = ∑ x ∈ O, -∑ J ∈ univ ×ˢ O, ∑ K ∈ univ ×ˢ O, ∑ L ∈ univ ×ˢ O, (ip ((aa (L.1, φ L.2)) ((aa (K.1, φ K.2)) (if (σ, x).1 = σ then ((an J.1) (T (σ, x).2 J.2)) Ψ else 0)))) ((aa (J.1, φ J.2)) ((aa ((σ, x).1, φ (σ, x).2)) …))
  refine sp0 fun i _ => ?_
  --> i : ℕ;  x✝ : i ∈ O
  --> ⊢ … = -∑ J ∈ univ ×ˢ O, ∑ K ∈ univ ×ˢ O, ∑ L ∈ univ ×ˢ O, (ip ((aa (L.1, φ L.2)) ((aa (K.1, φ K.2)) (if (σ, i).1 = σ then ((an J.1) (T (σ, i).2 J.2)) Ψ else 0)))) ((aa (J.1, φ J.2)) ((aa ((σ, i).1, φ (σ, i).2)) …))
  rw [← sum_neg_distrib]; refine sp0 fun J _ => ?_
  --> J : Bool × ℕ;  x✝ : J ∈ univ ×ˢ O  ⊢ (long)
  rw [one _ fun I h => by simp only [if_neg h, map_zero, sum_const_zero], ← sum_neg_distrib]
  --> ⊢ … = ∑ x ∈ O, -∑ L ∈ univ ×ˢ O, (ip ((aa (L.1, φ L.2)) ((aa ((σ, x).1, φ (σ, x).2)) …))) ((aa (J.1, φ J.2)) ((aa ((σ, i).1, φ (σ, i).2)) (if (σ, x).1 = σ then ((an L.1) (T (σ, x).2 L.2)) Ψ else 0)))
  refine sp0 fun k _ => ?_
  --> k : ℕ;  x✝ : k ∈ O
  --> ⊢ … = -∑ L ∈ univ ×ˢ O, (ip ((aa (L.1, φ L.2)) ((aa ((σ, k).1, φ (σ, k).2)) …))) ((aa (J.1, φ J.2)) ((aa ((σ, i).1, φ (σ, i).2)) (if (σ, k).1 = σ then ((an L.1) (T (σ, k).2 L.2)) Ψ else 0)))
  rw [← sum_neg_distrib]; refine sp0 fun L _ => ?_
  --> L : Bool × ℕ;  x✝ : L ∈ univ ×ˢ O  ⊢ (long)
  rw [cc, sub_sub_cancel_left, if_pos rfl, if_pos rfl, ipP.symm, e J.1 L.1 σ, e L.1 J.1 σ]; /-> ⊢ -(ip (((an L.1) (φ L.2)) (((an σ) (φ k)) (((an J.1) (T i J.2)) Ψ)))) (((an J.1) (φ J.2)) (((an σ) (φ i)) (((an L.1) (T k L.2)) Ψ))) = -(ip ((aa (L.1, φ L.2)) ((aa ((σ, k).1, φ (σ, k).2)) (((an J.1) (T (σ, i).2 J.2)) Ψ)))) ((aa (J.1, φ J.2)) ((aa ((σ, i).1, φ (σ, i).2)) (((an L.1) (T (σ, k).2 L.2)) Ψ))) -/ rfl

include hφ in
theorem T2_spin (T : ℕ → ℕ → SF) (σ) : ip (TH Ψ φ T σ) (TH Ψ φ T σ) ≤
    ∑ i ∈ O, ∑ j ∈ O, ∑ k ∈ O, ∑ l ∈ O, S (T i j) (T k l) * ∑ τ, ip (an τ (φ j) (an σ (φ i) Ψ)) (an τ (φ l) (an σ (φ k) Ψ))
    + ∑ i ∈ O, ((fun w => ip w w) (∑ j ∈ O, cr (!σ) (φ j) (an (!σ) (T i j) Ψ) + ∑ j ∈ O, cr σ (φ j) (an σ (T i j - T j i) Ψ))
      + (fun w => ip w w) (∑ j ∈ O, cr σ (φ j) (an (!σ) (T j i) Ψ))) := by
  have h := T2_core (univ ×ˢ O) (fun I : Bool × ℕ => (I.1, φ I.2)) fun I J => if I.1 = σ then an J.1 (T I.2 J.2) Ψ else 0
  have b : ∀ w : Bool × ℕ → H 18, ∑ I ∈ univ ×ˢ O, ∑ K ∈ univ ×ˢ O, SM (I.1, φ I.2) (K.1, φ K.2) * ip (w I) (w K) ≤
      ∑ i ∈ O, (ip (w (σ, i)) (w (σ, i)) + ip (w (!σ, i)) (w (!σ, i))) := fun w => by
    --> w : Bool × ℕ → H 18
    --> ⊢ ∑ I ∈ univ ×ˢ O, ∑ K ∈ univ ×ˢ O, SM (I.1, φ I.2) (K.1, φ K.2) * (ip (w I)) (w K) ≤ ∑ i ∈ O, ((ip (w (σ, i))) (w (σ, i)) + (ip (w (!σ, i))) (w (!σ, i)))
    have := fun τ => hφ.gram ipP O id (by simp) fun i => w (τ, i)
    --> this : ∀ (τ : Bool), 0 ≤ ∑ i ∈ O, ∑ j ∈ O, (dl (id i) (id j) - (S (φ (id i))) (φ (id j))) * (ip (w (τ, i))) (w (τ, j))
    simp only [id, sub_mul, sum_sub_distrib, sum_dl2] at this
    --> this : ∀ (τ : Bool), 0 ≤ ∑ i ∈ O, (ip (w (τ, i))) (w (τ, i)) - ∑ x ∈ O, ∑ x_1 ∈ O, (S (φ x)) (φ x_1) * (ip (w (τ, x))) (w (τ, x_1))
    cases σ <;> simp [sum_product, SM, sum_add_distrib] <;> linarith [this true, this false]
  replace h := h.trans (b _)
  rw [← sub_le_iff_le_add']
  --> ⊢ (ip (TH Ψ φ T σ)) (TH Ψ φ T σ) - … ≤ …
  refine le_trans (le_of_eq ?_) (h.trans_eq (sp0 fun i _ => ?_))
  --> ⊢ … = -∑ I ∈ univ ×ˢ O, ∑ J ∈ univ ×ˢ O, ∑ K ∈ univ ×ˢ O, ∑ L ∈ univ ×ˢ O, (ip ((aa (L.1, φ L.2)) ((aa (K.1, φ K.2)) (if I.1 = σ then ((an J.1) (T I.2 J.2)) Ψ else 0)))) ((aa (J.1, φ J.2)) ((aa (I.1, φ I.2)) (if K.1 = σ then ((an L.1) (T K.2 L.2)) Ψ else 0)))
  · exact T2_aux Ψ φ T σ
  --> i : ℕ;  x✝ : i ∈ O  ⊢ (long)
  · cases σ <;> simp only [sum_product, Fintype.sum_bool, ca, Bool.not_true, Bool.not_false, if_true, if_false,
      Bool.false_eq_true, Bool.true_eq_false, sub_zero, zero_sub, map_zero, sum_const_zero, add_zero, zero_add, map_neg,
      sum_neg_distrib, LinearMap.neg_apply, neg_neg, LinearMap.map_sub₂]
    --> b : ∀ (w : Bool × ℕ → H 18), … ≤ ∑ i ∈ O, ((ip (w (true, i))) (w (true, i)) + (ip (w (!true, i))) (w (!true, i)))
    --> ⊢ (long)
    rw [add_comm (∑ j ∈ O, cr true _ _)]

/-- The weighted norm of a matrix of functions. -/
def om (B : ℕ → Bil SF) (t u : ℕ → ℕ → SF) : ℝ :=
  ∑ i ∈ O, ∑ j ∈ O, (12 * B j (t i j) (u i j) + 9 * B j (t j i) (u j i) + 36 * B j (t i j - t j i) (u i j - u j i))
def nu (B : Bil SF) (t : ℕ → ℕ → SF) (i : ℕ) : ℝ := ∑ j ∈ O, (2 * B (t i j) (φ j) - B (t j i) (φ j))

theorem nu_gam (tv t0 : ℕ → ℕ → SF) (i) : nu φ (gam Ψ) (fun i j => tv i j + t0 i j) i = ∑ σ,
    ip (∑ j ∈ O, cr (!σ) (φ j) (an (!σ) (tv i j + t0 i j) Ψ) + ∑ j ∈ O, cr σ (φ j) (an σ (tv i j - tv j i + (t0 i j - t0 j i)) Ψ)) Ψ := by
  simp only [nu, gam_def, Fintype.sum_bool, Bool.not_true, Bool.not_false, LinearMap.map_add₂ ip, LinearMap.map_sum₂, cr_adj]
  simp only [← sum_add_distrib]; refine sp0 fun j _ => ?_
  --> j : ℕ;  x✝ : j ∈ O  ⊢ (long)
  addl; ring

include hφ in
theorem T2_one (tv t0 : ℕ → ℕ → SF) :
    ∑ σ, ip (TH Ψ φ (fun i j => tv i j + t0 i j) σ) (TH Ψ φ (fun i j => tv i j + t0 i j) σ) ≤
    ∑ i ∈ O, ∑ j ∈ O, ∑ k ∈ O, ∑ l ∈ O, S (tv i j + t0 i j) (tv k l + t0 k l) * Gam Ψ (φ i) (φ j) (φ k) (φ l)
    + (3 / 2 * om (fun _ => gam Ψ) tv tv + 3 * om (fun j => hol Ψ (φ j) (φ j) • S) t0 t0
    + (∑ i ∈ O, nu φ S t0 i * nu φ (gam Ψ) (fun i j => tv i j + t0 i j) i
      + ∑ i ∈ O, nu φ (gam Ψ) (fun i j => tv i j + t0 i j) i * nu φ S t0 i - 2 * ip Ψ Ψ * ∑ i ∈ O, nu φ S t0 i * nu φ S t0 i)) := by
  refine (sum_le_sum fun σ _ => T2_spin Ψ φ hφ _ σ).trans ?_
  rw [sum_add_distrib]; refine add_le_add (le_of_eq (by simp only [Gam]; sum_ring)) ?_
  --> ⊢ ∑ x, ∑ i ∈ O, ((fun w => (ip w) w) (∑ j ∈ O, ((cr !x) (φ j)) (((an !x) (tv i j + t0 i j)) Ψ) + ∑ j ∈ O, ((cr x) (φ j)) (((an x) (tv i j + t0 i j - (tv j i + t0 j i))) Ψ)) + (fun w => (ip w) w) (∑ j ∈ O, ((cr x) (φ j)) (((an !x) (tv j i + t0 j i)) Ψ))) ≤ … + …
  trans ∑ σ, ∑ i ∈ O, (∑ j ∈ O, (12 * Rm Ψ (!σ) (!σ) (φ j) (tv i j) (t0 i j) + 9 * Rm Ψ σ (!σ) (φ j) (tv j i) (t0 j i)
    + 36 * Rm Ψ σ σ (φ j) (tv i j - tv j i) (t0 i j - t0 j i)) + (2 * nu φ S t0 i *
      ip (∑ j ∈ O, cr (!σ) (φ j) (an (!σ) (tv i j + t0 i j) Ψ) + ∑ j ∈ O, cr σ (φ j) (an σ (tv i j - tv j i + (t0 i j - t0 j i)) Ψ)) Ψ
      - ip Ψ Ψ * (nu φ S t0 i * nu φ S t0 i)))
  --> ⊢ … ≤ ∑ σ, ∑ i ∈ O, (∑ j ∈ O, (12 * Rm Ψ (!σ) (!σ) (φ j) (tv i j) (t0 i j) + 9 * Rm Ψ σ (!σ) (φ j) (tv j i) (t0 j i) + 36 * Rm Ψ σ σ (φ j) (tv i j - tv j i) (t0 i j - t0 j i)) + (2 * nu φ S t0 i * (ip (∑ j ∈ O, ((cr !σ) (φ j)) (((an !σ) (tv i j + t0 i j)) Ψ) + ∑ j ∈ O, ((cr σ) (φ j)) (((an σ) (tv i j - tv j i + (t0 i j - t0 j i))) Ψ))) Ψ - (ip Ψ) Ψ * (nu φ S t0 i * nu φ S t0 i)))
  · refine sum_le_sum fun σ _ => sum_le_sum fun i _ => ?_
    --> σ : Bool;  x✝¹ : σ ∈ univ;  i : ℕ;  x✝ : i ∈ O  ⊢ (long)
    obtain ⟨a, ea, ha⟩ := C_le Ψ φ hφ (!σ) (!σ) (tv i) (t0 i)
    --> a : H 18
    --> ea : ∑ j ∈ O, ((cr !σ) (φ j)) (((an !σ) (tv i j + t0 i j)) Ψ) = a + (if (!σ) = !σ then ∑ j ∈ O, (S (t0 i j)) (φ j) else 0) • Ψ
    --> ha : (ip a) a ≤ 9 * ∑ j ∈ O, Rm Ψ (!σ) (!σ) (φ j) (tv i j) (t0 i j)  ⊢ (long)
    obtain ⟨b, eb, hb⟩ := C_le Ψ φ hφ σ σ (fun j => tv i j - tv j i) (fun j => t0 i j - t0 j i)
    --> b : H 18
    --> eb : ∑ j ∈ O, ((cr σ) (φ j)) (((an σ) (tv i j - tv j i + (t0 i j - t0 j i))) Ψ) = b + (if σ = σ then ∑ j ∈ O, (S (t0 i j - t0 j i)) (φ j) else 0) • Ψ
    --> hb : (ip b) b ≤ 9 * ∑ j ∈ O, Rm Ψ σ σ (φ j) (tv i j - tv j i) (t0 i j - t0 j i)  ⊢ (long)
    obtain ⟨c, ec, hc⟩ := C_le Ψ φ hφ σ (!σ) (tv · i) (t0 · i)
    --> c : H 18
    --> ec : ∑ j ∈ O, ((cr σ) (φ j)) (((an !σ) (tv j i + t0 j i)) Ψ) = c + (if (!σ) = σ then ∑ j ∈ O, (S (t0 j i)) (φ j) else 0) • Ψ
    --> hc : (ip c) c ≤ 9 * ∑ j ∈ O, Rm Ψ σ (!σ) (φ j) (tv j i) (t0 j i)  ⊢ (long)
    simp only [add_sub_add_comm]; rw [ea, eb, ec]
    have : a + (∑ j ∈ O, S (t0 i j) (φ j)) • Ψ + (b + (∑ j ∈ O, S (t0 i j - t0 j i) (φ j)) • Ψ) = (a + b) + nu φ S t0 i • Ψ := by
      simp only [nu, LinearMap.map_sub₂, sum_sub_distrib, ← mul_sum]; /-> ⊢ … + (b + (∑ x ∈ O, (S (t0 i x)) (φ x) - ∑ x ∈ O, (S (t0 x i)) (φ x)) • Ψ) = a + b + (2 * ∑ i_1 ∈ O, (S (t0 i i_1)) (φ i_1) - ∑ x ∈ O, (S (t0 x i)) (φ x)) • Ψ -/ module
    simp only [if_true, this, Bool.not_eq_self, if_false, zero_smul, add_zero]
    --> ⊢ (ip (a + b + nu φ S t0 i • Ψ)) (a + b + nu φ S t0 i • Ψ) + (ip c) c ≤ … + (2 * nu φ S t0 i * (ip (a + b + nu φ S t0 i • Ψ)) Ψ - …)
    have h2 := ipP.add_le a b (k := 1 / 3) (by norm_num)
    --> h2 : (ip (a + b)) (a + b) ≤ (1 + 1 / 3) * (ip a) a + (1 + 1 / (1 / 3)) * (ip b) b
    generalize a + b = w at h2 ⊢
    --> w : H 18;  h2 : (ip w) w ≤ (1 + 1 / 3) * (ip a) a + (1 + 1 / (1 / 3)) * (ip b) b
    --> ⊢ (ip (w + nu φ S t0 i • Ψ)) (w + nu φ S t0 i • Ψ) + (ip c) c ≤ … + (2 * nu φ S t0 i * (ip (w + nu φ S t0 i • Ψ)) Ψ - …)
    addl; rw [ipP.symm Ψ w]
    --> ⊢ (ip w) w + nu φ S t0 i * (ip w) Ψ + nu φ S t0 i * ((ip w) Ψ + nu φ S t0 i * (ip Ψ) Ψ) + (ip c) c ≤ … + (2 * nu φ S t0 i * ((ip w) Ψ + nu φ S t0 i * (ip Ψ) Ψ) - …)
    simp only [sum_add_distrib, ← mul_sum, ← sum_mul] at ha hb hc ⊢
    --> ⊢ … ≤ 12 * ∑ i_1 ∈ O, Rm Ψ (!σ) (!σ) (φ i_1) (tv i i_1) (t0 i i_1) + 9 * ∑ i_1 ∈ O, Rm Ψ σ (!σ) (φ i_1) (tv i_1 i) (t0 i_1 i) + 36 * ∑ i_1 ∈ O, Rm Ψ σ σ (φ i_1) (tv i i_1 - tv i_1 i) (t0 i i_1 - t0 i_1 i) + …
    linarith
  --> ⊢ ∑ σ, ∑ i ∈ O, (∑ j ∈ O, (12 * Rm Ψ (!σ) (!σ) (φ j) (tv i j) (t0 i j) + 9 * Rm Ψ σ (!σ) (φ j) (tv j i) (t0 j i) + 36 * Rm Ψ σ σ (φ j) (tv i j - tv j i) (t0 i j - t0 j i)) + (2 * nu φ S t0 i * (ip (∑ j ∈ O, ((cr !σ) (φ j)) (((an !σ) (tv i j + t0 i j)) Ψ) + ∑ j ∈ O, ((cr σ) (φ j)) (((an σ) (tv i j - tv j i + (t0 i j - t0 j i))) Ψ))) Ψ - (ip Ψ) Ψ * (nu φ S t0 i * nu φ S t0 i))) ≤ …
  · refine le_of_eq ?_
    rw [Fintype.sum_bool, om, om]; simp only [mul_sum _ _ (_ : ℝ), ← sum_add_distrib (M := ℝ), ← sum_sub_distrib (G := ℝ)]
    refine sp0 fun i _ => ?_
    --> i : ℕ;  x✝ : i ∈ O  ⊢ (long)
    rw [add_add_add_comm, ← sum_add_distrib]; refine congrArg₂ _ (sp0 fun j _ => ?_) ?_
    --> j : ℕ;  x✝ : j ∈ O  ⊢ (long)
    · simp only [Rm, gam_def, hol_def, Fintype.sum_bool, Bool.not_true, Bool.not_false, LinearMap.smul_apply, smul_eq_mul]; ring
    --> ⊢ 2 * nu φ S t0 i * (ip (∑ j ∈ O, ((cr !true) (φ j)) (((an !true) (tv i j + t0 i j)) Ψ) + ∑ j ∈ O, ((cr true) (φ j)) (((an true) …) Ψ))) Ψ - … + (2 * nu φ S t0 i * (ip (∑ j ∈ O, ((cr !false) (φ j)) (((an !false) (tv i j + t0 i j)) Ψ) + ∑ j ∈ O, ((cr false) (φ j)) (((an false) (tv i j - tv j i + (t0 i j - t0 j i))) Ψ))) Ψ - (ip Ψ) Ψ * (nu φ S t0 i * nu φ S t0 i)) = … + … - 2 * (ip Ψ) Ψ * (nu φ S t0 i * nu φ S t0 i)
    rw [nu_gam, Fintype.sum_bool]; ring

def omj (c d : ℕ → ℕ → ℝ) (i j : ℕ) : ℝ := 12 * (c i j * d i j) + 9 * (c j i * d j i) + 36 * ((c i j - c j i) * (d i j - d j i))
def nu' (B : Bil SF) (c : ℕ → ℕ → ℝ) (t : SF) (i : ℕ) : ℝ := ∑ j ∈ O, (2 * c i j - c j i) * B t (φ j)
def GG (c d : ℕ → ℕ → ℝ) : ℝ := ∑ i ∈ O, ∑ j ∈ O, ∑ k ∈ O, ∑ l ∈ O, c i j * d k l * Gam Ψ (φ i) (φ j) (φ k) (φ l)

theorem om_sum (B : ℕ → Bil SF) (s : Finset ι) (x : ι → ℝ) (c : ι → ℕ → ℕ → ℝ) (t : ι → SF) :
    om B (fun i j => ∑ e ∈ s, (x e * c e i j) • t e) (fun i j => ∑ e ∈ s, (x e * c e i j) • t e) =
    ∑ e ∈ s, ∑ f ∈ s, x e * (∑ i ∈ O, ∑ j ∈ O, omj (c e) (c f) i j * B j (t e) (t f)) * x f := by
  simp only [om, omj, ← sum_sub_distrib, ← sub_smul, bil_sum]; sum_ring

include hφ in
theorem T2 (s : Finset ι) (A : ι → ι → ℝ) (hA : ∀ x : ι → ℝ, 0 ≤ ∑ i ∈ s, ∑ j ∈ s, x i * A i j * x j)
    (c : ι → ℕ → ℕ → ℝ) (tv t0 : ι → SF) :
    ∑ e ∈ s, ∑ f ∈ s, A e f * ∑ σ, ip (TH Ψ φ (fun i j => c e i j • (tv e + t0 e)) σ) (TH Ψ φ (fun i j => c f i j • (tv f + t0 f)) σ) ≤
    ∑ e ∈ s, ∑ f ∈ s, A e f * (S (tv e + t0 e) (tv f + t0 f) * GG Ψ φ (c e) (c f)
      + (3 / 2 * (∑ i ∈ O, ∑ j ∈ O, omj (c e) (c f) i j * gam Ψ (tv e) (tv f))
      + 3 * (∑ i ∈ O, ∑ j ∈ O, omj (c e) (c f) i j * (hol Ψ (φ j) (φ j) * S (t0 e) (t0 f)))
      + (∑ i ∈ O, nu' φ S (c e) (t0 e) i * nu' φ (gam Ψ) (c f) (tv f + t0 f) i + ∑ i ∈ O, nu' φ (gam Ψ) (c e) (tv e + t0 e) i * nu' φ S (c f) (t0 f) i
        - 2 * ip Ψ Ψ * ∑ i ∈ O, nu' φ S (c e) (t0 e) i * nu' φ S (c f) (t0 f) i))) := by
  rw [← sub_nonneg]; simp only [← sum_sub_distrib, ← mul_sub]
  refine schur s A _ hA (fun x => ?_) fun e f => ?_
  --> x : ι → ℝ  ⊢ (long)
  · have h := sub_nonneg.2 (T2_one Ψ φ hφ (fun i j => ∑ e ∈ s, (x e * c e i j) • tv e) fun i j => ∑ e ∈ s, (x e * c e i j) • t0 e)
    refine h.trans_eq ?_
    simp only [om_sum, ← sum_add_distrib (M := SF), ← smul_add]
    have e1 : ∀ (t : ι → SF) σ, TH Ψ φ (fun i j => ∑ e ∈ s, (x e * c e i j) • t e) σ = ∑ e ∈ s, x e • TH Ψ φ (fun i j => c e i j • t e) σ := fun t σ => by
      --> t : ι → SF;  σ : Bool
      --> ⊢ TH Ψ φ (fun i j => ∑ e ∈ s, (x e * c e i j) • t e) σ = ∑ e ∈ s, x e • TH Ψ φ (fun i j => c e i j • t e) σ
      simp only [TH, mul_smul]; lin; /-> ⊢ ∑ x_1, ∑ x_2 ∈ O, ∑ x_3 ∈ O, ∑ x_4 ∈ s, x x_4 • c x_4 x_2 x_3 • ((cr x_1) (t x_4)) (((an x_1) (φ x_3)) (((an σ) (φ x_2)) Ψ)) = ∑ x_1 ∈ s, ∑ x_2, ∑ x_3 ∈ O, ∑ x_4 ∈ O, x x_1 • c x_1 x_3 x_4 • ((cr x_2) (t x_1)) (((an x_2) (φ x_4)) (((an σ) (φ x_3)) Ψ)) -/ sum_perm
    have e2 : ∀ t : ι → SF, ∑ i ∈ O, ∑ j ∈ O, ∑ k ∈ O, ∑ l ∈ O, S (∑ e ∈ s, (x e * c e i j) • t e) (∑ e ∈ s, (x e * c e k l) • t e) * Gam Ψ (φ i) (φ j) (φ k) (φ l)
        = ∑ e ∈ s, ∑ f ∈ s, x e * (S (t e) (t f) * GG Ψ φ (c e) (c f)) * x f := fun t => by
      --> t : ι → SF
      --> ⊢ ∑ i ∈ O, ∑ j ∈ O, ∑ k ∈ O, ∑ l ∈ O, (S (∑ e ∈ s, (x e * c e i j) • t e)) (∑ e ∈ s, (x e * c e k l) • t e) * Gam Ψ (φ i) (φ j) (φ k) (φ l) = ∑ e ∈ s, ∑ f ∈ s, x e * ((S (t e)) (t f) * GG Ψ φ (c e) (c f)) * x f
      simp only [bil_sum, GG]; /-> ⊢ ∑ x_1 ∈ O, ∑ x_2 ∈ O, ∑ x_3 ∈ O, ∑ x_4 ∈ O, (∑ i ∈ s, ∑ j ∈ s, x i * c i x_1 x_2 * (S (t i)) (t j) * (x j * c j x_3 x_4)) * Gam Ψ (φ x_1) (φ x_2) (φ x_3) (φ x_4) = ∑ e ∈ s, ∑ f ∈ s, x e * ((S (t e)) (t f) * ∑ i ∈ O, ∑ j ∈ O, ∑ k ∈ O, ∑ l ∈ O, c e i j * c f k l * Gam Ψ (φ i) (φ j) (φ k) (φ l)) * x f -/ sum_ring
    have e3 : ∀ (B C : Bil SF) (t u : ι → SF), ∑ i ∈ O, nu φ B (fun i j => ∑ e ∈ s, (x e * c e i j) • t e) i * nu φ C (fun i j => ∑ e ∈ s, (x e * c e i j) • u e) i
        = ∑ e ∈ s, ∑ f ∈ s, x e * (∑ i ∈ O, nu' φ B (c e) (t e) i * nu' φ C (c f) (u f) i) * x f := fun B C t u => by
      --> B C : Bil SF;  t u : ι → SF
      --> ⊢ ∑ i ∈ O, nu φ B (fun i j => ∑ e ∈ s, (x e * c e i j) • t e) i * nu φ C (fun i j => ∑ e ∈ s, (x e * c e i j) • u e) i = ∑ e ∈ s, ∑ f ∈ s, (x e * ∑ i ∈ O, nu' φ B (c e) (t e) i * nu' φ C (c f) (u f) i) * x f
      have : ∀ B (t : ι → SF) i, nu φ B (fun i j => ∑ e ∈ s, (x e * c e i j) • t e) i = ∑ e ∈ s, x e * nu' φ B (c e) (t e) i := fun B t i => by
        --> i : ℕ  ⊢ nu φ B (fun i j => ∑ e ∈ s, (x e * c e i j) • t e) i = ∑ e ∈ s, x e * nu' φ B (c e) (t e) i
        simp only [nu, nu']; /-> ⊢ ∑ x_1 ∈ O, (2 * (B (∑ e ∈ s, (x e * c e i x_1) • t e)) (φ x_1) - (B (∑ e ∈ s, (x e * c e x_1 i) • t e)) (φ x_1)) = ∑ e ∈ s, x e * ∑ j ∈ O, (2 * c e i j - c e j i) * (B (t e)) (φ j) -/ sum_ring
      simp only [this]; /-> ⊢ ∑ x_1 ∈ O, (∑ e ∈ s, x e * nu' φ B (c e) (t e) x_1) * ∑ e ∈ s, x e * nu' φ C (c e) (u e) x_1 = … -/ sum_ring
    rw [e2, e3, e3, e3]; simp only [e1, bil_sum, Fintype.sum_bool, mul_sum s, ← sum_add_distrib (s := s), ← sum_sub_distrib (s := s),
      LinearMap.smul_apply, smul_eq_mul]
    exact sp0 fun _ _ => sp0 fun _ _ => by ring
  --> e f : ι  ⊢ (long)
  · have o : ∀ i j, omj (c e) (c f) i j = omj (c f) (c e) i j := fun i j => by unfold omj; /-> i j : ℕ  ⊢ 12 * (c e i j * c f i j) + 9 * (c e j i * c f j i) + 36 * ((c e i j - c e j i) * (c f i j - c f j i)) = 12 * (c f i j * c e i j) + 9 * (c f j i * c e j i) + 36 * ((c f i j - c f j i) * (c e i j - c e j i)) -/ ring
    have g : GG Ψ φ (c e) (c f) = GG Ψ φ (c f) (c e) :=
      sp2 fun _ _ => sp2 fun _ _ => sp0 fun _ _ => sp0 fun _ _ => by rw [Gam_symm]; /-> x✝⁷ : ℕ;  x✝⁶ : x✝⁷ ∈ O;  x✝⁵ : ℕ;  x✝⁴ : x✝⁵ ∈ O;  x✝³ : ℕ;  x✝² : x✝³ ∈ O;  x✝¹ : ℕ;  x✝ : x✝¹ ∈ O  ⊢ c e x✝³ x✝¹ * c f x✝⁷ x✝⁵ * Gam Ψ (φ x✝⁷) (φ x✝⁵) (φ x✝³) (φ x✝¹) = c f x✝⁷ x✝⁵ * c e x✝³ x✝¹ * Gam Ψ (φ x✝⁷) (φ x✝⁵) (φ x✝³) (φ x✝¹) -/ ring
    simp only [o, g, SP.symm (tv e + t0 e), SP.symm (t0 e), (gamP Ψ).symm (tv e), mul_comm (nu' φ _ (c e) _ _),
      ipP.symm (TH Ψ φ (fun i j => c e i j • (tv e + t0 e)) _)]
    ring
end

theorem anti_mul (f : Space → ℝ) : ∀ n (c : ℝ) (F : Fn n), Anti n F → Anti n fun y => (c + ∑ i, f (y i).1) * F y
  | 0, _, _, _ => trivial
  | 1, _, _, _ => trivial
  | n + 2, c, F, h => ⟨fun x y r => by simp only [Fin.sum_univ_succ, cs_zero, cs_succ, h.1 x y]; ring, fun x => by
    --> ⊢ Anti (n + 1) fun r => (fun y => (c + ∑ i, f (y i).1) * F y) (cs x r)
    simpa only [Fin.sum_univ_succ (n := n + 1), cs_zero, cs_succ, add_assoc] using anti_mul f (n + 1) (c + f x.1) _ (h.2 x)⟩

def mulF (f : SF) (u : H n) : H n := H.mk (fun y => (∑ i, f (y i).1) * ev y u)
  (((Dom.sum (e := fun _ => 1) univ fun i => ((sf_dom f).comp (p := fun y : Fin n → Y => y i) (measurable_pi_apply i)).mono fun _ => env_le _).mul u.good).mono (by simp))
  (by simpa using anti_mul f n 0 _ u.anti)
theorem ev_mulF (f) (u : H n) (y) : ev y (mulF f u) = (∑ i, f (y i).1) * ev y u := ev_mk ..
theorem an_mulF (σ f g) (u : H (n + 1)) : an σ g (mulF f u) = an σ (sm f g) u + mulF f (an σ g u) := H.ext fun r => by
  --> ⊢ (ev r) (((an σ) g) (mulF f u)) = (ev r) (((an σ) ((sm f) g)) u + mulF f (((an σ) g) u))
  simp only [map_add, ev_an, ev_mulF, ann]
  --> ⊢ ∫ (z : Y), spin σ g z * ((∑ i, f (cs z r i).1) * (ev (cs z r)) u) = (∫ (z : Y), spin σ ((sm f) g) z * (ev (cs z r)) u) + (∑ i, f (r i).1) * ∫ (z : Y), spin σ g z * (ev (cs z r)) u
  rw [← integral_const_mul, ← integral_add (an_int ..) ((an_int ..).const_mul _)]
  --> ⊢ … = ∫ (a : Y), spin σ ((sm f) g) a * (ev (cs a r)) u + (∑ i, f (r i).1) * (spin σ g a * (ev (cs a r)) u)
  congr 1; funext z; simp only [Fin.sum_univ_succ, cs_zero, cs_succ, spin, sm_apply]; /-> z : Y  ⊢ (if z.2 = σ then 1 else 0) * g z.1 * ((f z.1 + ∑ i, f (r i).1) * (ev (cs z r)) u) = (if z.2 = σ then 1 else 0) * (f z.1 * g z.1) * (ev (cs z r)) u + (∑ i, f (r i).1) * ((if z.2 = σ then 1 else 0) * g z.1 * (ev (cs z r)) u) -/ ring

/-- The uncertainty relation between a potential and an antisymmetric one-body operator. -/
theorem comm_eq (Ψ : H 18) (f : SF) (c : ℝ) (s : Finset ι) (φ : ι → SF) (y : ι → ι → ℝ) (hy : ∀ p ∈ s, ∀ q ∈ s, y p q = -y q p) :
    ip (mulF f Ψ - c • Ψ) (∑ p ∈ s, ∑ q ∈ s, y p q • EE Ψ (φ p) (φ q)) = ∑ p ∈ s, ∑ q ∈ s, y p q * gam Ψ (sm f (φ p)) (φ q) := by
  let X (p q : ι) := ∑ σ, ip (mulF f (an σ (φ p) Ψ)) (an σ (φ q) Ψ) - c * gam Ψ (φ p) (φ q)
  have z : ∑ p ∈ s, ∑ q ∈ s, y p q * X p q = ∑ p ∈ s, ∑ q ∈ s, -(y p q * X p q) := sp1 fun p hp => sp0 fun q hq => by
    --> p : ι;  hp : p ∈ s;  q : ι;  hq : q ∈ s  ⊢ y q p * X q p = -(y p q * X p q)
    have : ∀ u v : H 17, ip (mulF f u) v = ip (mulF f v) u := fun u v => by simp only [ip_def, ev_mulF, mul_right_comm]
    simp only [X, hy p hp q hq, this (an _ (φ p) Ψ), (gamP Ψ).symm (φ p)]; /-> ⊢ y q p * (∑ σ, (ip (mulF f (((an σ) (φ q)) Ψ))) (((an σ) (φ p)) Ψ) - c * ((gam Ψ) (φ q)) (φ p)) = -(-y q p * (∑ σ, (ip (mulF f (((an σ) (φ q)) Ψ))) (((an σ) (φ p)) Ψ) - c * ((gam Ψ) (φ q)) (φ p))) -/ ring
  simp only [sum_neg_distrib] at z
  --> z : ∑ p ∈ s, ∑ q ∈ s, y p q * X p q = -∑ x ∈ s, ∑ x_1 ∈ s, y x x_1 * X x x_1
  trans ∑ p ∈ s, ∑ q ∈ s, (y p q * X p q + y p q * gam Ψ (sm f (φ p)) (φ q))
  --> ⊢ … = ∑ p ∈ s, ∑ q ∈ s, (y p q * X p q + …)
  · lin; refine sp0 fun p _ => sp0 fun q _ => ?_
    --> p : ι;  x✝¹ : p ∈ s;  q : ι;  x✝ : q ∈ s
    --> ⊢ y p q * (ip (mulF f Ψ - c • Ψ)) (EE Ψ (φ p) (φ q)) = y p q * X p q + y p q * ((gam Ψ) ((sm f) (φ p))) (φ q)
    simp [X, EE, cr_adj', an_mulF, gam_def]; ring
  --> ⊢ ∑ p ∈ s, ∑ q ∈ s, (y p q * X p q + …) = ∑ p ∈ s, ∑ q ∈ s, y p q * ((gam Ψ) ((sm f) (φ p))) (φ q)
  simp only [sum_add_distrib]; /-> ⊢ ∑ x ∈ s, ∑ x_1 ∈ s, y x x_1 * X x x_1 + ∑ x ∈ s, ∑ x_1 ∈ s, y x x_1 * ((gam Ψ) ((sm f) (φ x))) (φ x_1) = ∑ x ∈ s, ∑ x_1 ∈ s, y x x_1 * ((gam Ψ) ((sm f) (φ x))) (φ x_1) -/ linarith
end HP
end

noncomputable section
namespace HP
open MeasureTheory Finset Equiv Function
variable {N : ℕ}

abbrev Cf (N : ℕ) := Fin N → Space
def ek (k : Fin 3) : Space := EuclideanSpace.single k 1
def kin1 (f : Space → ℝ) (x : Space) : ℝ := ∑ k, fderiv ℝ f x (ek k) ^ 2 / 2
def kk (ψ : Cf N → ℝ) (i : Fin N) (x : Cf N) : ℝ := kin1 (fun z => ψ (update x i z)) (x i)
structure Test (ψ : Cf N → ℝ) : Prop where
  d : ContDiff ℝ (⊤ : ℕ∞) ψ
  c : HasCompactSupport ψ

theorem kk_eq {ψ : Cf N → ℝ} (h : Test ψ) (i x) : kk ψ i x = ∑ k, fderiv ℝ ψ x (Pi.single i (ek k)) ^ 2 / 2 := by
  have := ((h.d.differentiable (by simp) _).hasFDerivAt.comp (x i) (hasFDerivAt_update (𝕜 := ℝ) x (i := i) (x i))).fderiv
  --> this : fderiv ℝ (ψ ∘ update x i) (x i) = fderiv ℝ ψ (update x i (x i)) ∘SL ContinuousLinearMap.pi (Pi.single i (ContinuousLinearMap.id ℝ Space))
  simp only [comp_def, update_eq_self] at this
  --> this : fderiv ℝ (fun x_1 => ψ (update x i x_1)) (x i) = fderiv ℝ ψ x ∘SL …
  unfold kk kin1
  --> ⊢ ∑ k, (fderiv ℝ (fun z => ψ (update x i z)) (x i)) (ek k) ^ 2 / 2 = …
  refine sp0 fun k _ => ?_
  --> k : Fin 3;  x✝ : k ∈ univ
  --> ⊢ (fderiv ℝ (fun z => ψ (update x i z)) (x i)) (ek k) ^ 2 / 2 = (fderiv ℝ ψ x) (Pi.single i (ek k)) ^ 2 / 2
  rw [this, ContinuousLinearMap.comp_apply]; congr 3; funext j
  --> j : Fin N
  --> ⊢ (ContinuousLinearMap.pi (Pi.single i (ContinuousLinearMap.id ℝ Space))) (ek k) j = Pi.single i (ek k) j
  by_cases e : j = i
  --> e : j = i
  · subst e; /-> this : fderiv ℝ (fun x_1 => ψ (update x j x_1)) (x j) = fderiv ℝ ψ x ∘SL ContinuousLinearMap.pi (Pi.single j (ContinuousLinearMap.id ℝ Space))  ⊢ (ContinuousLinearMap.pi (Pi.single j (ContinuousLinearMap.id ℝ Space))) (ek k) j = Pi.single j (ek k) j -/ simp
  --> e : ¬j = i
  · simp [e]
theorem kk_int {ψ : Cf N → ℝ} (h : Test ψ) (i) : Integrable (kk ψ i) := by
  rw [funext (kk_eq h i)]
  --> ⊢ Integrable (fun x => ∑ k, (fderiv ℝ ψ x) (Pi.single i (ek k)) ^ 2 / 2) volume
  have := h.d.continuous_fderiv (by simp)
  --> this : Continuous (fderiv ℝ ψ)
  exact Continuous.integrable_of_hasCompactSupport (by fun_prop)
    ((h.c.fderiv (𝕜 := ℝ)).comp_left (g := fun L : Cf N →L[ℝ] ℝ => ∑ k, L (Pi.single i (ek k)) ^ 2 / 2) (by simp))
theorem sq_int {α : Type*} [TopologicalSpace α] [T2Space α] [MeasurableSpace α] [OpensMeasurableSpace α] {μ : Measure α} [IsFiniteMeasureOnCompacts μ]
    {ψ V : α → ℝ} (c : Continuous ψ) (s : HasCompactSupport ψ) (hV : Continuous V) : Integrable (fun x => V x * ψ x ^ 2) μ := by
  refine Continuous.integrable_of_hasCompactSupport (by fun_prop) (s.mono fun x hx e => hx ?_)
  --> x : α;  hx : x ∈ support fun x => V x * ψ x ^ 2;  e : ψ x = 0  ⊢ (fun x => V x * ψ x ^ 2) x = 0
  simp [e]
theorem pot_int {ψ V : Cf N → ℝ} (h : Test ψ) (hV : Continuous V) : Integrable fun x => V x * ψ x ^ 2 :=
  sq_int h.d.continuous h.c hV
theorem kinetic_eq {ψ : Cf N → ℝ} (h : Test ψ) (x) : kinetic ψ x = ∑ i, kk ψ i x := sp0 fun i _ => (kk_eq h i x).symm
theorem en_int {ψ V : Cf N → ℝ} (h : Test ψ) (hV : Continuous V) : Integrable fun x => kinetic ψ x + V x * ψ x ^ 2 := by
  simp only [kinetic_eq h]; /-> ⊢ Integrable (fun x => ∑ i, kk ψ i x + V x * ψ x ^ 2) volume -/ exact (integrable_finsetSum _ fun i _ => kk_int h i).add (pot_int h hV)

theorem kk_perm (ψ : Cf N → ℝ) (c : ℝ) (σ : Perm (Fin N)) (i x) :
    kk (fun x => c * ψ (x ∘ σ)) (σ i) x = c ^ 2 * kk ψ i (x ∘ σ) := by
  simp only [kk, kin1, update_comp_equiv, symm_apply_apply, comp_apply]
  --> ⊢ ∑ x_1, (fderiv ℝ (fun z => c * ψ (update (x ∘ ⇑σ) i z)) (x (σ i))) (ek x_1) ^ 2 / 2 = c ^ 2 * ∑ x_1, (fderiv ℝ (fun z => ψ (update (x ∘ ⇑σ) i z)) (x (σ i))) (ek x_1) ^ 2 / 2
  have := congrFun (fderiv_const_smul_field (𝕜 := ℝ) (f := fun z => ψ (update (x ∘ σ) i z)) c) (x (σ i))
  --> this : fderiv ℝ (c • fun z => ψ (update (x ∘ ⇑σ) i z)) (x (σ i)) = (c • fderiv ℝ fun z => ψ (update (x ∘ ⇑σ) i z)) (x (σ i))
  simp only [Pi.smul_def, smul_eq_mul] at this
  --> this : fderiv ℝ (fun i_1 => c * ψ (update (x ∘ ⇑σ) i i_1)) (x (σ i)) = c • fderiv ℝ (fun z => ψ (update (x ∘ ⇑σ) i z)) (x (σ i))
  simp only [this, ContinuousLinearMap.smul_apply]; /-> ⊢ ∑ x_1, (c • …) ^ 2 / 2 = c ^ 2 * ∑ x_1, (fderiv ℝ (fun z => ψ (update (x ∘ ⇑σ) i z)) (x (σ i))) (ek x_1) ^ 2 / 2 -/ sum_ring
theorem int_perm (F : Cf N → ℝ) (σ : Perm (Fin N)) : ∫ x : Cf N, F (x ∘ σ) = ∫ x, F x :=
  (volume_measurePreserving_piCongrLeft (fun _ : Fin N => Space) σ).symm.integral_comp' F
theorem Test.perm {ψ : Cf N → ℝ} (h : Test ψ) (c : ℝ) (σ : Perm (Fin N)) : Test fun x => c * ψ (x ∘ σ) :=
  ⟨contDiff_const.mul (h.d.comp (contDiff_pi.2 fun i => contDiff_apply ℝ _ (σ i))),
    (h.c.comp_homeomorph (Homeomorph.piCongrLeft (Y := fun _ : Fin N => Space) σ).symm).mul_left⟩

def sgn (σ : Perm (Fin N)) : ℝ := ((Perm.sign σ : ℤ) : ℝ)
theorem sgn_mul (σ τ : Perm (Fin N)) : sgn (σ * τ) = sgn σ * sgn τ := by simp [sgn]
theorem sgn_sq (σ : Perm (Fin N)) : sgn σ ^ 2 = 1 := by
  unfold sgn; rcases Int.units_eq_one_or (Perm.sign σ) with h | h <;> simp [h]

theorem spin_perm (ψ : Cf N → ℝ) (s : Fin N → Bool) (h : ∀ i j, i ≠ j → s i = s j → ∀ x, ψ (x ∘ Equiv.swap i j) = -ψ x)
    (σ : Perm (Fin N)) (hs : s ∘ σ = s) (x) : ψ (x ∘ σ) = sgn σ * ψ x := by
  induction hn : σ.support.card using Nat.strong_induction_on generalizing σ x with | _ n ih
  --> n : ℕ
  --> ih : ∀ m < n, ∀ (σ : Perm (Fin N)), s ∘ ⇑σ = s → ∀ (x : Fin N → Space), #σ.support = m → ψ (x ∘ ⇑σ) = sgn σ * ψ x
  --> hn : #σ.support = n
  by_cases e : σ = 1
  --> e : σ = 1
  · simp [e, sgn]
  --> e : ¬σ = 1
  obtain ⟨i, hi⟩ : ∃ i, σ i ≠ i := by contrapose! e; /-> e : ∀ (i : Fin N), σ i = i  ⊢ σ = 1 -/ exact Equiv.ext e
  have si : s (σ i) = s i := congrFun hs i
  have sw : s ∘ Equiv.swap i (σ i) = s := by funext j; simp only [comp_apply, swap_apply_def]; /-> j : Fin N  ⊢ s (if j = i then σ i else if j = σ i then i else j) = s j -/ split_ifs <;> simp_all
  have := ih _ (hn ▸ Perm.card_support_swap_mul hi) (Equiv.swap i (σ i) * σ) (by rw [Perm.coe_mul, ← comp_assoc, sw, hs]) (x ∘ Equiv.swap i (σ i)) rfl
  --> this : ψ ((x ∘ ⇑(Equiv.swap i (σ i))) ∘ ⇑(Equiv.swap i (σ i) * σ)) = sgn (Equiv.swap i (σ i) * σ) * ψ (x ∘ ⇑(Equiv.swap i (σ i)))
  rw [h i _ hi.symm si.symm] at this
  --> this : ψ ((x ∘ ⇑(Equiv.swap i (σ i))) ∘ ⇑(Equiv.swap i (σ i) * σ)) = sgn (Equiv.swap i (σ i) * σ) * -ψ x
  simpa [comp_def, sgn, hi.symm] using this

/-- An antisymmetric wave function with spin. -/
structure Wave (P : (Fin N → Bool) → Cf N → ℝ) : Prop where
  t : ∀ s, Test (P s)
  a : ∀ s (σ : Perm (Fin N)), P s = fun x => sgn σ * P (s ∘ σ) (x ∘ σ)

def En (V ψ : Cf N → ℝ) : ℝ := ∫ x, (∑ i, kk ψ i x + V x * ψ x ^ 2)
theorem En_perm {V : Cf N → ℝ} (hV : ∀ (σ : Perm (Fin N)) x, V (x ∘ σ) = V x) (ψ : Cf N → ℝ) (c : ℝ) (σ : Perm (Fin N)) :
    En V (fun x => c * ψ (x ∘ σ)) = c ^ 2 * En V ψ := by
  unfold En; rw [← integral_const_mul]; symm; rw [← int_perm _ σ]; congr 1; funext x; symm
  --> x : Cf N
  --> ⊢ ∑ i, kk (fun x => c * ψ (x ∘ ⇑σ)) i x + V x * (fun x => c * ψ (x ∘ ⇑σ)) x ^ 2 = c ^ 2 * (∑ i, kk ψ i (x ∘ ⇑σ) + V (x ∘ ⇑σ) * ψ (x ∘ ⇑σ) ^ 2)
  rw [← Equiv.sum_comp σ]; simp only [kk_perm, hV, ← mul_sum]; /-> ⊢ c ^ 2 * ∑ i, kk ψ i (x ∘ ⇑σ) + V x * (c * ψ (x ∘ ⇑σ)) ^ 2 = c ^ 2 * (∑ i, kk ψ i (x ∘ ⇑σ) + V x * ψ (x ∘ ⇑σ) ^ 2) -/ ring

theorem to_wave {V ψ : Cf N → ℝ} (hV : ∀ (σ : Perm (Fin N)) x, V (x ∘ σ) = V x) (t : Test ψ) (s0 : Fin N → Bool)
    (h : ∀ i j, i ≠ j → s0 i = s0 j → ∀ x, ψ (x ∘ Equiv.swap i j) = -ψ x)
    (H : ∀ P, Wave P → 0 ≤ ∑ s, En V (P s)) : 0 ≤ En V ψ := by
  let P (s : Fin N → Bool) (x : Cf N) := ∑ σ : Perm (Fin N), (if s ∘ σ = s0 then sgn σ else 0) * ψ (x ∘ σ)
  have w : Wave P := by
    refine ⟨fun s => ⟨ContDiff.sum fun σ _ => (t.perm _ σ).d, ?_⟩, fun s σ => funext fun x => ?_⟩
    --> s : Fin N → Bool  ⊢ HasCompactSupport (P s)
    · have := Finset.sum_induction (s := univ) (fun (σ : Perm (Fin N)) (x : Cf N) => (if s ∘ σ = s0 then sgn σ else 0) * ψ (x ∘ σ))
        HasCompactSupport (fun _ _ => HasCompactSupport.add) HasCompactSupport.zero fun σ _ => (t.perm _ σ).c
      --> this : HasCompactSupport (∑ x, fun x_1 => (if s ∘ ⇑x = s0 then sgn x else 0) * ψ (x_1 ∘ ⇑x))
      rwa [Finset.sum_fn] at this
    --> s : Fin N → Bool;  σ : Perm (Fin N);  x : Cf N  ⊢ P s x = sgn σ * P (s ∘ ⇑σ) (x ∘ ⇑σ)
    · simp only [P]; rw [← Equiv.sum_comp (Equiv.mulLeft σ), mul_sum]; refine sp0 fun τ _ => ?_
      --> τ : Perm (Fin N);  x✝ : τ ∈ univ
      --> ⊢ (if s ∘ ⇑((Equiv.mulLeft σ) τ) = s0 then sgn ((Equiv.mulLeft σ) τ) else 0) * ψ (x ∘ ⇑((Equiv.mulLeft σ) τ)) = sgn σ * ((if (s ∘ ⇑σ) ∘ ⇑τ = s0 then sgn τ else 0) * ψ ((x ∘ ⇑σ) ∘ ⇑τ))
      simp [sgn_mul, comp_assoc, mul_assoc]
  let c : ℝ := ∑ σ : Perm (Fin N), if s0 ∘ σ = s0 then 1 else 0
  have hc : 0 < c := sum_pos' (fun _ _ => by positivity) ⟨1, by simp⟩
  have e0 : En V (P s0) = c ^ 2 * En V ψ := by
    rw [← En_perm hV ψ c 1]; congr 1; funext x; simp only [P, c, sum_mul]; refine sp0 fun σ _ => ?_
    --> x : Cf N;  σ : Perm (Fin N);  x✝ : σ ∈ univ
    --> ⊢ (if s0 ∘ ⇑σ = s0 then sgn σ else 0) * ψ (x ∘ ⇑σ) = (if s0 ∘ ⇑σ = s0 then 1 else 0) * ψ (x ∘ ⇑1)
    split_ifs with e
    --> e : s0 ∘ ⇑σ = s0  ⊢ sgn σ * ψ (x ∘ ⇑σ) = 1 * ψ (x ∘ ⇑1)
    · rw [spin_perm ψ s0 h σ e, ← mul_assoc, ← sq, sgn_sq]; /-> ⊢ 1 * ψ x = 1 * ψ (x ∘ ⇑1) -/ rfl
    --> e : ¬s0 ∘ ⇑σ = s0  ⊢ 0 * ψ (x ∘ ⇑σ) = 0 * ψ (x ∘ ⇑1)
    · simp
  by_contra! neg
  --> neg : En V ψ < 0  ⊢ False
  have n0 : En V (P s0) < 0 := e0 ▸ mul_neg_of_pos_of_neg (by positivity) neg
  refine (H P w).not_gt (sum_neg' (fun s _ => ?_) ⟨s0, mem_univ _, n0⟩)
  --> s : Fin N → Bool;  x✝ : s ∈ univ  ⊢ En V (P s) ≤ 0
  by_cases e : ∃ σ : Perm (Fin N), s ∘ σ = s0
  --> e : ∃ σ, s ∘ ⇑σ = s0
  · obtain ⟨σ, e⟩ := e; rw [w.a s σ, En_perm hV, e, sgn_sq]; /-> σ : Perm (Fin N);  e : s ∘ ⇑σ = s0  ⊢ 1 * En V (P s0) ≤ 0 -/ linarith
  --> e : ¬∃ σ, s ∘ ⇑σ = s0
  · simp [P, not_exists.1 e, En, kk, kin1]

def up (F : (Fin N → Bool) → Cf N → ℝ) : Fn N := fun y => F (fun i => (y i).2) fun i => (y i).1
theorem up_has {F : (Fin N → Bool) → Cf N → ℝ} (h : ∀ s, Integrable (F s)) : HasI (up F) (∑ s, ∫ x, F s x) := by
  have m := volume_measurePreserving_arrowProdEquivProdArrow Space Bool (Fin N)
  --> m : MeasurePreserving (⇑(MeasurableEquiv.arrowProdEquivProdArrow Space Bool (Fin N))) volume volume
  have : HasI (fun p : Cf N × (Fin N → Bool) => ∑ s, F s p.1 * (if p.2 = s then 1 else 0)) (∑ s, ∫ x, F s x) := by
    refine HasI.sum _ fun s => ⟨(h s).mul_prod (g := fun t => if t = s then (1 : ℝ) else 0) .of_finite, ?_⟩
    --> s : Fin N → Bool
    --> ⊢ (∫ (x : Cf N × (Fin N → Bool)), F s x.1 * if x.2 = s then 1 else 0) = ∫ (x : Cf N), F s x
    rw [Measure.volume_eq_prod, integral_prod_mul (F s) fun t => if t = s then (1 : ℝ) else 0, integral_fintype (X := Fin N → Bool) .of_finite]
    --> ⊢ ((∫ (x : Cf N), F s x ∂volume) * ∑ x, volume.real {x} • if x = s then 1 else 0) = ∫ (x : Cf N), F s x
    have : ∀ b : Bool, volume ({b} : Set Bool) = 1 := fun b => Measure.count_singleton b
    simp [Measure.real, volume_pi, this]
  refine HasI.cg ⟨(m.integrable_comp_emb (MeasurableEquiv.measurableEmbedding _)).2 this.1, (m.integral_comp' _).trans this.2⟩ (fun y => ?_) rfl
  --> y : Fin N → Y
  --> ⊢ ((fun p => ∑ s, F s p.1 * if p.2 = s then 1 else 0) ∘ ⇑(MeasurableEquiv.arrowProdEquivProdArrow Space Bool (Fin N))) y = up F y
  simp only [comp_apply, mul_ite, mul_one, mul_zero, sum_ite_eq, mem_univ, if_true]; /-> ⊢ F (… y).2 ((MeasurableEquiv.arrowProdEquivProdArrow Space Bool (Fin N)) y).1 = up F y -/ rfl

theorem J_perm (F G : (Fin N → Bool) → Cf N → ℝ) (σ : Perm (Fin N)) (h : ∀ s x, F s x = G (s ∘ σ) (x ∘ σ)) :
    ∑ s, ∫ x, F s x = ∑ s, ∫ x, G s x := by
  simp only [h, int_perm]; /-> ⊢ ∑ x, ∫ (x_1 : Cf N), G (x ∘ ⇑σ) x_1 = ∑ s, ∫ (x : Cf N), G s x -/ exact Equiv.sum_comp (Equiv.arrowCongr σ.symm (Equiv.refl Bool)) fun s => ∫ x, G s x

theorem cs_swap (z) (r : Fin N → Y) (i j : Fin N) : cs z (r ∘ Equiv.swap i j) = cs z r ∘ Equiv.swap i.succ j.succ := by
  funext k; cases k using Fin.cases
  --> ⊢ cs z (r ∘ ⇑(Equiv.swap i j)) 0 = (cs z r ∘ ⇑(Equiv.swap i.succ j.succ)) 0
  · simp [swap_apply_of_ne_of_ne (Fin.succ_ne_zero i).symm (Fin.succ_ne_zero j).symm]
  --> ⊢ cs z (r ∘ ⇑(Equiv.swap i j)) i✝.succ = (cs z r ∘ ⇑(Equiv.swap i.succ j.succ)) i✝.succ
  · simp [(Fin.succ_injective N).swap_apply]
theorem anti_of : ∀ n (F : Fn n), (∀ i j, i ≠ j → ∀ y, F (y ∘ Equiv.swap i j) = -F y) → Anti n F
  | 0, _, _ => trivial
  | 1, _, _ => trivial
  | n + 2, F, h => ⟨fun x y r => by
      --> ⊢ F (cs x (cs y r)) = -F (cs y (cs x r))
      rw [← h 0 (Fin.succ 0) (by simp)]; congr 1; funext k
      --> k : Fin (n + 1 + 1)  ⊢ cs x (cs y r) k = (cs y (cs x r) ∘ ⇑(Equiv.swap 0 (Fin.succ 0))) k
      cases k using Fin.cases with
      --> ⊢ cs x (cs y r) 0 = (cs y (cs x r) ∘ ⇑(Equiv.swap 0 (Fin.succ 0))) 0
      | zero => simp only [comp_apply, swap_apply_left]; /-> ⊢ cs x (cs y r) 0 = cs y (cs x r) (Fin.succ 0) -/ rfl
      --> k : Fin (n + 1)  ⊢ cs x (cs y r) k.succ = (cs y (cs x r) ∘ ⇑(Equiv.swap 0 (Fin.succ 0))) k.succ
      | succ k => cases k using Fin.cases with
        --> ⊢ cs x (cs y r) (Fin.succ 0) = (cs y (cs x r) ∘ ⇑(Equiv.swap 0 (Fin.succ 0))) (Fin.succ 0)
        | zero => simp only [comp_apply, swap_apply_right]; /-> ⊢ cs x (cs y r) (Fin.succ 0) = cs y (cs x r) 0 -/ rfl
        --> k : Fin n  ⊢ cs x (cs y r) k.succ.succ = (cs y (cs x r) ∘ ⇑(Equiv.swap 0 (Fin.succ 0))) k.succ.succ
        | succ k => rw [comp_apply, swap_apply_of_ne_of_ne (Fin.succ_ne_zero _) ((Fin.succ_injective _).ne (Fin.succ_ne_zero _))]; /-> ⊢ cs x (cs y r) k.succ.succ = cs y (cs x r) k.succ.succ -/ rfl,
    fun x => anti_of (n + 1) _ fun i j e y => by rw [cs_swap]; /-> ⊢ F (cs x y ∘ ⇑(Equiv.swap i.succ j.succ)) = -F (cs x y) -/ exact h _ _ (by simpa) _⟩

section
variable {P : (Fin N → Bool) → Cf N → ℝ} (w : Wave P)
include w
theorem Wave.anti : Anti N (up P) := anti_of _ _ fun i j e y => by
  --> ⊢ up P (y ∘ ⇑(Equiv.swap i j)) = -up P y
  have := congrFun (w.a (fun i => (y i).2) (Equiv.swap i j)) fun i => (y i).1
  --> this : (P (fun i => (y i).2) fun i => (y i).1) = sgn (Equiv.swap i j) * P ((fun i => (y i).2) ∘ ⇑(Equiv.swap i j)) ((fun i => (y i).1) ∘ ⇑(Equiv.swap i j))
  simp only [up, this]; /-> ⊢ (P (fun i_1 => ((y ∘ ⇑(Equiv.swap i j)) i_1).2) fun i_1 => ((y ∘ ⇑(Equiv.swap i j)) i_1).1) = -(sgn (Equiv.swap i j) * P ((fun i => (y i).2) ∘ ⇑(Equiv.swap i j)) ((fun i => (y i).1) ∘ ⇑(Equiv.swap i j))) -/ simp [sgn, e, comp_def]
theorem Wave.good : Good (up P) := by
  refine ⟨(measurable_from_prod_countable_left (f := fun p : Cf N × (Fin N → Bool) => P p.2 p.1)
    fun s => (w.t s).d.continuous.measurable).comp (f := fun y : Fin N → Y => (fun i => (y i).1, fun i => (y i).2)) (by fun_prop), ?_⟩
  --> ⊢ ∃ C, 0 ≤ C ∧ ∀ (y : Fin N → Y), |up P y| ≤ C * (fun y => ∏ i, env (y i)) y
  have : ∀ s, ∃ C, ∀ x, ‖P s x * ∏ i, (1 + ‖x i‖) ^ 4‖ ≤ C := fun s =>
    ((w.t s).d.continuous.mul (by fun_prop)).bounded_above_of_compact_support (w.t s).c.mul_right
  choose C hC using this
  --> C : (Fin N → Bool) → ℝ;  hC : ∀ (s : Fin N → Bool) (x : Cf N), ‖P s x * ∏ i, (1 + ‖x i‖) ^ 4‖ ≤ C s
  have nn := fun s => (norm_nonneg _).trans (hC s 0)
  --> nn : ∀ (s : Fin N → Bool), 0 ≤ C s
  refine ⟨∑ s, C s, sum_nonneg fun s _ => nn s, fun y => ?_⟩
  --> y : Fin N → Y  ⊢ |up P y| ≤ (∑ s, C s) * (fun y => ∏ i, env (y i)) y
  simp only [env, prod_inv_distrib]; rw [← div_eq_mul_inv, le_div_iff₀ (by positivity)]
  --> ⊢ |up P y| * ∏ x, (1 + ‖(y x).1‖) ^ 4 ≤ ∑ s, C s
  refine le_trans ?_ ((hC (fun i => (y i).2) fun i => (y i).1).trans (single_le_sum (fun s _ => nn s) (mem_univ _)))
  --> ⊢ |up P y| * ∏ x, (1 + ‖(y x).1‖) ^ 4 ≤ ‖(P (fun i => (y i).2) fun i => (y i).1) * ∏ i, (1 + ‖(y i).1‖) ^ 4‖
  rw [norm_mul]; /-> ⊢ |up P y| * ∏ x, (1 + ‖(y x).1‖) ^ 4 ≤ ‖P (fun i => (y i).2) fun i => (y i).1‖ * ‖∏ i, (1 + ‖(y i).1‖) ^ 4‖ -/ exact mul_le_mul_of_nonneg_left (le_abs_self _) (abs_nonneg _)
theorem Wave.supp (s) : ∃ R, ∀ x i, R < ‖x i‖ → P s x = 0 := by
  obtain ⟨R, _, h⟩ := (w.t s).c.exists_pos_le_norm
  --> R : ℝ;  left✝ : 0 < R;  h : ∀ (x : Cf N), R ≤ ‖x‖ → P s x = 0
  exact ⟨R, fun x i l => h x (l.le.trans (norm_le_pi_norm x i))⟩
end

theorem up_cs (F : (Fin (N + 1) → Bool) → Cf (N + 1) → ℝ) (x σ r) :
    up F (cs (x, σ) r) = up (fun s y => F (Fin.cons σ s) (Fin.cons x y)) r := by
  unfold up; /-> ⊢ (F (fun i => (cs (x, σ) r i).2) fun i => (cs (x, σ) r i).1) = … (fun i => (r i).2) fun i => (r i).1 -/ congr 1 <;> funext i <;> cases i using Fin.cases <;> rfl

def sl1 (Ψ : H 18) (σ : Bool) (r : Fin 17 → Y) : Space → ℝ := fun x => ev (cs (x, σ) r) Ψ
def sl2 (Ψ : H 18) (σ τ : Bool) (r : Fin 16 → Y) : Space × Space → ℝ := fun p => ev (cs (p.1, σ) (cs (p.2, τ) r)) Ψ

/-- A state, with the three parts of its energy. -/
structure State (V1 : Space → ℝ) (V2 : Space × Space → ℝ) (V3 : Cf 18 → ℝ) (Ψ : H 18) (e1 e2 e3 : ℝ) : Prop where
  s1 : ∀ σ r, ∃ f : SF, sl1 Ψ σ r = f
  s2 : ∀ σ τ r, MemLp (sl2 Ψ σ τ r) 2
  h1 : HasI (fun r => ∑ σ, ∫ x, (kin1 (sl1 Ψ σ r) x + V1 x * sl1 Ψ σ r x ^ 2)) (Nat.factorial 17 * e1)
  h2 : HasI (fun r => ∑ σ, ∑ τ, ∫ p, V2 p * sl2 Ψ σ τ r p ^ 2) (Nat.factorial 16 * e2)
  h3 : HasI (fun y => V3 (fun i => (y i).1) * ev y Ψ ^ 2) (Nat.factorial 18 * e3)

def Vtot (V1 : Space → ℝ) (V2 : Space × Space → ℝ) (V3 : Cf N → ℝ) (x : Cf N) : ℝ :=
  ∑ i, V1 (x i) + ∑ i, ∑ j, (if i = j then 0 else 1 / 2) * V2 (x i, x j) + V3 x

theorem wave_split {V1 V2} {V3 : Cf (N + 2) → ℝ} (c1 : Continuous V1) (c2 : Continuous V2) (c3 : Continuous V3) {P} (w : Wave P) (E : ℝ) :
    ∑ s, En (fun x => Vtot V1 V2 V3 x - E) (P s) = (N + 2) * (∑ s, ∫ x, (kk (P s) 0 x + V1 (x 0) * P s x ^ 2))
    + (N + 2) * (N + 1) / 2 * (∑ s, ∫ x, V2 (x 0, x 1) * P s x ^ 2) + (∑ s, ∫ x, V3 x * P s x ^ 2) - E * ∑ s, ∫ x, 1 * P s x ^ 2 := by
  have e : ∀ s, En (fun x => Vtot V1 V2 V3 x - E) (P s) = (∑ i, ∫ x, (kk (P s) i x + V1 (x i) * P s x ^ 2))
      + (∑ i, ∑ j, (if i = j then 0 else 1 / 2) * ∫ x, V2 (x i, x j) * P s x ^ 2) + (∫ x, V3 x * P s x ^ 2) - E * ∫ x, 1 * P s x ^ 2 := fun s => by
    --> s : Fin (N + 2) → Bool
    --> ⊢ … = (((∑ i, ∫ (x : Cf (N + 2)), kk (P s) i x + V1 (x i) * P s x ^ 2) + ∑ i, ∑ j, (if i = j then 0 else 1 / 2) * ∫ (x : Cf (N + 2)), V2 (x i, x j) * P s x ^ 2) + …) - E * ∫ (x : Cf (N + 2)), 1 * P s x ^ 2
    have p : ∀ V, Continuous V → HasI (fun x => V x * P s x ^ 2) (∫ x, V x * P s x ^ 2) := fun V h => ⟨pot_int (w.t s) h, rfl⟩
    have a := HasI.sum univ fun i => HasI.mk (F := fun x => kk (P s) i x + V1 (x i) * P s x ^ 2) ((kk_int (w.t s) i).add (p (fun x => V1 (x i)) (by fun_prop)).1) rfl
    --> a : HasI (fun x => ∑ i, (kk (P s) i x + V1 (x i) * P s x ^ 2)) (∑ i, ∫ (x : Cf (N + 2)), kk (P s) i x + V1 (x i) * P s x ^ 2)
    have b := HasI.sum univ fun i => HasI.sum univ fun j => (p (fun x => V2 (x i, x j)) (by fun_prop)).mul (if i = j then 0 else 1 / 2)
    --> b : HasI (fun x => ∑ i, ∑ i_1, (if i = i_1 then 0 else 1 / 2) * (V2 (x i, x i_1) * P s x ^ 2)) (∑ i, ∑ i_1, (if i = i_1 then 0 else 1 / 2) * ∫ (x : Cf (N + 2)), V2 (x i, x i_1) * P s x ^ 2)
    refine ((((a.add b).add (p V3 c3)).sub ((p (fun _ => 1) continuous_const).mul E)).cg (fun x => ?_) rfl).2
    --> x : Cf (N + 2)
    --> ⊢ ∑ i, (kk (P s) i x + V1 (x i) * P s x ^ 2) + ∑ i, ∑ i_1, (if i = i_1 then 0 else 1 / 2) * (V2 (x i, x i_1) * P s x ^ 2) + V3 x * P s x ^ 2 - E * (1 * P s x ^ 2) = ∑ i, kk (P s) i x + (fun x => Vtot V1 V2 V3 x - E) x * P s x ^ 2
    simp only [Vtot, sum_add_distrib, ← mul_assoc, ← sum_mul]; /-> ⊢ ∑ x_1, kk (P s) x_1 x + (∑ i, V1 (x i)) * P s x ^ 2 + (∑ i, ∑ i_1, (if i = i_1 then 0 else 1 / 2) * V2 (x i, x i_1)) * P s x ^ 2 + V3 x * P s x ^ 2 - E * 1 * P s x ^ 2 = ∑ x_1, kk (P s) x_1 x + (∑ i, V1 (x i) + ∑ i, ∑ j, (if i = j then 0 else 1 / 2) * V2 (x i, x j) + V3 x - E) * P s x ^ 2 -/ ring
  have sq : ∀ s (σ : Perm _) x, P s x ^ 2 = P (s ∘ σ) (x ∘ σ) ^ 2 := fun s σ x => by rw [w.a s σ, mul_pow, sgn_sq, one_mul]
  --> sq : ∀ (s : Fin (N + 2) → Bool) (σ : Perm (Fin (N + 2))) (x : Cf (N + 2)), P s x ^ 2 = P (s ∘ ⇑σ) (x ∘ ⇑σ) ^ 2
  simp only [e, sum_add_distrib, sum_sub_distrib, ← mul_sum]; congr 3
  --> ⊢ ∑ x, ∑ i, ∫ (x_1 : Cf (N + 2)), kk (P x) i x_1 + V1 (x_1 i) * P x x_1 ^ 2 = (↑N + 2) * …
  · rw [sum_comm, sp0 (g := fun _ => ∑ s, ∫ x, (kk (P s) 0 x + V1 (x 0) * P s x ^ 2))]; /-> ⊢ ∑ a, … = (↑N + 2) * ∑ s, ∫ (x : Cf (N + 2)), kk (P s) 0 x + V1 (x 0) * P s x ^ 2 -/ · simp
    --> ⊢ ∀ a ∈ univ, ∑ x, ∫ (x_1 : Cf (N + 2)), kk (P x) a x_1 + V1 (x_1 a) * P x x_1 ^ 2 = …
    refine fun i _ => J_perm _ _ (Equiv.swap 0 i) fun s x => ?_
    --> i : Fin (N + 2);  x✝ : i ∈ univ;  s : Fin (N + 2) → Bool;  x : Cf (N + 2)
    --> ⊢ kk (P s) i x + V1 (x i) * P s x ^ 2 = kk (P (s ∘ ⇑(Equiv.swap 0 i))) 0 (x ∘ ⇑(Equiv.swap 0 i)) + V1 ((x ∘ ⇑(Equiv.swap 0 i)) 0) * P (s ∘ ⇑(Equiv.swap 0 i)) (x ∘ ⇑(Equiv.swap 0 i)) ^ 2
    have := kk_perm (P (s ∘ Equiv.swap 0 i)) (sgn (Equiv.swap 0 i)) (Equiv.swap 0 i) 0 x
    --> this : kk (fun x => sgn (Equiv.swap 0 i) * P (s ∘ ⇑(Equiv.swap 0 i)) (x ∘ ⇑(Equiv.swap 0 i))) ((Equiv.swap 0 i) 0) x = sgn (Equiv.swap 0 i) ^ 2 * kk (P (s ∘ ⇑(Equiv.swap 0 i))) 0 (x ∘ ⇑(Equiv.swap 0 i))
    rw [← w.a, sgn_sq, swap_apply_left] at this
    --> this : kk (P s) i x = 1 * kk (P (s ∘ ⇑(Equiv.swap 0 i))) 0 (x ∘ ⇑(Equiv.swap 0 i))
    rw [this, ← sq]; /-> ⊢ 1 * … + V1 (x i) * P s x ^ 2 = kk (P (s ∘ ⇑(Equiv.swap 0 i))) 0 (x ∘ ⇑(Equiv.swap 0 i)) + V1 ((x ∘ ⇑(Equiv.swap 0 i)) 0) * P s x ^ 2 -/ simp
  --> ⊢ ∑ x, ∑ i, ∑ j, (if i = j then 0 else 1 / 2) * ∫ (x_1 : Cf (N + 2)), V2 (x_1 i, x_1 j) * P x x_1 ^ 2 = …
  · rw [sp1 (g := fun i => ∑ j, (1 / 2 - if i = j then 1 / 2 else 0) * ∑ s, ∫ x, V2 (x 0, x 1) * P s x ^ 2)]
    --> ⊢ ∑ a, ∑ j, (1 / 2 - if a = j then 1 / 2 else 0) * … = (↑N + 2) * (↑N + 1) / 2 * ∑ s, ∫ (x : Cf (N + 2)), V2 (x 0, x 1) * P s x ^ 2
    · simp [← sum_mul]; /-> ⊢ (↑N + 2) * (((↑N + 2) * 2⁻¹ - 2⁻¹) * …) = … -/ ring
    --> ⊢ ∀ a ∈ univ, ∑ b, ∑ j, (if a = j then 0 else 1 / 2) * ∫ (x : Cf (N + 2)), V2 (x a, x j) * P b x ^ 2 = ∑ j, (1 / 2 - if a = j then 1 / 2 else 0) * …
    refine fun i _ => sp1 fun j _ => ?_
    --> i : Fin (N + 2);  x✝¹ : i ∈ univ;  j : Fin (N + 2);  x✝ : j ∈ univ
    --> ⊢ ∑ b, (if i = j then 0 else 1 / 2) * ∫ (x : Cf (N + 2)), V2 (x i, x j) * P b x ^ 2 = (1 / 2 - if i = j then 1 / 2 else 0) * …
    split_ifs with e; /-> e : i = j  ⊢ ∑ x, 0 * ∫ (x_1 : Cf (N + 2)), V2 (x_1 i, x_1 j) * P x x_1 ^ 2 = (1 / 2 - 1 / 2) * … -/ · simp
    --> e : ¬i = j  ⊢ ∑ x, 1 / 2 * ∫ (x_1 : Cf (N + 2)), V2 (x_1 i, x_1 j) * P x x_1 ^ 2 = (1 / 2 - 0) * …
    rw [← mul_sum, sub_zero]; congr 1
    --> ⊢ ∑ i_1, ∫ (x : Cf (N + 2)), V2 (x i, x j) * P i_1 x ^ 2 = ∑ s, ∫ (x : Cf (N + 2)), V2 (x 0, x 1) * P s x ^ 2
    refine J_perm _ _ (Equiv.swap 0 i * Equiv.swap 1 (Equiv.swap 0 i j)) fun s x => ?_
    --> s : Fin (N + 2) → Bool;  x : Cf (N + 2)
    --> ⊢ V2 (x i, x j) * P s x ^ 2 = V2 ((x ∘ ⇑(Equiv.swap 0 i * Equiv.swap 1 ((Equiv.swap 0 i) j))) 0, (x ∘ ⇑(Equiv.swap 0 i * Equiv.swap 1 ((Equiv.swap 0 i) j))) 1) * P (s ∘ ⇑(Equiv.swap 0 i * Equiv.swap 1 ((Equiv.swap 0 i) j))) (x ∘ ⇑(Equiv.swap 0 i * Equiv.swap 1 ((Equiv.swap 0 i) j))) ^ 2
    have : (0 : Fin (N + 2)) ≠ Equiv.swap 0 i j := fun h => e (by simpa using congrArg (Equiv.swap 0 i) h)
    rw [← sq]; /-> ⊢ V2 (x i, x j) * P s x ^ 2 = … * P s x ^ 2 -/ simp [swap_apply_of_ne_of_ne (by simp : (0 : Fin (N + 2)) ≠ 1) this]

theorem cons_smooth (y : Cf N) : ContDiff ℝ (⊤ : ℕ∞) fun x : Space => (Fin.cons x y : Cf (N + 1)) :=
  contDiff_pi.2 fun i => Fin.cases contDiff_id (fun _ => contDiff_const) i

theorem wave_state {V1 V2} {V3 : Cf (N + 2) → ℝ} (c1 : Continuous V1) (c2 : Continuous V2) {P : _ → Cf (N + 2) → ℝ} (w : Wave P) :
    (∀ σ r, ∃ f : SF, (fun x => up P (cs (x, σ) r)) = f) ∧
    (∀ σ τ r, MemLp (fun p : Space × Space => up P (cs (p.1, σ) (cs (p.2, τ) r))) 2) ∧
    HasI (fun r => ∑ σ, ∫ x, (kin1 (fun x => up P (cs (x, σ) r)) x + V1 x * up P (cs (x, σ) r) ^ 2))
      (∑ s, ∫ x, (kk (P s) 0 x + V1 (x 0) * P s x ^ 2)) ∧
    HasI (fun r => ∑ σ, ∑ τ, ∫ p : Space × Space, V2 p * up P (cs (p.1, σ) (cs (p.2, τ) r)) ^ 2) (∑ s, ∫ x, V2 (x 0, x 1) * P s x ^ 2) := by
  have two : ∀ σ τ r, Continuous (fun p : Space × Space => up P (cs (p.1, σ) (cs (p.2, τ) r))) ∧
      HasCompactSupport fun p : Space × Space => up P (cs (p.1, σ) (cs (p.2, τ) r)) := fun σ τ r => by
    --> σ τ : Bool;  r : Fin N → Y
    --> ⊢ (Continuous fun p => up P (cs (p.1, σ) (cs (p.2, τ) r))) ∧ HasCompactSupport fun p => up P (cs (p.1, σ) (cs (p.2, τ) r))
    simp only [up_cs]; simp only [up]
    --> ⊢ (Continuous fun p => P (Fin.cons σ (Fin.cons τ fun i => (r i).2)) (Fin.cons p.1 (Fin.cons p.2 fun i => (r i).1))) ∧ HasCompactSupport fun p => P (Fin.cons σ (Fin.cons τ fun i => (r i).2)) (Fin.cons p.1 (Fin.cons p.2 fun i => (r i).1))
    obtain ⟨R, h⟩ := w.supp (Fin.cons σ (Fin.cons τ fun i => (r i).2))
    --> R : ℝ
    --> h : ∀ (x : Cf (N + 2)) (i : Fin (N + 2)), R < ‖x i‖ → P (Fin.cons σ (Fin.cons τ fun i => (r i).2)) x = 0
    refine ⟨(w.t _).d.continuous.comp (by fun_prop), .intro (isCompact_closedBall 0 R) fun p hp => ?_⟩
    --> p : Space × Space;  hp : p ∉ Metric.closedBall 0 R
    --> ⊢ P (Fin.cons σ (Fin.cons τ fun i => (r i).2)) (Fin.cons p.1 (Fin.cons p.2 fun i => (r i).1)) = 0
    rw [mem_closedBall_zero_iff, not_le, Prod.norm_def, lt_max_iff] at hp
    --> hp : R < ‖p.1‖ ∨ R < ‖p.2‖
    exact hp.elim (fun l => h _ 0 l) fun l => h _ (Fin.succ 0) l
  refine ⟨fun σ r => ?_, fun σ τ r => (two σ τ r).1.memLp_of_hasCompactSupport (two σ τ r).2, ?_, ?_⟩
  --> σ : Bool;  r : Fin (N + 1) → Y  ⊢ ∃ f, (fun x => up P (cs (x, σ) r)) = ⇑f
  · simp only [up_cs]; simp only [up]
    --> ⊢ ∃ f, (fun x => P (Fin.cons σ fun i => (r i).2) (Fin.cons x fun i => (r i).1)) = ⇑f
    obtain ⟨R, h⟩ := w.supp (Fin.cons σ fun i => (r i).2)
    --> R : ℝ;  h : ∀ (x : Cf (N + 2)) (i : Fin (N + 2)), R < ‖x i‖ → P (Fin.cons σ fun i => (r i).2) x = 0
    exact ⟨HasCompactSupport.toSchwartzMap (.intro (isCompact_closedBall 0 R) fun p hp => h _ 0 (by simpa using hp))
      ((w.t (Fin.cons σ fun i => (r i).2)).d.comp (cons_smooth fun i => (r i).1)), rfl⟩
  --> ⊢ HasI (fun r => ∑ σ, ∫ (x : Space), kin1 (fun x => up P (cs (x, σ) r)) x + V1 x * up P (cs (x, σ) r) ^ 2) (∑ s, ∫ (x : Cf (N + 2)), kk (P s) 0 x + V1 (x 0) * P s x ^ 2)
  · refine (cs_right (up_has (F := fun s x => kk (P s) 0 x + V1 (x 0) * P s x ^ 2) fun s =>
      (kk_int (w.t s) 0).add (pot_int (w.t s) (by fun_prop)))).cg (fun r => ?_) rfl
    --> r : Fin (N + 1) → Y
    --> ⊢ ∑ σ, ∫ (x : Space), up (fun s x => kk (P s) 0 x + V1 (x 0) * P s x ^ 2) (cs (x, σ) r) = …
    simp only [up_cs]; /-> ⊢ ∑ x, ∫ (x_1 : Space), up (fun s y => kk (P (Fin.cons x s)) 0 (Fin.cons x_1 y) + V1 (Fin.cons x_1 y 0) * P (Fin.cons x s) (Fin.cons x_1 y) ^ 2) r = ∑ x, ∫ (x_1 : Space), kin1 (fun x_2 => up (fun s y => P (Fin.cons x s) (Fin.cons x_2 y)) r) x_1 + V1 x_1 * up (fun s y => P (Fin.cons x s) (Fin.cons x_1 y)) r ^ 2 -/ simp only [up, kk, Fin.update_cons_zero, Fin.cons_zero]
  --> ⊢ HasI (fun r => ∑ σ, ∑ τ, ∫ (p : Space × Space), V2 p * up P (cs (p.1, σ) (cs (p.2, τ) r)) ^ 2) (∑ s, ∫ (x : Cf (N + 2)), V2 (x 0, x 1) * P s x ^ 2)
  · refine (cs_right (cs_right (up_has (F := fun s x => V2 (x 0, x 1) * P s x ^ 2) fun s =>
      pot_int (w.t s) (by fun_prop)))).cg (fun r => ?_) rfl
    --> r : Fin N → Y
    --> ⊢ ∑ σ, ∫ (x : Space), ∑ σ_1, ∫ (x_1 : Space), up (fun s x => V2 (x 0, x 1) * P s x ^ 2) (cs (x_1, σ_1) (cs (x, σ) r)) = …
    rw [sum_comm]; refine sp0 fun τ _ => ?_
    --> τ : Bool;  x✝ : τ ∈ univ
    --> ⊢ ∫ (x : Space), ∑ σ, ∫ (x_1 : Space), up … (cs (x_1, σ) (cs (x, τ) r)) = ∑ x, ∫ (p : Space × Space), V2 p * up P (cs (p.1, x) (cs (p.2, τ) r)) ^ 2
    have i : ∀ σ, Integrable (fun p : Space × Space => V2 p * up P (cs (p.1, σ) (cs (p.2, τ) r)) ^ 2) (volume.prod volume) := fun σ =>
      sq_int (two σ τ r).1 (two σ τ r).2 c2
    exact (HasI.sum univ fun σ => ⟨(i σ).integral_prod_right, (integral_prod_symm _ (i σ)).symm⟩).2

theorem reduce {V1 V2 V3} (c1 : Continuous V1) (c2 : Continuous V2) (c3 : Continuous V3)
    (p3 : ∀ (σ : Perm (Fin 18)) x, V3 (x ∘ σ) = V3 x) {E : ℝ}
    (H : ∀ Ψ e1 e2 e3, State V1 V2 V3 Ψ e1 e2 e3 → E * ip Ψ Ψ ≤ e1 + e2 / 2 + e3)
    {ψ : Cf 18 → ℝ} (t : Test ψ) (h : ∀ i j : Fin 18, i ≠ j → (i.val < 9 ↔ j.val < 9) → ∀ x, ψ (x ∘ Equiv.swap i j) = -ψ x) :
    0 ≤ ∫ x, (kinetic ψ x + (Vtot V1 V2 V3 x - E) * ψ x ^ 2) := by
  simp only [kinetic_eq t]
  --> ⊢ 0 ≤ ∫ (x : Fin 18 → Space), ∑ i, kk ψ i x + (Vtot V1 V2 V3 x - E) * ψ x ^ 2
  refine to_wave (V := fun x => Vtot V1 V2 V3 x - E) (fun σ x => ?_) t (fun i => i.val < 9) (fun i j e k => h i j e (by simpa using k)) fun P w => ?_
  --> σ : Perm (Fin 18);  x : Fin 18 → Space  ⊢ Vtot V1 V2 V3 (x ∘ ⇑σ) - E = Vtot V1 V2 V3 x - E
  · simp only [Vtot, p3]; congr 3
    --> ⊢ ∑ i, V1 ((x ∘ ⇑σ) i) = ∑ i, V1 (x i)
    · exact Equiv.sum_comp σ fun i => V1 (x i)
    --> ⊢ ∑ i, ∑ j, (if i = j then 0 else 1 / 2) * V2 ((x ∘ ⇑σ) i, (x ∘ ⇑σ) j) = ∑ i, ∑ j, (if i = j then 0 else 1 / 2) * V2 (x i, x j)
    · exact Fintype.sum_equiv σ _ _ fun i => Fintype.sum_equiv σ _ _ fun j => by simp
  --> P : (Fin 18 → Bool) → Cf 18 → ℝ;  w : Wave P  ⊢ 0 ≤ ∑ s, En (fun x => Vtot V1 V2 V3 x - E) (P s)
  rw [wave_split (N := 16) c1 c2 c3 w]
  --> ⊢ 0 ≤ ((((↑16 + 2) * ∑ s, ∫ (x : Cf (16 + 2)), kk (P s) 0 x + V1 (x 0) * P s x ^ 2) + (↑16 + 2) * (↑16 + 1) / 2 * ∑ s, ∫ (x : Cf (16 + 2)), V2 (x 0, x 1) * P s x ^ 2) + ∑ s, ∫ (x : Cf (16 + 2)), V3 x * P s x ^ 2) - E * ∑ s, ∫ (x : Cf (16 + 2)), 1 * P s x ^ 2
  obtain ⟨s1, s2, h1, h2⟩ := wave_state (N := 16) (V3 := V3) c1 c2 w
  --> s1 : ∀ (σ : Bool) (r : Fin (16 + 1) → Y), ∃ f, (fun x => up P (cs (x, σ) r)) = ⇑f
  --> s2 : ∀ (σ τ : Bool) (r : Fin 16 → Y), MemLp (fun p => up P (cs (p.1, σ) (cs (p.2, τ) r))) 2 volume
  --> h1 : HasI (fun r => ∑ σ, ∫ (x : Space), kin1 (fun x => up P (cs (x, σ) r)) x + V1 x * up P (cs (x, σ) r) ^ 2) (∑ s, ∫ (x : Cf (16 + 2)), kk (P s) 0 x + V1 (x 0) * P s x ^ 2)
  --> h2 : HasI (fun r => ∑ σ, ∑ τ, ∫ (p : Space × Space), V2 p * up P (cs (p.1, σ) (cs (p.2, τ) r)) ^ 2) (∑ s, ∫ (x : Cf (16 + 2)), V2 (x 0, x 1) * P s x ^ 2)
  have h3 := up_has fun s => pot_int (w.t s) c3
  --> h3 : HasI (up fun s x => V3 x * P s x ^ 2) (∑ s, ∫ (x : Cf 18), V3 x * P s x ^ 2)
  have h0 := up_has fun s => pot_int (V := fun _ => 1) (w.t s) continuous_const
  --> h0 : HasI (up fun s x => 1 * P s x ^ 2) (∑ s, ∫ (x : Cf 18), 1 * P s x ^ 2)
  generalize (∑ s, ∫ x, (kk (P s) 0 x + V1 (x 0) * P s x ^ 2)) = a at h1 ⊢
  --> a : ℝ
  --> h1 : HasI (fun r => ∑ σ, ∫ (x : Space), kin1 (fun x => up P (cs (x, σ) r)) x + V1 x * up P (cs (x, σ) r) ^ 2) a
  --> ⊢ 0 ≤ (((↑16 + 2) * a + …) + …) - …
  generalize (∑ s, ∫ x, V2 (x 0, x 1) * P s x ^ 2) = b at h2 ⊢
  --> b : ℝ
  --> h2 : HasI (fun r => ∑ σ, ∑ τ, ∫ (p : Space × Space), V2 p * up P (cs (p.1, σ) (cs (p.2, τ) r)) ^ 2) b
  --> ⊢ 0 ≤ ((↑16 + 2) * a + (↑16 + 2) * (↑16 + 1) / 2 * b + …) - …
  generalize (∑ s, ∫ x, V3 x * P s x ^ 2) = c at h3 ⊢
  --> c : ℝ;  h3 : HasI (up fun s x => V3 x * P s x ^ 2) c
  --> ⊢ 0 ≤ (↑16 + 2) * a + (↑16 + 2) * (↑16 + 1) / 2 * b + c - E * ∑ s, ∫ (x : Cf (16 + 2)), 1 * P s x ^ 2
  generalize (∑ s, ∫ x, 1 * P s x ^ 2) = d at h0 ⊢
  --> d : ℝ;  h0 : HasI (up fun s x => 1 * P s x ^ 2) d
  --> ⊢ 0 ≤ (↑16 + 2) * a + (↑16 + 2) * (↑16 + 1) / 2 * b + c - E * d
  obtain ⟨Ψ, e⟩ : ∃ Ψ : HP.H 18, ∀ r, ev r Ψ = up P r := ⟨HP.H.mk _ w.good w.anti, fun r => ev_mk ..⟩
  have k := H Ψ (a / Nat.factorial 17) (b / Nat.factorial 16) (c / Nat.factorial 18) ⟨by unfold sl1; /-> ⊢ ∀ (σ : Bool) (r : Fin 17 → Y), ∃ f, (fun x => (ev (cs (x, σ) r)) Ψ) = ⇑f -/ simpa only [e] using s1,
    by unfold sl2; simpa only [e] using s2, h1.cg (fun r => by unfold sl1; simp only [e]) (by field_simp),
    h2.cg (fun r => by simp only [sl2, e]) (by field_simp), h3.cg (fun r => by rw [e]; rfl) (by field_simp)⟩
  --> k : E * (ip Ψ) Ψ ≤ a / ↑(Nat.factorial 17) + b / ↑(Nat.factorial 16) / 2 + c / ↑(Nat.factorial 18)
  rw [ip_def, (h0.cg (G := fun r => ev r Ψ * ev r Ψ) (fun r => by simp only [e, up]; ring) rfl).2] at k
  --> k : E * (d / ↑(Nat.factorial 18)) ≤ …
  norm_num [Nat.factorial] at k ⊢; /-> k : E * (d / 6402373705728000) ≤ a / 355687428096000 + b / 20922789888000 / 2 + c / 6402373705728000  ⊢ E * d ≤ 18 * a + 153 * b + c -/ linarith

theorem ae_ne : ∀ᵐ x : Cf N, ∀ i j, i ≠ j → x i ≠ x j := by
  simp only [ae_all_iff]; intro i j e
  --> i j : Fin N;  e : i ≠ j  ⊢ ∀ᵐ (a : Cf N), a i ≠ a j
  have := Measure.addHaar_submodule (volume : Measure (Cf N)) (LinearMap.eqLocus (LinearMap.proj (R := ℝ) i) (LinearMap.proj j)) fun h => by
    --> h : (LinearMap.proj i).eqLocus (LinearMap.proj j) = ⊤  ⊢ False
    have := Submodule.eq_top_iff'.1 h (Pi.single j (ek 0)); /-> this : Pi.single j (ek 0) ∈ (LinearMap.proj i).eqLocus (LinearMap.proj j) -/ simp [e, ek, eq_comm] at this
  --> this : volume ↑((LinearMap.proj i).eqLocus (LinearMap.proj j)) = 0
  rw [ae_iff]; simp only [not_not]; /-> ⊢ volume {a | a i = a j} = 0 -/ exact this

/-- From regularized potentials to the singular one. -/
theorem limit_step {ψ V : Cf N → ℝ} (t : Test ψ) (W : ℕ → Cf N → ℝ) {E : ℝ} (hE : E ≤ 0) (c : ∀ n, Continuous (W n))
    (h : ∀ n, 0 ≤ ∫ x, (kinetic ψ x + (W n x - E) * ψ x ^ 2)) (m : ∀ n x, W n x ≤ W 0 x)
    (l : ∀ᵐ x, ∀ ε > 0, ∀ᶠ n in Filter.atTop, W n x ≤ V x + ε) :
    E * ∫ x, ψ x ^ 2 ≤ ∫ x, (kinetic ψ x + V x * ψ x ^ 2) := by
  by_cases i : Integrable fun x => kinetic ψ x + V x * ψ x ^ 2
  swap; /-> i : ¬Integrable (fun x => kinetic ψ x + V x * ψ x ^ 2) volume -/ · rw [integral_undef i]; /-> ⊢ E * ∫ (x : Cf N), ψ x ^ 2 ≤ 0 -/ exact mul_nonpos_of_nonpos_of_nonneg hE (integral_nonneg fun _ => sq_nonneg _)
  --> i : Integrable (fun x => kinetic ψ x + V x * ψ x ^ 2) volume
  have j : ∀ n, Integrable fun x => max (W n x - V x) 0 * ψ x ^ 2 := fun n =>
    ((en_int t (c n)).sub i).pos_part.congr (.of_forall fun x => by
      --> n : ℕ;  x : Fin N → Space
      --> ⊢ (fun a => max (((fun x => kinetic ψ x + W n x * ψ x ^ 2) - fun x => kinetic ψ x + V x * ψ x ^ 2) a) 0) x = (fun x => max (W n x - V x) 0 * ψ x ^ 2) x
      simp only [Pi.sub_apply]; rw [max_mul_of_nonneg _ _ (sq_nonneg _)]; /-> ⊢ max (kinetic ψ x + W n x * ψ x ^ 2 - (kinetic ψ x + V x * ψ x ^ 2)) 0 = max ((W n x - V x) * ψ x ^ 2) (0 * ψ x ^ 2) -/ congr 1 <;> ring)
  have := tendsto_integral_of_dominated_convergence (f := fun x => 0 * ψ x ^ 2) _ (fun n => (j n).1) (j 0)
    (fun n => .of_forall fun x => by rw [Real.norm_of_nonneg (by positivity)]; have := m n x; /-> n : ℕ;  x : Cf N;  this : W n x ≤ W 0 x  ⊢ max (W n x - V x) 0 * ψ x ^ 2 ≤ max (W 0 x - V x) 0 * ψ x ^ 2 -/ gcongr)
    (l.mono fun x hx => Filter.Tendsto.mul_const _ (tendsto_order.2 ⟨fun a ha => .of_forall fun n => lt_max_of_lt_right ha,
      fun a ha => (hx (a / 2) (by positivity)).mono fun n hn => max_lt (by linarith) ha⟩))
  --> this : Filter.Tendsto (fun n => ∫ (a : Cf N), max (W n a - V a) 0 * ψ a ^ 2 ∂volume) Filter.atTop (nhds (∫ (a : Cf N), 0 * ψ a ^ 2 ∂volume))
  simp only [zero_mul, integral_zero] at this
  --> this : Filter.Tendsto (fun n => ∫ (a : Cf N), max (W n a - V a) 0 * ψ a ^ 2 ∂volume) Filter.atTop (nhds 0)
  refine sub_nonpos.1 (ge_of_tendsto' this fun n => ?_)
  --> n : ℕ  ⊢ (E * ∫ (x : Cf N), ψ x ^ 2) - … ≤ ∫ (a : Cf N), max (W n a - V a) 0 * ψ a ^ 2 ∂volume
  have k := (h n).trans (HasI.le ⟨en_int t ((c n).sub continuous_const), rfl⟩
    (((HasI.mk i rfl).add ⟨j n, rfl⟩).sub ⟨pot_int (V := fun _ => E) t continuous_const, integral_const_mul _ _⟩) fun x => by
      --> x : Fin N → Space
      --> ⊢ kinetic ψ x + (W n - fun x => E) x * ψ x ^ 2 ≤ kinetic ψ x + V x * ψ x ^ 2 + max (W n x - V x) 0 * ψ x ^ 2 - E * ψ x ^ 2
      have := mul_le_mul_of_nonneg_right (le_max_left (W n x - V x) 0) (sq_nonneg (ψ x))
      --> this : (W n x - V x) * ψ x ^ 2 ≤ max (W n x - V x) 0 * ψ x ^ 2
      simp only [Pi.sub_apply]; /-> ⊢ kinetic ψ x + (W n x - E) * ψ x ^ 2 ≤ … -/ linarith)
  --> k : 0 ≤ ((∫ (x : Fin N → Space), kinetic ψ x + V x * ψ x ^ 2) + ∫ (x : Fin N → Space), max (W n x - V x) 0 * ψ x ^ 2) - E * ∫ (a : Fin N → Space), ψ a ^ 2
  linarith
end HP
end

noncomputable section
namespace HP
open MeasureTheory Finset Real

def ev3 (k : Fin 3) : Space := EuclideanSpace.single k 1
def d2 (x A : Space) : ℝ := ∑ k, (x k - A k) ^ 2
theorem d2_eq (x A) : d2 x A = ‖x - A‖ ^ 2 := by simp [d2, EuclideanSpace.norm_sq_eq]
theorem d2_nn (x A) : 0 ≤ d2 x A := by unfold d2; positivity
theorem d2_comm (x A) : d2 x A = d2 A x := by simp only [d2_eq, norm_sub_rev]
@[fun_prop] theorem d2_cont {α : Type*} [TopologicalSpace α] {f g : α → Space} (hf : Continuous f) (hg : Continuous g) :
    Continuous fun x => d2 (f x) (g x) := by simp only [d2_eq]; /-> ⊢ Continuous fun x => ‖f x - g x‖ ^ 2 -/ fun_prop

theorem gauss_ex {a : ℝ} (ha : 0 < a) (A : Space) : ∃ f : SF, ∀ x, f x = exp (-a * d2 x A) := by
  suffices ∃ f : SF, ∀ x, f x = exp (-a * ‖x‖ ^ 2) by
    --> this : ∃ f, ∀ (x : Space), f x = rexp (-a * ‖x‖ ^ 2)
    obtain ⟨f, h⟩ := this; /-> f : SF;  h : ∀ (x : Space), f x = rexp (-a * ‖x‖ ^ 2) -/ exact ⟨f.compSubConstCLM ℝ A, fun x => by simp [h, d2_eq]⟩
  have t : Function.HasTemperateGrowth fun x : Space => -a * ‖x‖ ^ 2 := by fun_prop
  refine ⟨⟨exp ∘ fun x => -a * ‖x‖ ^ 2, contDiff_exp.comp t.1, fun k n => ?_⟩, fun _ => rfl⟩
  --> k n : ℕ  ⊢ ∃ C, ∀ (x : Space), ‖x‖ ^ k * ‖iteratedFDeriv ℝ n (rexp ∘ fun x => -a * ‖x‖ ^ 2) x‖ ≤ C
  obtain ⟨l, C, hC, h⟩ := t.norm_iteratedFDeriv_le_uniform n
  --> l : ℕ;  C : ℝ;  hC : 0 ≤ C
  --> h : ∀ N ≤ n, ∀ (x : Space), ‖iteratedFDeriv ℝ N (fun x => -a * ‖x‖ ^ 2) x‖ ≤ C * (1 + ‖x‖) ^ l
  refine ⟨n.factorial * (1 + C) ^ n * exp ((k + l * n) ^ 2 / (4 * a)), fun x => ?_⟩
  --> x : Space  ⊢ … ≤ ↑n.factorial * (1 + C) ^ n * rexp ((↑k + ↑l * ↑n) ^ 2 / (4 * a))
  have x1 : 1 + ‖x‖ ≤ exp ‖x‖ := by linarith [add_one_le_exp ‖x‖]
  have x2 : ‖x‖ ≤ exp ‖x‖ := by linarith
  have D1 : 1 ≤ (1 + C) * exp ‖x‖ ^ l := one_le_mul_of_one_le_of_one_le (by linarith) (one_le_pow₀ (by simp))
  have b := norm_iteratedFDeriv_comp_le (𝕜 := ℝ) (N := (⊤ : ℕ∞)) (n := n) contDiff_exp t.1 (mod_cast le_top) x (C := exp (-a * ‖x‖ ^ 2)) (D := (1 + C) * exp ‖x‖ ^ l)
    (fun i _ => by simp [norm_iteratedFDeriv_eq_norm_iteratedDeriv, iteratedDeriv_eq_iterate])
    fun i h1 h2 => (h i h2 x).trans (le_trans (by gcongr; linarith) (le_self_pow₀ D1 (by omega)))
  --> b : ‖iteratedFDeriv ℝ n (rexp ∘ fun x => -a * ‖x‖ ^ 2) x‖ ≤ ↑n.factorial * rexp (-a * ‖x‖ ^ 2) * ((1 + C) * rexp ‖x‖ ^ l) ^ n
  calc _ ≤ exp ‖x‖ ^ k * (n.factorial * exp (-a * ‖x‖ ^ 2) * ((1 + C) * exp ‖x‖ ^ l) ^ n) := by gcongr
    _ = n.factorial * (1 + C) ^ n * exp (k * ‖x‖ + n * (l * ‖x‖) + -a * ‖x‖ ^ 2) := by simp only [exp_add, exp_nat_mul, mul_pow]; /-> ⊢ rexp ‖x‖ ^ k * (↑n.factorial * rexp (-a * ‖x‖ ^ 2) * ((1 + C) ^ n * (rexp ‖x‖ ^ l) ^ n)) = ↑n.factorial * (1 + C) ^ n * (rexp ‖x‖ ^ k * (rexp ‖x‖ ^ l) ^ n * rexp (-a * ‖x‖ ^ 2)) -/ ring
    _ ≤ _ := by gcongr; rw [le_div_iff₀ (by positivity)]; /-> ⊢ (↑k * ‖x‖ + ↑n * (↑l * ‖x‖) + -a * ‖x‖ ^ 2) * (4 * a) ≤ (↑k + ↑l * ↑n) ^ 2 -/ nlinarith [sq_nonneg (2 * a * ‖x‖ - (k + l * n))]

/-- The Gaussian with exponent `a` and centre `A`. -/
def G (a : ℝ) (A : Space) : SF := if h : 0 < a then (gauss_ex h A).choose else 0
theorem G_apply {a} (h : 0 < a) (A x) : G a A x = exp (-a * d2 x A) := by rw [G, dif_pos h]; /-> ⊢ ⋯.choose x = rexp (-a * d2 x A) -/ exact (gauss_ex h A).choose_spec x
attribute [irreducible] G
theorem exp_d2 (a : ℝ) (x A) : exp (-a * d2 x A) = ∏ k, exp (-a * (x k - A k) ^ 2) := by rw [d2, mul_sum, exp_sum]

theorem int_gauss (a : ℝ) (A) : ∫ x, exp (-a * d2 x A) = √(π / a) ^ 3 := by
  simp only [exp_d2]
  --> ⊢ ∫ (x : Space), ∏ x_1, rexp (-a * (x.ofLp x_1 - A.ofLp x_1) ^ 2) = √(π / a) ^ 3
  rw [← (PiLp.volume_preserving_toLp (Fin 3)).integral_comp (MeasurableEquiv.toLp 2 _).measurableEmbedding]
  --> ⊢ ∫ (x : Fin 3 → ℝ), ∏ x_1, rexp (-a * ((WithLp.toLp 2 x).ofLp x_1 - A.ofLp x_1) ^ 2) ∂volume = √(π / a) ^ 3
  rw [integral_fintype_prod_volume_eq_prod fun (k : Fin 3) (t : ℝ) => exp (-a * (t - A k) ^ 2)]
  --> ⊢ ∏ i, ∫ (x : ℝ), rexp (-a * (x - A.ofLp i) ^ 2) = √(π / a) ^ 3
  simp only [integral_sub_right_eq_self (fun t : ℝ => exp (-a * t ^ 2)), integral_gaussian, prod_const]; /-> ⊢ √(π / a) ^ #univ = √(π / a) ^ 3 -/ rfl

def mid (a : ℝ) (A : Space) (b : ℝ) (B : Space) : Space := WithLp.toLp 2 fun k => (a * A k + b * B k) / (a + b)
theorem gauss_mul {a b : ℝ} (h : 0 < a + b) (A B x) : exp (-a * d2 x A) * exp (-b * d2 x B) =
    exp (-(a * b / (a + b)) * d2 A B) * exp (-(a + b) * d2 x (mid a A b B)) := by
  simp only [← exp_add, d2, mul_sum, ← sum_add_distrib, mid]; congr 1
  --> ⊢ ∑ x_1, (-a * (x.ofLp x_1 - A.ofLp x_1) ^ 2 + -b * (x.ofLp x_1 - B.ofLp x_1) ^ 2) = ∑ x_1, (-(a * b / (a + b)) * (A.ofLp x_1 - B.ofLp x_1) ^ 2 + -(a + b) * (x.ofLp x_1 - (a * A.ofLp x_1 + b * B.ofLp x_1) / (a + b)) ^ 2)
  exact sp0 fun k _ => by field_simp; /-> k : Fin 3;  x✝ : k ∈ univ  ⊢ (-(a * (x.ofLp k - A.ofLp k) ^ 2) + -(b * (x.ofLp k - B.ofLp k) ^ 2)) * (a + b) = -(a * b * (A.ofLp k - B.ofLp k) ^ 2) + -(x.ofLp k * (a + b) - (a * A.ofLp k + b * B.ofLp k)) ^ 2 -/ ring
def ov (a b R : ℝ) : ℝ := exp (-(a * b / (a + b)) * R) * √(π / (a + b)) ^ 3
theorem int_gg {a b : ℝ} (h : 0 < a + b) (A B) : ∫ x, exp (-a * d2 x A) * exp (-b * d2 x B) = ov a b (d2 A B) := by
  simp only [gauss_mul h A B, integral_const_mul, int_gauss, ov]
theorem S_G {a b} (ha : 0 < a) (hb : 0 < b) (A B) : S (G a A) (G b B) = ov a b (d2 A B) := by
  simp only [S_def, G_apply ha, G_apply hb, int_gg (add_pos ha hb)]
theorem sm_G {a b} (ha : 0 < a) (hb : 0 < b) (A B) :
    sm (G a A) (G b B) = exp (-(a * b / (a + b)) * d2 A B) • G (a + b) (mid a A b B) := by
  ext x; /-> x : Space  ⊢ ((sm (G a A)) (G b B)) x = (rexp (-(a * b / (a + b)) * d2 A B) • G (a + b) (mid a A b B)) x -/ simp only [sm_apply, G_apply ha, G_apply hb, SchwartzMap.smul_apply, G_apply (add_pos ha hb), gauss_mul (add_pos ha hb), smul_eq_mul]

def dd (k : Fin 3) : SF →ₗ[ℝ] SF := (LineDeriv.lineDerivOpCLM ℝ SF (ev3 k) : SF →L[ℝ] SF)
theorem dd_apply (k f x) : dd k f x = fderiv ℝ f x (ev3 k) := rfl
theorem dd_line (k) (f : SF) (x) (t : ℝ) : HasDerivAt (fun t : ℝ => f (x + t • ev3 k)) (dd k f (x + t • ev3 k)) t := by
  have := (f.differentiableAt (x := x + t • ev3 k)).hasFDerivAt.comp_hasDerivAt t (((hasDerivAt_id' t).smul_const (ev3 k)).const_add x)
  --> this : HasDerivAt (⇑f ∘ fun x_1 => x + x_1 • ev3 k) ((fderiv ℝ (⇑f) (x + t • ev3 k)) (1 • ev3 k)) t
  rw [one_smul] at this; /-> this : HasDerivAt (⇑f ∘ fun x_1 => x + x_1 • ev3 k) ((fderiv ℝ (⇑f) (x + t • ev3 k)) (ev3 k)) t -/ exact this
theorem dd_of {k} {f : SF} {x v} (h : HasDerivAt (fun t : ℝ => f (x + t • ev3 k)) v 0) : dd k f x = v := by
  simpa using (dd_line k f x 0).unique h
theorem dd_sm (k f g x) : dd k (sm f g) x = dd k f x * g x + f x * dd k g x :=
  dd_of (by simpa using (dd_line k f x 0).fun_mul (dd_line k g x 0))
/-- The kinetic energy. -/
def T : Bil SF := (1 / 2 : ℝ) • ∑ k, S.compl₁₂ (dd k) (dd k)
theorem T_def (f g) : T f g = 1 / 2 * ∑ k, S (dd k f) (dd k g) := by simp [T]
theorem TP : IsP T := ⟨fun u v => by simp only [T_def, SP.symm (dd _ u)],
  fun u => by rw [T_def]; /-> ⊢ 0 ≤ 1 / 2 * ∑ k, (S ((dd k) u)) ((dd k) u) -/ exact mul_nonneg (by norm_num) (sum_nonneg fun _ _ => SP.nn _)⟩

@[fun_prop] def Bd {α : Type*} [MeasurableSpace α] (f : α → ℝ) : Prop := Dom (fun _ => 1) f
section
variable {α : Type*} [MeasurableSpace α] {f g : α → ℝ}
theorem Bd.of (m : Measurable f) (C : ℝ) (h : ∀ x, |f x| ≤ C) : Bd f := ⟨m, |C|, abs_nonneg _, fun x => by simpa using (h x).trans (le_abs_self C)⟩
@[fun_prop] theorem Bd.const (c : ℝ) : Bd fun _ : α => c := .of measurable_const _ fun _ => le_rfl
@[fun_prop] theorem Bd.add (h : Bd f) (k : Bd g) : Bd fun x => f x + g x := Dom.add h k
@[fun_prop] theorem Bd.mul (h : Bd f) (k : Bd g) : Bd fun x => f x * g x := (Dom.mul h k).mono (by simp)
@[fun_prop] theorem Bd.sub (h : Bd f) (k : Bd g) : Bd fun x => f x - g x := by simpa [sub_eq_add_neg] using h.add ((Bd.const (-1)).mul k)
theorem Bd.sq (h : Bd f) : Bd fun x => f x ^ 2 := by simpa only [pow_two] using h.mul h
theorem Bd.cmp {β : Type*} [MeasurableSpace β] (h : Bd f) (p : β → α) (m : Measurable p := by fun_prop) : Bd fun x => f (p x) := Dom.comp h m
theorem Bd.mul_int {μ : Measure α} (h : Bd f) (k : Integrable g μ) : Integrable (fun x => f x * g x) μ := by
  obtain ⟨m, C, _, b⟩ := h; /-> m : Measurable f;  C : ℝ;  left✝ : 0 ≤ C;  b : ∀ (y : α), |f y| ≤ C * (fun x => 1) y -/ exact k.bdd_mul m.aestronglyMeasurable (.of_forall b)
theorem Bd.int (h : Bd f) (μ : Measure α) [IsFiniteMeasure μ] : Integrable f μ := by simpa using h.mul_int (integrable_const (μ := μ) 1)
end
theorem sf_bd (f : SF) : Bd f := .of f.continuous.measurable _ (SchwartzMap.norm_le_seminorm ℝ f)

theorem ibp (k) {b b' : Space → ℝ} (hb : Bd b) (hb' : Bd b') (h : ∀ x, HasDerivAt (fun t : ℝ => b (x + t • ev3 k)) (b' x) 0) (g : SF) :
    HasI (fun x => b x * dd k g x + b' x * g x) 0 := by
  have := integral_bilinear_hasLineDerivAt_right_eq_neg_left_of_integrable (μ := volume) (B := ContinuousLinearMap.mul ℝ ℝ) (v := ev3 k)
    (f := b) (f' := b') (g := g) (g' := dd k g) (hb'.mul_int g.integrable) (hb.mul_int (dd k g).integrable) (hb.mul_int g.integrable)
    (fun x _ => h x) (fun x _ => by have := dd_line k g x 0; /-> x : Space;  x✝ : x ∈ tsupport b;  this : HasDerivAt (fun t => g (x + t • ev3 k)) (((dd k) g) (x + 0 • ev3 k)) 0  ⊢ HasLineDerivAt ℝ (⇑g) (((dd k) g) x) x (ev3 k) -/ rwa [zero_smul, add_zero] at this)
  --> this : ∫ (x : Space), ((ContinuousLinearMap.mul ℝ ℝ) (b x)) (((dd k) g) x) = -∫ (x : Space), ((ContinuousLinearMap.mul ℝ ℝ) (b' x)) (g x)
  exact ((HasI.mk (hb.mul_int (dd k g).integrable) this).add ⟨hb'.mul_int g.integrable, rfl⟩).cg (fun _ => rfl) (by simp)
theorem dd_has (k g) : HasI (dd k g) 0 := (ibp k (.const 1) (.const 0) (fun _ => hasDerivAt_const _ _) g).cg (by simp) rfl

theorem co_line (k) (x A : Space) : HasDerivAt (fun t : ℝ => (x + t • ev3 k) k - A k) 1 0 := by
  simpa [ev3] using (hasDerivAt_id' (0 : ℝ)).const_add (x k)
theorem d2_line (k x A) : HasDerivAt (fun t : ℝ => d2 (x + t • ev3 k) A) (2 * (x k - A k)) 0 := by
  have := HasDerivAt.fun_sum (u := univ) fun j _ => ((((hasDerivAt_id' (0 : ℝ)).mul_const (ev3 k j)).const_add (x j)).sub_const (A j)).fun_pow 2
  --> this : HasDerivAt (fun y => ∑ i, (x.ofLp i + y * (ev3 k).ofLp i - A.ofLp i) ^ 2) (∑ i, ↑2 * (x.ofLp i + 0 * (ev3 k).ofLp i - A.ofLp i) ^ (2 - 1) * (1 * (ev3 k).ofLp i)) 0
  exact this.congr_deriv (by simp [ev3])
theorem dd_G {a} (ha : 0 < a) (k A x) : dd k (G a A) x = -2 * a * (x k - A k) * G a A x := dd_of (by
  --> ⊢ HasDerivAt (fun t => (G a A) (x + t • ev3 k)) (-2 * a * (x.ofLp k - A.ofLp k) * (G a A) x) 0
  simp only [G_apply ha]; /-> ⊢ HasDerivAt (fun t => rexp (-a * d2 (x + t • ev3 k) A)) (-2 * a * (x.ofLp k - A.ofLp k) * rexp (-a * d2 x A)) 0 -/ exact ((d2_line k x A).const_mul (-a)).exp.congr_deriv (by simp; /-> ⊢ rexp (-(a * d2 x A)) * (a * (2 * (x.ofLp k - A.ofLp k))) = 2 * a * (x.ofLp k - A.ofLp k) * rexp (-(a * d2 x A)) -/ ring))

theorem T_G {a b} (ha : 0 < a) (hb : 0 < b) (A B) :
    T (G a A) (G b B) = a * b / (a + b) * (3 - 2 * (a * b / (a + b)) * d2 A B) * ov a b (d2 A B) := by
  have : ∀ k, S (dd k (G a A)) (dd k (G b B)) = (2 * (a * b / (a + b)) - 4 * (a * b / (a + b)) ^ 2 * (A k - B k) ^ 2) * S (G a A) (G b B) := fun k => by
    --> k : Fin 3
    --> ⊢ (S ((dd k) (G a A))) ((dd k) (G b B)) = (2 * (a * b / (a + b)) - 4 * (a * b / (a + b)) ^ 2 * (A.ofLp k - B.ofLp k) ^ 2) * (S (G a A)) (G b B)
    have e : ∀ x, dd k (dd k (G a A)) x = -2 * a * G a A x - 2 * a * (x k - A k) * dd k (G a A) x := fun x => dd_of (by
      --> x : Space
      --> ⊢ HasDerivAt (fun t => ((dd k) (G a A)) (x + t • ev3 k)) (-2 * a * (G a A) x - 2 * a * (x.ofLp k - A.ofLp k) * ((dd k) (G a A)) x) 0
      rw [funext fun t : ℝ => dd_G ha k A (x + t • ev3 k)]
      --> ⊢ HasDerivAt (fun t => -2 * a * ((x + t • ev3 k).ofLp k - A.ofLp k) * (G a A) (x + t • ev3 k)) … 0
      exact (((co_line k x A).const_mul (-2 * a)).fun_mul (dd_line k (G a A) x 0)).congr_deriv (by simp; /-> ⊢ -(2 * a * (G a A) x) + -(2 * a * (x.ofLp k - A.ofLp k) * ((dd k) (G a A)) x) = -(2 * a * (G a A) x) - … -/ ring))
    have := (((S_has (G a A) (G b B)).mul (2 * (a * b / (a + b)) - 4 * (a * b / (a + b)) ^ 2 * (A k - B k) ^ 2)).add
      ((dd_has k (sm (dd k (G a A)) (G b B))).mul (b / (a + b)))).sub ((dd_has k (sm (G a A) (G b B))).mul (2 * a ^ 2 * b * (A k - B k) / (a + b) ^ 2))
    rw [S_def]; refine (this.cg (fun x => ?_) (by ring)).2
    --> x : Space
    --> ⊢ … * ((G a A) x * (G b B) x) + b / (a + b) * ((dd k) ((sm ((dd k) (G a A))) (G b B))) x - 2 * a ^ 2 * b * (A.ofLp k - B.ofLp k) / (a + b) ^ 2 * ((dd k) ((sm (G a A)) (G b B))) x = ((dd k) (G a A)) x * ((dd k) (G b B)) x
    simp only [dd_sm, e, dd_G ha, dd_G hb]; field_simp; /-> ⊢ (G a A) x * (G b B) x * (2 * (a + b) - a * b * 4 * (A.ofLp k - B.ofLp k) ^ 2 + 2 * (a + b) * (-1 - -(2 * a * (x.ofLp k - A.ofLp k) ^ 2) + 2 * b * (x.ofLp k - A.ofLp k) * (x.ofLp k - B.ofLp k)) - 2 ^ 2 * a * (A.ofLp k - B.ofLp k) * (-(a * (x.ofLp k - A.ofLp k)) + -(b * (x.ofLp k - B.ofLp k)))) = 2 ^ 2 * (a + b) ^ 2 * (G a A) x * (G b B) x * (x.ofLp k - A.ofLp k) * (x.ofLp k - B.ofLp k) -/ ring
  simp only [T_def, this, S_G ha hb]; generalize ov a b _ = o; simp only [d2, Fin.sum_univ_three]; /-> o : ℝ  ⊢ 1 / 2 * ((2 * (a * b / (a + b)) - 4 * (a * b / (a + b)) ^ 2 * (A.ofLp 0 - B.ofLp 0) ^ 2) * o + (2 * (a * b / (a + b)) - 4 * (a * b / (a + b)) ^ 2 * (A.ofLp 1 - B.ofLp 1) ^ 2) * o + (2 * (a * b / (a + b)) - 4 * (a * b / (a + b)) ^ 2 * (A.ofLp 2 - B.ofLp 2) ^ 2) * o) = a * b / (a + b) * (3 - 2 * (a * b / (a + b)) * ((A.ofLp 0 - B.ofLp 0) ^ 2 + (A.ofLp 1 - B.ofLp 1) ^ 2 + (A.ofLp 2 - B.ofLp 2) ^ 2)) * o -/ ring

theorem inv_bd {ε : ℝ} (h : 0 < ε) (A) : Bd fun x => (d2 x A + ε)⁻¹ :=
  .of (Continuous.measurable (by fun_prop) : Measurable fun x => d2 x A + ε).inv ε⁻¹ fun x => by
    --> ⊢ |(d2 x A + ε)⁻¹| ≤ ε⁻¹
    have := d2_nn x A; rw [abs_of_pos (by positivity)]; gcongr; /-> this : 0 ≤ d2 x A  ⊢ ε ≤ d2 x A + ε -/ linarith

theorem hardy {ε : ℝ} (h : 0 < ε) (A) (f : SF) : ∫ x, (d2 x A + ε)⁻¹ * (f x * f x) ≤ 8 * T f f := by
  have p : ∀ x, 0 < d2 x A + ε := fun x => by have := d2_nn x A; /-> x : Space;  this : 0 ≤ d2 x A  ⊢ 0 < d2 x A + ε -/ positivity
  have i := inv_bd h A
  --> i : Bd fun x => (d2 x A + ε)⁻¹
  have b : ∀ k, Bd fun x : Space => (x k - A k) * (d2 x A + ε)⁻¹ := fun k => .of (Measurable.mul (by fun_prop) i.1) (1 + ε⁻¹) fun x => by
    --> k : Fin 3;  x : Space  ⊢ |(x.ofLp k - A.ofLp k) * (d2 x A + ε)⁻¹| ≤ 1 + ε⁻¹
    have l : (x k - A k) ^ 2 ≤ d2 x A := single_le_sum (f := fun k => (x k - A k) ^ 2) (fun _ _ => sq_nonneg _) (mem_univ k)
    rw [← div_eq_mul_inv, abs_div, abs_of_pos (p x), div_le_iff₀ (p x)]
    --> ⊢ |x.ofLp k - A.ofLp k| ≤ (1 + ε⁻¹) * (d2 x A + ε)
    nlinarith [inv_mul_cancel₀ h.ne', mul_nonneg (inv_pos.2 h).le (d2_nn x A), sq_abs (x k - A k), sq_nonneg (|x k - A k| - 1), abs_nonneg (x k - A k)]
  have z := HasI.sum univ fun k => ibp k (b k) (i.sub ((Bd.const 2).mul (b k).sq)) (fun x =>
    ((co_line k x A).fun_mul (((d2_line k x A).add_const ε).fun_inv (p _).ne')).congr_deriv (by simp; field_simp; ring)) (sm f f)
  --> z : HasI (fun x => ∑ i, ((x.ofLp i - A.ofLp i) * (d2 x A + ε)⁻¹ * ((dd i) ((sm f) f)) x + ((d2 x A + ε)⁻¹ - 2 * ((x.ofLp i - A.ofLp i) * (d2 x A + ε)⁻¹) ^ 2) * ((sm f) f) x)) (∑ i, 0)
  refine (HasI.le ⟨i.mul_int (S_has f f).1, rfl⟩ ((z.mul 2).add ((HasI.sum univ fun k => S_has (dd k f) (dd k f)).mul 4)) fun x => ?_).trans_eq (by rw [T_def]; /-> ⊢ 2 * ∑ i, 0 + 4 * ∑ i, (S ((dd i) f)) ((dd i) f) = 8 * (1 / 2 * ∑ k, (S ((dd k) f)) ((dd k) f)) -/ ring)
  --> x : Space
  --> ⊢ (d2 x A + ε)⁻¹ * (f x * f x) ≤ 2 * ∑ i, ((x.ofLp i - A.ofLp i) * (d2 x A + ε)⁻¹ * ((dd i) ((sm f) f)) x + ((d2 x A + ε)⁻¹ - 2 * ((x.ofLp i - A.ofLp i) * (d2 x A + ε)⁻¹) ^ 2) * ((sm f) f) x) + 4 * ∑ i, ((dd i) f) x * ((dd i) f) x
  have e : d2 x A * (d2 x A + ε)⁻¹ ≤ 1 := by rw [← div_eq_mul_inv, div_le_one (p x)]; /-> ⊢ d2 x A ≤ d2 x A + ε -/ linarith
  have q := inv_pos.2 (p x)
  --> q : 0 < (d2 x A + ε)⁻¹
  generalize (d2 x A + ε)⁻¹ = r at *
  --> r : ℝ;  e : d2 x A * r ≤ 1;  q : 0 < r
  --> ⊢ r * (f x * f x) ≤ 2 * ∑ i, ((x.ofLp i - A.ofLp i) * r * ((dd i) ((sm f) f)) x + (r - 2 * ((x.ofLp i - A.ofLp i) * r) ^ 2) * ((sm f) f) x) + …
  have s := fun k => sq_nonneg (2 * dd k f x + (x k - A k) * r * f x)
  --> s : ∀ (k : Fin 3), 0 ≤ (2 * ((dd k) f) x + (x.ofLp k - A.ofLp k) * r * f x) ^ 2
  have := mul_le_mul_of_nonneg_right e (mul_nonneg q.le (sq_nonneg (f x)))
  --> this : d2 x A * r * (r * f x ^ 2) ≤ 1 * (r * f x ^ 2)
  simp only [dd_sm, sm_apply, d2, Fin.sum_univ_three] at this ⊢
  --> this : ((x.ofLp 0 - A.ofLp 0) ^ 2 + (x.ofLp 1 - A.ofLp 1) ^ 2 + (x.ofLp 2 - A.ofLp 2) ^ 2) * r * (r * f x ^ 2) ≤ 1 * (r * f x ^ 2)
  --> ⊢ (long)
  linarith [s 0, s 1, s 2]

open scoped FourierTransform
def FT : SF →ₗ[ℝ] SchwartzMap Space ℂ :=
  ((SchwartzMap.fourierTransformCLM ℝ).comp (SchwartzMap.postcompCLM (𝕜 := ℝ) Complex.ofRealCLM) : SF →L[ℝ] SchwartzMap Space ℂ)
theorem FT_def (f) : FT f = 𝓕 (SchwartzMap.postcompCLM (𝕜 := ℝ) Complex.ofRealCLM f) := rfl
/-- The momentum density. -/
def md : SF →ₗ[ℝ] SF →ₗ[ℝ] SF := LinearMap.mk₂ ℝ (fun f g => SchwartzMap.pairing (innerSL ℝ (E := ℂ) : ℂ →L[ℝ] ℂ →L[ℝ] ℝ) (FT f) (FT g))
  (by simp) (by simp) (by simp) (by simp)
theorem md_apply (f g ξ) : md f g ξ = inner ℝ (FT f ξ) (FT g ξ) := rfl
theorem md_has (f : SF) : HasI (md f f) (S f f) := ⟨(md f f).integrable, by
  --> ⊢ ∫ (x : Space), ((md f) f) x = (S f) f
  simp only [md_apply, real_inner_self_eq_norm_sq, FT_def, SchwartzMap.integral_norm_sq_fourier, S_def]; /-> ⊢ ∫ (x : Space), ‖((SchwartzMap.postcompCLM Complex.ofRealCLM) f) x‖ ^ 2 = ∫ (x : Space), f x * f x -/ simp [sq]⟩
theorem md_dd (k f ξ) : md (dd k f) (dd k f) ξ = 4 * π ^ 2 * ξ k ^ 2 * md f f ξ := by
  have : SchwartzMap.postcompCLM (𝕜 := ℝ) Complex.ofRealCLM (dd k f) = LineDeriv.lineDerivOp (ev3 k) (SchwartzMap.postcompCLM (𝕜 := ℝ) Complex.ofRealCLM f) := by
    ext x; /-> x : Space  ⊢ (… ((dd k) f)) x = (LineDeriv.lineDerivOp (ev3 k) …) x -/ exact (congrArg (· (ev3 k)) (Complex.ofRealCLM.hasFDerivAt.comp x (f.differentiableAt (x := x)).hasFDerivAt).fderiv).symm
  have t : (inner ℝ · (ev3 k)).HasTemperateGrowth := ((innerSL ℝ).flip (ev3 k)).hasTemperateGrowth
  simp only [md_apply, real_inner_self_eq_norm_sq, FT_def, this, SchwartzMap.fourier_lineDerivOp_eq, SchwartzMap.smul_apply, SchwartzMap.smulLeftCLM_apply_apply t]
  --> ⊢ ‖(2 * ↑π * Complex.I) • inner ℝ ξ (ev3 k) • (𝓕 ((SchwartzMap.postcompCLM Complex.ofRealCLM) f)) ξ‖ ^ 2 = 4 * π ^ 2 * ξ.ofLp k ^ 2 * ‖(𝓕 ((SchwartzMap.postcompCLM Complex.ofRealCLM) f)) ξ‖ ^ 2
  simp [ev3, EuclideanSpace.inner_single_right, mul_pow]; /-> ⊢ 2 ^ 2 * π ^ 2 * (ξ.ofLp k ^ 2 * …) = 4 * π ^ 2 * ξ.ofLp k ^ 2 * ‖(𝓕 ((SchwartzMap.postcompCLM Complex.ofRealCLM) f)) ξ‖ ^ 2 -/ ring

def KG (s : ℝ) : Bil SF := md.compr₂ (S (G (4 * π ^ 2 * s) 0))
theorem KG_symm (s f g) : KG s f g = KG s g f := by
  simp only [KG, LinearMap.compr₂_apply, S_def, md_apply, real_inner_comm]
def KF (c0 : ℝ) (n : ℕ) (c s : ℕ → ℝ) : Bil SF := c0 • S + ∑ j ∈ range n, c j • KG (s j)
theorem KF_def (c0 n c s f g) : KF c0 n c s f g = c0 * S f g + ∑ j ∈ range n, c j * KG (s j) f g := by simp [KF]

/-- An upper bound on the free Green's function. -/
theorem green {α δ c0 : ℝ} (hα : 0 ≤ α) (hδ : 0 < δ) {n} {c s : ℕ → ℝ} (hs : ∀ j, 0 < s j)
    (h : ∀ u, 0 ≤ u → 1 ≤ (α / 2 * u + δ) * (c0 + ∑ j ∈ range n, c j * exp (-s j * u))) (f η : SF) :
    2 * S f η - KF c0 n c s f f ≤ α * T η η + δ * S η η := by
  have a := (((md_has (f + η)).sub (md_has f)).sub (md_has η)).sub (((md_has f).mul c0).add
    (HasI.sum (range n) fun j => (S_has (G (4 * π ^ 2 * s j) 0) (md f f)).mul (c j)))
  --> a : HasI (fun x => ((md (f + η)) (f + η)) x - ((md f) f) x - ((md η) η) x - (c0 * ((md f) f) x + ∑ i ∈ range n, c i * ((G (4 * π ^ 2 * s i) 0) x * ((md f) f) x))) ((S (f + η)) (f + η) - (S f) f - (S η) η - (c0 * (S f) f + ∑ i ∈ range n, c i * (S (G (4 * π ^ 2 * s i) 0)) ((md f) f)))
  have b := ((HasI.sum univ fun k => md_has (dd k η)).mul (α / 2)).add ((md_has η).mul δ)
  --> b : HasI (fun x => α / 2 * ∑ i, ((md ((dd i) η)) ((dd i) η)) x + δ * ((md η) η) x) (α / 2 * ∑ i, (S ((dd i) η)) ((dd i) η) + δ * (S η) η)
  have := a.le b fun ξ => ?_
  --> this : (S (f + η)) (f + η) - (S f) f - (S η) η - (c0 * (S f) f + ∑ i ∈ range n, c i * (S (G (4 * π ^ 2 * s i) 0)) ((md f) f)) ≤ α / 2 * ∑ i, (S ((dd i) η)) ((dd i) η) + δ * (S η) η
  · addl at this; rw [KF_def, T_def]; simp only [KG, LinearMap.compr₂_apply]; /-> this : (S f) f + (S η) f + ((S f) η + (S η) η) - (S f) f - (S η) η - … ≤ …  ⊢ 2 * (S f) η - (c0 * (S f) f + ∑ j ∈ range n, c j * (S (G (4 * π ^ 2 * s j) 0)) ((md f) f)) ≤ α * (1 / 2 * ∑ k, (S ((dd k) η)) ((dd k) η)) + δ * (S η) η -/ linarith [SP.symm f η]
  --> ξ : Space
  --> ⊢ ((md (f + η)) (f + η)) ξ - ((md f) f) ξ - ((md η) η) ξ - (c0 * ((md f) f) ξ + ∑ i ∈ range n, c i * ((G (4 * π ^ 2 * s i) 0) ξ * ((md f) f) ξ)) ≤ α / 2 * ∑ i, ((md ((dd i) η)) ((dd i) η)) ξ + δ * ((md η) η) ξ
  have u0 := d2_nn ξ 0
  --> u0 : 0 ≤ d2 ξ 0
  have k := h (4 * π ^ 2 * d2 ξ 0) (by positivity)
  --> k : 1 ≤ (α / 2 * (4 * π ^ 2 * d2 ξ 0) + δ) * (c0 + ∑ j ∈ range n, c j * rexp (-s j * (4 * π ^ 2 * d2 ξ 0)))
  have m : 0 < α / 2 * (4 * π ^ 2 * d2 ξ 0) + δ := by positivity
  have e1 : ∑ k, md (dd k η) (dd k η) ξ = 4 * π ^ 2 * d2 ξ 0 * md η η ξ := by simp [md_dd, d2, mul_sum, sum_mul]
  have e2 : ∀ j, G (4 * π ^ 2 * s j) 0 ξ = exp (-s j * (4 * π ^ 2 * d2 ξ 0)) := fun j => by
    --> j : ℕ  ⊢ (G (4 * π ^ 2 * s j) 0) ξ = rexp (-s j * (4 * π ^ 2 * d2 ξ 0))
    rw [G_apply (by have := hs j; positivity)]; congr 1; /-> ⊢ -(4 * π ^ 2 * s j) * d2 ξ 0 = -s j * (4 * π ^ 2 * d2 ξ 0) -/ ring
  rw [e1]; simp only [e2]
  --> ⊢ … - (c0 * ((md f) f) ξ + ∑ x ∈ range n, c x * (rexp (-s x * (4 * π ^ 2 * d2 ξ 0)) * ((md f) f) ξ)) ≤ α / 2 * (4 * π ^ 2 * d2 ξ 0 * ((md η) η) ξ) + δ * ((md η) η) ξ
  generalize 4 * π ^ 2 * d2 ξ 0 = u at *
  --> u : ℝ;  k : 1 ≤ (α / 2 * u + δ) * (c0 + ∑ j ∈ range n, c j * rexp (-s j * u));  m : 0 < α / 2 * u + δ
  --> e1 : ∑ k, ((md ((dd k) η)) ((dd k) η)) ξ = u * ((md η) η) ξ
  --> e2 : ∀ (j : ℕ), (G (4 * π ^ 2 * s j) 0) ξ = rexp (-s j * u)
  --> ⊢ … - (c0 * ((md f) f) ξ + ∑ x ∈ range n, c x * (rexp (-s x * u) * ((md f) f) ξ)) ≤ α / 2 * (u * ((md η) η) ξ) + δ * ((md η) η) ξ
  simp only [← mul_assoc, ← sum_mul, md_apply, map_add FT, SchwartzMap.add_apply, real_inner_self_eq_norm_sq, norm_add_sq_real]
  --> ⊢ ‖(FT f) ξ‖ ^ 2 + 2 * inner ℝ ((FT f) ξ) ((FT η) ξ) + ‖(FT η) ξ‖ ^ 2 - ‖(FT f) ξ‖ ^ 2 - ‖(FT η) ξ‖ ^ 2 - (c0 * ‖(FT f) ξ‖ ^ 2 + (∑ i ∈ range n, c i * rexp (-s i * u)) * ‖(FT f) ξ‖ ^ 2) ≤ α / 2 * u * ‖(FT η) ξ‖ ^ 2 + δ * ‖(FT η) ξ‖ ^ 2
  generalize ∑ j ∈ range n, c j * exp (-s j * u) = K at *
  --> K : ℝ;  k : 1 ≤ (α / 2 * u + δ) * (c0 + K)  ⊢ … - (c0 * ‖(FT f) ξ‖ ^ 2 + K * ‖(FT f) ξ‖ ^ 2) ≤ …
  have cs := real_inner_le_norm (FT f ξ) (FT η ξ)
  --> cs : inner ℝ ((FT f) ξ) ((FT η) ξ) ≤ ‖(FT f) ξ‖ * ‖(FT η) ξ‖
  refine le_of_mul_le_mul_left ?_ m
  --> ⊢ (α / 2 * u + δ) * (… - …) ≤ (α / 2 * u + δ) * (α / 2 * u * ‖(FT η) ξ‖ ^ 2 + δ * ‖(FT η) ξ‖ ^ 2)
  linarith [sq_nonneg (‖FT f ξ‖ - (α / 2 * u + δ) * ‖FT η ξ‖), mul_le_mul_of_nonneg_left cs m.le, mul_le_mul_of_nonneg_left k (sq_nonneg ‖FT f ξ‖)]

theorem cgauss {a : ℝ} (ha : 0 < a) (w : Space) : ∫ v : Space, Complex.exp (-(a : ℂ) * ‖v‖ ^ 2 + -2 * π * Complex.I * inner ℝ w v) =
    (√(π / a) ^ 3 * exp (-(π ^ 2 / a) * ‖w‖ ^ 2) : ℝ) := by
  rw [GaussianFourier.integral_cexp_neg_mul_sq_norm_add (by simpa), Complex.ofReal_mul]; congr 1
  --> ⊢ (↑π / ↑a) ^ (↑(Module.finrank ℝ Space) / 2) = ↑(√(π / a) ^ 3)
  · rw [sqrt_eq_rpow, ← rpow_mul_natCast (by positivity), Complex.ofReal_cpow (by positivity)]; simp; /-> ⊢ (↑π / ↑a) ^ (3 / 2) = (↑π / ↑a) ^ (2⁻¹ * 3) -/ norm_num
  --> ⊢ Complex.exp ((-2 * ↑π * Complex.I) ^ 2 * ↑‖w‖ ^ 2 / (4 * ↑a)) = ↑(rexp (-(π ^ 2 / a) * ‖w‖ ^ 2))
  · push_cast; congr 1; simp only [mul_pow, Complex.I_sq]; /-> ⊢ (-2) ^ 2 * ↑π ^ 2 * -1 * ↑‖w‖ ^ 2 / (4 * ↑a) = -(↑π ^ 2 / ↑a) * ↑‖w‖ ^ 2 -/ ring

theorem FT_G {a} (ha : 0 < a) (A ξ) : FT (G a A) ξ =
    Complex.exp (-2 * π * Complex.I * inner ℝ A ξ) * (√(π / a) ^ 3 * exp (-(π ^ 2 / a) * ‖ξ‖ ^ 2) : ℝ) := by
  rw [FT_def, SchwartzMap.fourier_coe, Real.fourier_eq', ← cgauss ha, ← integral_const_mul, ← integral_add_right_eq_self _ A]
  --> ⊢ ∫ (x : Space), Complex.exp (↑(-2 * π * inner ℝ (x + A) ξ) * Complex.I) • ((SchwartzMap.postcompCLM Complex.ofRealCLM) (G a A)) (x + A) ∂volume = ∫ (a_1 : Space), … * Complex.exp (-↑a * ↑‖a_1‖ ^ 2 + -2 * ↑π * Complex.I * ↑(inner ℝ ξ a_1))
  congr 1; funext v
  --> v : Space
  --> ⊢ Complex.exp (↑(-2 * π * inner ℝ (v + A) ξ) * Complex.I) • … (v + A) = … * Complex.exp (-↑a * ↑‖v‖ ^ 2 + -2 * ↑π * Complex.I * ↑(inner ℝ ξ v))
  simp [G_apply ha, d2_eq, ← Complex.exp_add, inner_add_left, real_inner_comm v ξ]; congr 1; /-> ⊢ -(2 * ↑π * (↑(inner ℝ v ξ) + ↑(inner ℝ A ξ)) * Complex.I) + -(↑a * ↑‖v‖ ^ 2) = -(2 * ↑π * Complex.I * ↑(inner ℝ A ξ)) + (-(↑a * ↑‖v‖ ^ 2) + -(2 * ↑π * Complex.I * ↑(inner ℝ v ξ))) -/ ring

def k1 (a A b B s : ℝ) : ℝ := √(π / (a + b + 4 * s * a * b)) * exp (-(a * b / (a + b + 4 * s * a * b)) * (A - B) ^ 2)
theorem KG_G {a b s} (ha : 0 < a) (hb : 0 < b) (hs : 0 < s) (A B) : KG s (G a A) (G b B) = ∏ k, k1 a (A k) b (B k) s := by
  let σ := 4 * π ^ 2 * s + π ^ 2 / a + π ^ 2 / b
  have hσ : 0 < σ := by positivity
  have e : ∀ ξ, G (4 * π ^ 2 * s) 0 ξ * md (G a A) (G b B) ξ = √(π / a) ^ 3 * √(π / b) ^ 3 *
      RCLike.re (Complex.exp (-(σ : ℂ) * ‖ξ‖ ^ 2 + -2 * π * Complex.I * inner ℝ (B - A) ξ)) := fun ξ => by
    --> ξ : Space
    --> ⊢ (G (4 * π ^ 2 * s) 0) ξ * ((md (G a A)) (G b B)) ξ = √(π / a) ^ 3 * √(π / b) ^ 3 * RCLike.re (Complex.exp (-↑σ * ↑‖ξ‖ ^ 2 + -2 * ↑π * Complex.I * ↑(inner ℝ (B - A) ξ)))
    rw [G_apply (by positivity), md_apply, FT_G ha, FT_G hb, Complex.inner, RCLike.re_to_complex, ← Complex.re_ofReal_mul, ← Complex.re_ofReal_mul]
    --> ⊢ (↑(rexp (-(4 * π ^ 2 * s) * d2 ξ 0)) * (Complex.exp (-2 * ↑π * Complex.I * ↑(inner ℝ B ξ)) * ↑(√(π / b) ^ 3 * rexp (-(π ^ 2 / b) * ‖ξ‖ ^ 2)) * (starRingEnd ℂ) (Complex.exp (-2 * ↑π * Complex.I * ↑(inner ℝ A ξ)) * ↑(√(π / a) ^ 3 * rexp (-(π ^ 2 / a) * ‖ξ‖ ^ 2))))).re = (↑(√(π / a) ^ 3 * √(π / b) ^ 3) * Complex.exp …).re
    congr 1
    --> ⊢ ↑(rexp (-(4 * π ^ 2 * s) * d2 ξ 0)) * … = ↑(√(π / a) ^ 3 * √(π / b) ^ 3) * …
    simp only [map_mul, Complex.conj_ofReal, ← Complex.exp_conj, map_neg, Complex.conj_I, map_ofNat, d2_eq, sub_zero, inner_sub_left, σ]
    --> ⊢ ↑(rexp (-(4 * π ^ 2 * s) * ‖ξ‖ ^ 2)) * (… * (Complex.exp (-2 * ↑π * -Complex.I * ↑(inner ℝ A ξ)) * …)) = ↑(√(π / a) ^ 3 * √(π / b) ^ 3) * Complex.exp (-↑(4 * π ^ 2 * s + π ^ 2 / a + π ^ 2 / b) * ↑‖ξ‖ ^ 2 + -2 * ↑π * Complex.I * ↑(inner ℝ B ξ - inner ℝ A ξ))
    push_cast; simp only [neg_add, add_mul, sub_eq_add_neg, mul_add, Complex.exp_add, mul_neg, neg_mul, neg_neg]; ring
  simp only [KG, LinearMap.compr₂_apply, S_def, e]
  --> ⊢ ∫ (x : Space), √(π / a) ^ 3 * √(π / b) ^ 3 * RCLike.re (Complex.exp (-↑σ * ↑‖x‖ ^ 2 + -2 * ↑π * Complex.I * ↑(inner ℝ (B - A) x))) = ∏ x, k1 a (A.ofLp x) b (B.ofLp x) s
  rw [integral_const_mul, integral_re (GaussianFourier.integrable_cexp_neg_mul_sq_norm_add (by simpa) _ _), cgauss hσ, RCLike.re_to_complex, Complex.ofReal_re]
  --> ⊢ √(π / a) ^ 3 * √(π / b) ^ 3 * (√(π / σ) ^ 3 * rexp (-(π ^ 2 / σ) * ‖B - A‖ ^ 2)) = ∏ x, k1 a (A.ofLp x) b (B.ofLp x) s
  simp only [k1, prod_mul_distrib, ← exp_d2, prod_const, card_univ, Fintype.card_fin]
  --> ⊢ … = √(π / (a + b + 4 * s * a * b)) ^ 3 * rexp (-(a * b / (a + b + 4 * s * a * b)) * d2 A B)
  rw [← mul_assoc, ← mul_pow, ← mul_pow, ← sqrt_mul (by positivity), ← sqrt_mul (by positivity), d2_comm, d2_eq]
  --> ⊢ √(π / a * (π / b) * (π / σ)) ^ 3 * rexp (-(π ^ 2 / σ) * ‖B - A‖ ^ 2) = √(π / (a + b + 4 * s * a * b)) ^ 3 * rexp (-(a * b / (a + b + 4 * s * a * b)) * ‖B - A‖ ^ 2)
  congr 3 <;> simp only [σ] <;> field_simp <;> ring
end HP
end

noncomputable section
namespace HP
open MeasureTheory Finset Real

theorem w_int {a : ℝ} (ha : 0 < a) : Integrable fun x : ℝ => exp (-a * x ^ 2) := integrable_exp_neg_mul_sq ha

theorem poin0 {a : ℝ} (ha : 0 < a) {f f' : ℝ → ℝ} (d : ∀ x, HasDerivAt f (f' x) x) (c : Continuous f') (b : Bd f) (b' : Bd f') :
    0 ≤ ∫ x, (f' x ^ 2 - 2 * a * (f x - f 0) ^ 2) * exp (-a * x ^ 2) := by
  have cf : Continuous f := continuous_iff_continuousAt.2 fun x => (d x).continuousAt
  have i := (b'.sq.sub ((Bd.const (2 * a)).mul (b.sub (.const (f 0))).sq)).mul_int (w_int ha)
  --> i : Integrable (fun x => (f' x ^ 2 - 2 * a * (f x - f 0) ^ 2) * rexp (-a * x ^ 2)) volume
  let H (x : ℝ) := exp (-a * x ^ 2) * (f x - f 0) ^ 2 / x
  have cH : Continuous H := by
    have cd : Continuous (dslope f 0) := continuousOn_univ.1 ((continuousOn_dslope Filter.univ_mem).2 ⟨cf.continuousOn, (d 0).differentiableAt⟩)
    refine Continuous.congr (f := fun x => exp (-a * x ^ 2) * (f x - f 0) * dslope f 0 x) (by fun_prop) fun x => ?_
    --> x : ℝ  ⊢ rexp (-a * x ^ 2) * (f x - f 0) * dslope f 0 x = H x
    by_cases e : x = 0
    --> e : x = 0
    · simp [e, H]
    --> e : ¬x = 0
    · simp only [H, dslope_of_ne _ e, slope_def_field]; /-> ⊢ rexp (-a * x ^ 2) * (f x - f 0) * ((f x - f 0) / (x - 0)) = rexp (-a * x ^ 2) * (f x - f 0) ^ 2 / x -/ ring
  have k : ∀ l r, l ≤ r → (0 : ℝ) ∉ Set.Ioo l r → H r - H l ≤ ∫ x in l..r, (f' x ^ 2 - 2 * a * (f x - f 0) ^ 2) * exp (-a * x ^ 2) := fun l r h z => by
    --> l r : ℝ;  h : l ≤ r;  z : 0 ∉ Set.Ioo l r
    --> ⊢ H r - H l ≤ ∫ (x : ℝ) in l..r, (f' x ^ 2 - 2 * a * (f x - f 0) ^ 2) * rexp (-a * x ^ 2)
    refine intervalIntegral.sub_le_integral_of_hasDeriv_right_of_le h cH.continuousOn
      (g' := fun x => (f' x ^ 2 - 2 * a * (f x - f 0) ^ 2) * exp (-a * x ^ 2) - (f' x - (f x - f 0) / x) ^ 2 * exp (-a * x ^ 2))
      (fun x hx => HasDerivAt.hasDerivWithinAt ?_) i.integrableOn fun x _ => sub_le_self _ (by positivity)
    --> x : ℝ;  hx : x ∈ Set.Ioo l r  ⊢ HasDerivAt H (… - (f' x - (f x - f 0) / x) ^ 2 * rexp (-a * x ^ 2)) x
    have e : x ≠ 0 := fun e => z (e ▸ hx)
    exact (((((hasDerivAt_id' x).fun_pow 2).const_mul (-a)).exp.fun_mul (((d x).sub_const (f 0)).fun_pow 2)).fun_div (hasDerivAt_id' x) e).congr_deriv
      (by norm_num; field_simp; /-> ⊢ (f x - f 0) * (x * 2 * (-(a * x * (f x - f 0)) + f' x) - (f x - f 0)) = x ^ 2 * (f' x ^ 2 - a * 2 * (f x - f 0) ^ 2) - (x * f' x - (f x - f 0)) ^ 2 -/ ring)
  refine ge_of_tendsto (intervalIntegral_tendsto_integral i Filter.tendsto_neg_atTop_atBot Filter.tendsto_id) ((Filter.eventually_ge_atTop (0 : ℝ)).mono fun R hR => ?_)
  --> R : ℝ;  hR : 0 ≤ R
  --> ⊢ 0 ≤ ∫ (x : ℝ) in -R..id R, (f' x ^ 2 - 2 * a * (f x - f 0) ^ 2) * rexp (-a * x ^ 2)
  rw [id, ← intervalIntegral.integral_add_adjacent_intervals (b := 0) i.intervalIntegrable i.intervalIntegrable]
  --> ⊢ 0 ≤ (∫ (x : ℝ) in -R..0, …) + ∫ (x : ℝ) in 0..R, (f' x ^ 2 - 2 * a * (f x - f 0) ^ 2) * rexp (-a * x ^ 2)
  have h1 : 0 ≤ H R := by positivity
  have h2 : H (-R) ≤ 0 := div_nonpos_of_nonneg_of_nonpos (by positivity) (by linarith)
  linarith [k (-R) 0 (by linarith) (by simp), k 0 R hR (by simp)]

section
variable {α β : Type*} [MeasureSpace α] [MeasureSpace β] {μ : Measure α} {ν : Measure β} [IsProbabilityMeasure μ] [IsProbabilityMeasure ν]
def Poi (μ : Measure α) (f D : α → ℝ) : Prop := ∫ x, f x ^ 2 ∂μ ≤ (∫ x, f x ∂μ) ^ 2 + ∫ x, D x ∂μ
theorem var_eq {f : α → ℝ} (b : Bd f) (c : ℝ) : ∫ x, (f x - c) ^ 2 ∂μ = ∫ x, f x ^ 2 ∂μ - 2 * (∫ x, f x ∂μ) * c + c ^ 2 := by
  have := ((Bd.const 2).mul b).mul (.const c)
  --> this : Bd fun x => 2 * f x * c
  simp only [sub_sq]; rw [integral_add ((b.sq.sub this).int μ) (integrable_const _), integral_sub (b.sq.int μ) (this.int μ)]
  --> ⊢ ∫ (a : α), f a ^ 2 ∂μ - ∫ (a : α), 2 * f a * c ∂μ + ∫ (a : α), c ^ 2 ∂μ = …
  simp [integral_mul_const, integral_const_mul]
theorem Bd.avg {f : α × β → ℝ} (b : Bd f) : Bd fun x => ∫ y, f (x, y) ∂ν := by
  obtain ⟨m, C, _, h⟩ := b
  --> m : Measurable f;  C : ℝ;  left✝ : 0 ≤ C;  h : ∀ (y : α × β), |f y| ≤ C * (fun x => 1) y
  exact .of m.stronglyMeasurable.integral_prod_right'.measurable _ fun x => norm_integral_le_of_norm_le_const (μ := ν) (f := fun y => f (x, y)) (.of_forall fun y => h (x, y))

theorem poi_prod {f D E : α × β → ℝ} (b : Bd f) (bD : Bd D) (bE : Bd E) (h : ∀ y, Poi μ (fun x => f (x, y)) fun x => D (x, y))
    (k : ∀ x, Poi ν (fun y => f (x, y)) fun y => E (x, y)) : Poi (μ.prod ν) f fun p => D p + E p := by
  have ba := b.avg (ν := ν)
  --> ba : Bd fun x => ∫ (y : β), f (x, y) ∂ν
  have bb : Bd fun y => ∫ x, f (x, y) ∂μ := (b.cmp Prod.swap).avg (ν := μ)
  have bg := (b.sub (bb.cmp Prod.snd)).sq
  --> bg : Bd fun x => (f x - ∫ (x_1 : α), f (x_1, x.2) ∂μ) ^ 2
  have h1 := integral_mono ((b.sq.avg (ν := ν)).int μ) ((ba.sq.add (bE.avg (ν := ν))).int μ) k
  --> h1 : ∫ (x : α), ∫ (y : β), f (x, y) ^ 2 ∂ν ∂μ ≤ ∫ (x : α), (∫ (y : β), f (x, y) ∂ν) ^ 2 + ∫ (y : β), E (x, y) ∂ν ∂μ
  rw [integral_add (ba.sq.int μ) (bE.avg.int μ), ← integral_prod _ (bE.int _), ← integral_prod _ (b.sq.int _)] at h1
  --> h1 : ∫ (z : α × β), f z ^ 2 ∂μ.prod ν ≤ ∫ (a : α), (∫ (y : β), f (a, y) ∂ν) ^ 2 ∂μ + ∫ (z : α × β), E z ∂μ.prod ν
  have h2 := integral_mono ((ba.sub (.const (∫ p, f p ∂μ.prod ν))).sq.int μ) ((bg.avg (ν := ν)).int μ) fun x => by
    --> x : α
    --> ⊢ (∫ (y : β), f (x, y) ∂ν - ∫ (p : α × β), f p ∂μ.prod ν) ^ 2 ≤ ∫ (y : β), (f (x, y) - ∫ (x_1 : α), f (x_1, (x, y).2) ∂μ) ^ 2 ∂ν
    have bx := b.cmp (Prod.mk x)
    --> bx : Bd fun x_1 => f (x, x_1)
    have := (integral_nonneg (μ := ν) fun y => sq_nonneg _).trans_eq (var_eq (bx.sub bb) (∫ y, (f (x, y) - ∫ x, f (x, y) ∂μ) ∂ν))
    --> this : 0 ≤ ∫ (x_1 : β), (f (x, x_1) - ∫ (x : α), f (x, x_1) ∂μ) ^ 2 ∂ν - (2 * ∫ (x_1 : β), f (x, x_1) - ∫ (x : α), f (x, x_1) ∂μ ∂ν) * ∫ (y : β), f (x, y) - ∫ (x : α), f (x, y) ∂μ ∂ν + (∫ (y : β), f (x, y) - ∫ (x : α), f (x, y) ∂μ ∂ν) ^ 2
    rw [integral_sub (bx.int ν) (bb.int ν), ← integral_prod_symm _ (b.int _)] at this
    --> this : 0 ≤ … - 2 * (∫ (a : β), f (x, a) ∂ν - ∫ (z : α × β), f z ∂μ.prod ν) * (∫ (a : β), f (x, a) ∂ν - ∫ (z : α × β), f z ∂μ.prod ν) + (∫ (a : β), f (x, a) ∂ν - ∫ (z : α × β), f z ∂μ.prod ν) ^ 2
    dsimp only; /-> ⊢ … ≤ ∫ (y : β), (f (x, y) - ∫ (x : α), f (x, y) ∂μ) ^ 2 ∂ν -/ linarith
  --> h2 : ∫ (x : α), (∫ (y : β), f (x, y) ∂ν - ∫ (p : α × β), f p ∂μ.prod ν) ^ 2 ∂μ ≤ ∫ (x : α), ∫ (y : β), (f (x, y) - ∫ (x_1 : α), f (x_1, (x, y).2) ∂μ) ^ 2 ∂ν ∂μ
  rw [var_eq ba, ← integral_prod _ (b.int _), ← integral_prod _ (bg.int _)] at h2
  --> h2 : ∫ (x : α), (∫ (y : β), f (x, y) ∂ν) ^ 2 ∂μ - (2 * ∫ (z : α × β), f z ∂μ.prod ν) * ∫ (p : α × β), f p ∂μ.prod ν + (∫ (p : α × β), f p ∂μ.prod ν) ^ 2 ≤ ∫ (z : α × β), (f z - ∫ (x : α), f (x, z.2) ∂μ) ^ 2 ∂μ.prod ν
  have h3 := integral_mono (bg.int (μ.prod ν)).integral_prod_right (bD.int (μ.prod ν)).integral_prod_right fun y => by
    --> y : β  ⊢ ∫ (x : α), (f (x, y) - ∫ (x_1 : α), f (x_1, (x, y).2) ∂μ) ^ 2 ∂μ ≤ ∫ (x : α), D (x, y) ∂μ
    dsimp only; rw [var_eq (b.cmp fun x => (x, y))]; have := h y; unfold Poi at this; /-> this : ∫ (x : α), (fun x => f (x, y)) x ^ 2 ∂μ ≤ (∫ (x : α), (fun x => f (x, y)) x ∂μ) ^ 2 + ∫ (x : α), (fun x => D (x, y)) x ∂μ  ⊢ ∫ (x : α), f (x, y) ^ 2 ∂μ - (2 * ∫ (x : α), f (x, y) ∂μ) * ∫ (x : α), f (x, y) ∂μ + (∫ (x : α), f (x, y) ∂μ) ^ 2 ≤ ∫ (x : α), D (x, y) ∂μ -/ linarith
  --> h3 : ∫ (x : β), ∫ (x_1 : α), (f (x_1, x) - ∫ (x_2 : α), f (x_2, (x_1, x).2) ∂μ) ^ 2 ∂μ ∂ν ≤ ∫ (x : β), ∫ (x_1 : α), D (x_1, x) ∂μ ∂ν
  rw [← integral_prod_symm _ (bg.int _), ← integral_prod_symm _ (bD.int _)] at h3
  --> h3 : ∫ (z : α × β), (f z - ∫ (x : α), f (x, z.2) ∂μ) ^ 2 ∂μ.prod ν ≤ ∫ (z : α × β), D z ∂μ.prod ν
  rw [Poi, integral_add (bD.int _) (bE.int _)]; /-> ⊢ ∫ (x : α × β), f x ^ 2 ∂μ.prod ν ≤ (∫ (x : α × β), f x ∂μ.prod ν) ^ 2 + (∫ (a : α × β), D a ∂μ.prod ν + ∫ (a : α × β), E a ∂μ.prod ν) -/ linarith

def Rep (μ : Measure α) (w : α → ℝ) : Prop := ∀ F, Bd F → HasI (fun x => F x * w x) (∫ x, F x ∂μ)
theorem Rep.prod [SFinite (volume : Measure α)] [SFinite (volume : Measure β)] {w v} (h : Rep μ w) (k : Rep ν v) :
    Rep (μ.prod ν) fun p => w p.1 * v p.2 := fun F b => by
  --> ⊢ HasI (fun x => F x * (fun p => w p.1 * v p.2) x) (∫ (x : α × β), F x ∂μ.prod ν)
  have i := b.mul_int (Integrable.mul_prod (f := w) (g := v) (μ := volume) (ν := volume) (by simpa using (h _ (.const 1)).1) (by simpa using (k _ (.const 1)).1))
  --> i : Integrable (fun x => F x * (w x.1 * v x.2)) (volume.prod volume)
  refine ⟨i, (integral_prod _ i).trans ?_⟩
  --> ⊢ ∫ (x : α) (y : β), F (x, y) * (w (x, y).1 * v (x, y).2) = ∫ (x : α × β), F x ∂μ.prod ν
  rw [integral_prod _ (b.int _), ← (h _ b.avg).2]; congr 1; funext x
  --> x : α  ⊢ ∫ (y : β), F (x, y) * (w (x, y).1 * v (x, y).2) = (∫ (y : β), F (x, y) ∂ν) * w x
  rw [← (k _ (b.cmp (Prod.mk x))).2, ← integral_mul_const]; congr 1; funext y; /-> y : β  ⊢ F (x, y) * (w (x, y).1 * v (x, y).2) = F (x, y) * v y * w x -/ ring
end

theorem poincare {a} (ha : 0 < a) (A) (f : SF) : S (G a A) (sm f f) ≤
    S (G a A) f ^ 2 / √(π / a) ^ 3 + 1 / (2 * a) * ∑ k, S (G a A) (sm (dd k f) (dd k f)) := by
  have Z : 0 < √(π / a) := by positivity
  let w (x : ℝ) := exp (-a * x ^ 2) / √(π / a)
  have w0 : ∀ x, 0 ≤ w x := fun x => by positivity
  have wi : Integrable w := (w_int ha).div_const _
  obtain ⟨μ, _, r⟩ : ∃ μ : Measure ℝ, IsProbabilityMeasure μ ∧ Rep μ w := by
    refine ⟨volume.withDensity fun x => .ofReal (w x), ⟨?_⟩, fun F b => ⟨b.mul_int wi, ?_⟩⟩
    --> ⊢ (volume.withDensity fun x => ENNReal.ofReal (w x)) Set.univ = 1
    · rw [withDensity_apply _ .univ, Measure.restrict_univ, ← ofReal_integral_eq_lintegral_ofReal wi (.of_forall w0), integral_div, integral_gaussian, div_self Z.ne']; /-> ⊢ ENNReal.ofReal 1 = 1 -/ simp
    --> F : ℝ → ℝ;  b : Bd F
    --> ⊢ ∫ (x : ℝ), F x * w x = ∫ (x : ℝ), F x ∂volume.withDensity fun x => ENNReal.ofReal (w x)
    · rw [integral_withDensity_eq_integral_toReal_smul (by fun_prop) (by simp)]; /-> ⊢ ∫ (x : ℝ), F x * w x = ∫ (x : ℝ), (ENNReal.ofReal (w x)).toReal • F x -/ simp [w0, mul_comm]
  have p1 : ∀ k x, Poi μ (fun t => f (x + t • ev3 k)) fun t => 1 / (2 * a) * dd k f (x + t • ev3 k) ^ 2 := fun k x => by
    --> k : Fin 3;  x : Space
    --> ⊢ Poi μ (fun t => f (x + t • ev3 k)) fun t => 1 / (2 * a) * ((dd k) f) (x + t • ev3 k) ^ 2
    have b := (sf_bd f).cmp fun t : ℝ => x + t • ev3 k
    --> b : Bd fun x_1 => f (x + x_1 • ev3 k)
    have b' := (sf_bd (dd k f)).cmp fun t : ℝ => x + t • ev3 k
    --> b' : Bd fun x_1 => ((dd k) f) (x + x_1 • ev3 k)
    have b2 := (Bd.const (2 * a)).mul (b.sub (.const (f (x + (0 : ℝ) • ev3 k)))).sq
    --> b2 : Bd fun x_1 => 2 * a * (f (x + x_1 • ev3 k) - f (x + 0 • ev3 k)) ^ 2
    have := div_nonneg (poin0 ha (dd_line k f x) (by fun_prop) b b') Z.le
    --> this : 0 ≤ (∫ (x_1 : ℝ), (((dd k) f) (x + x_1 • ev3 k) ^ 2 - 2 * a * (f (x + x_1 • ev3 k) - f (x + 0 • ev3 k)) ^ 2) * rexp (-a * x_1 ^ 2)) / √(π / a)
    simp only [← integral_div, mul_div_assoc] at this
    --> this : 0 ≤ ∫ (a_1 : ℝ), (((dd k) f) (x + a_1 • ev3 k) ^ 2 - 2 * a * (f (x + a_1 • ev3 k) - f (x + 0 • ev3 k)) ^ 2) * (rexp (-a * a_1 ^ 2) / √(π / a))
    rw [(r _ (b'.sq.sub b2)).2, integral_sub (b'.sq.int μ) (b2.int μ), integral_const_mul, var_eq b, sub_nonneg, ← le_div_iff₀' (by positivity)] at this
    --> this : ∫ (x_1 : ℝ), f (x + x_1 • ev3 k) ^ 2 ∂μ - (2 * ∫ (x_1 : ℝ), f (x + x_1 • ev3 k) ∂μ) * f (x + 0 • ev3 k) + f (x + 0 • ev3 k) ^ 2 ≤ (∫ (a : ℝ), ((dd k) f) (x + a • ev3 k) ^ 2 ∂μ) / (2 * a)
    rw [Poi, integral_const_mul, one_div_mul_eq_div]
    --> ⊢ ∫ (x_1 : ℝ), f (x + x_1 • ev3 k) ^ 2 ∂μ ≤ (∫ (x_1 : ℝ), f (x + x_1 • ev3 k) ∂μ) ^ 2 + (∫ (a : ℝ), ((dd k) f) (x + a • ev3 k) ^ 2 ∂μ) / (2 * a)
    linarith [sq_nonneg (∫ t, f (x + t • ev3 k) ∂μ - f (x + (0 : ℝ) • ev3 k))]
  let e : ℝ × ℝ × ℝ ≃ᵐ Space := (((MeasurableEquiv.refl ℝ).prodCongr MeasurableEquiv.finTwoArrow.symm).trans
    (MeasurableEquiv.piFinSuccAbove (fun _ : Fin 3 => ℝ) 0).symm).trans ((MeasurableEquiv.toLp 2 _).trans (MeasurableEquiv.addLeft A))
  have m : MeasurePreserving e := (((MeasurePreserving.id volume).prod (volume_preserving_finTwoArrow ℝ).symm).trans (e := (MeasurableEquiv.refl ℝ).prodCongr MeasurableEquiv.finTwoArrow.symm)
    (volume_preserving_piFinSuccAbove (fun _ : Fin 3 => ℝ) 0).symm).trans ((measurePreserving_add_left volume A).comp (PiLp.volume_preserving_toLp (Fin 3)))
  have ee : ∀ x y z, e (x, y, z) = A + x • ev3 0 + y • ev3 1 + z • ev3 2 := fun x y z => by
    --> x y z : ℝ  ⊢ e (x, y, z) = A + x • ev3 0 + y • ev3 1 + z • ev3 2
    have : e (x, y, z) = A + !₂[x, y, z] := by ext i; /-> i : Fin 3  ⊢ (e (x, y, z)).ofLp i = (A + !₂[x, y, z]).ofLp i -/ fin_cases i <;> rfl
    rw [this]; ext i; /-> i : Fin 3  ⊢ (A + !₂[x, y, z]).ofLp i = (A + x • ev3 0 + y • ev3 1 + z • ev3 2).ofLp i -/ fin_cases i <;> simp [ev3]
  clear_value e
  have b := (sf_bd f).cmp e e.measurable
  --> b : Bd fun x => f (e x)
  have bD := fun k => (Bd.const (1 / (2 * a))).mul ((sf_bd (dd k f)).cmp e e.measurable).sq
  --> bD : ∀ (k : Fin 3), Bd fun x => 1 / (2 * a) * ((dd k) f) (e x) ^ 2
  have P := poi_prod (μ := μ) (ν := μ.prod μ) b (bD 0) ((bD 1).add (bD 2))
    (fun ⟨y, z⟩ => by simpa only [ee, add_right_comm _ (_ • ev3 0)] using p1 0 (A + y • ev3 1 + z • ev3 2))
    fun x => poi_prod (b.cmp (Prod.mk x)) ((bD 1).cmp (Prod.mk x)) ((bD 2).cmp (Prod.mk x))
      (fun z => by simpa only [ee, add_right_comm _ (_ • ev3 1)] using p1 1 (A + x • ev3 0 + z • ev3 2))
      fun y => by simpa only [ee] using p1 2 (A + x • ev3 0 + y • ev3 1)
  --> P : Poi (μ.prod (μ.prod μ)) (fun x => f (e x)) fun p => 1 / (2 * a) * ((dd 0) f) (e p) ^ 2 + (1 / (2 * a) * ((dd 1) f) (e p) ^ 2 + 1 / (2 * a) * ((dd 2) f) (e p) ^ 2)
  have R : ∀ g : SF, ∫ p, g (e p) ∂μ.prod (μ.prod μ) = S (G a A) g / √(π / a) ^ 3 := fun g => by
    --> g : SF  ⊢ ∫ (p : ℝ × ℝ × ℝ), g (e p) ∂μ.prod (μ.prod μ) = (S (G a A)) g / √(π / a) ^ 3
    rw [← (r.prod (r.prod r) _ ((sf_bd g).cmp e e.measurable)).2, S_def, ← integral_div, ← m.integral_comp']; congr 1; funext ⟨x, y, z⟩
    --> x y z : ℝ
    --> ⊢ g (e (x, y, z)) * (fun p => w p.1 * (w p.2.1 * w p.2.2)) (x, y, z) = (G a A) (e (x, y, z)) * g (e (x, y, z)) / √(π / a) ^ 3
    rw [G_apply ha, exp_d2]; simp [ee, Fin.prod_univ_three, ev3, w]; /-> ⊢ g (A + x • EuclideanSpace.single 0 1 + y • EuclideanSpace.single 1 1 + z • EuclideanSpace.single 2 1) * (rexp (-(a * x ^ 2)) / √(π / a) * (rexp (-(a * y ^ 2)) / √(π / a) * (rexp (-(a * z ^ 2)) / √(π / a)))) = rexp (-(a * x ^ 2)) * rexp (-(a * y ^ 2)) * rexp (-(a * z ^ 2)) * g (A + x • EuclideanSpace.single 0 1 + y • EuclideanSpace.single 1 1 + z • EuclideanSpace.single 2 1) / √(π / a) ^ 3 -/ ring
  have R1 := R (sm f f)
  --> R1 : ∫ (p : ℝ × ℝ × ℝ), ((sm f) f) (e p) ∂μ.prod (μ.prod μ) = (S (G a A)) ((sm f) f) / √(π / a) ^ 3
  have R2 := R ((1 / (2 * a)) • ∑ k, sm (dd k f) (dd k f))
  --> R2 : ∫ (p : ℝ × ℝ × ℝ), ((1 / (2 * a)) • ∑ k, (sm ((dd k) f)) ((dd k) f)) (e p) ∂μ.prod (μ.prod μ) = (S (G a A)) ((1 / (2 * a)) • ∑ k, (sm ((dd k) f)) ((dd k) f)) / √(π / a) ^ 3
  simp only [Fin.sum_univ_three, SchwartzMap.smul_apply, SchwartzMap.add_apply, sm_apply, ← sq, smul_eq_mul, mul_add, map_smul, map_add, add_assoc] at R1 R2 ⊢
  --> R1 : ∫ (p : ℝ × ℝ × ℝ), f (e p) ^ 2 ∂μ.prod (μ.prod μ) = (S (G a A)) ((sm f) f) / √(π / a) ^ 3
  --> R2 : ∫ (p : ℝ × ℝ × ℝ), 1 / (2 * a) * ((dd 0) f) (e p) ^ 2 + (1 / (2 * a) * ((dd 1) f) (e p) ^ 2 + 1 / (2 * a) * ((dd 2) f) (e p) ^ 2) ∂μ.prod (μ.prod μ) = (1 / (2 * a) * (S (G a A)) ((sm ((dd 0) f)) ((dd 0) f)) + (1 / (2 * a) * (S (G a A)) ((sm ((dd 1) f)) ((dd 1) f)) + 1 / (2 * a) * (S (G a A)) ((sm ((dd 2) f)) ((dd 2) f)))) / √(π / a) ^ 3
  --> ⊢ (S (G a A)) ((sm f) f) ≤ (S (G a A)) f ^ 2 / √(π / a) ^ 3 + (1 / (2 * a) * (S (G a A)) ((sm ((dd 0) f)) ((dd 0) f)) + (1 / (2 * a) * (S (G a A)) ((sm ((dd 1) f)) ((dd 1) f)) + 1 / (2 * a) * (S (G a A)) ((sm ((dd 2) f)) ((dd 2) f))))
  rw [Poi, R1, R2, R, div_le_iff₀ (by positivity)] at P
  --> P : (S (G a A)) ((sm f) f) ≤ (((S (G a A)) f / √(π / a) ^ 3) ^ 2 + (1 / (2 * a) * (S (G a A)) ((sm ((dd 0) f)) ((dd 0) f)) + (1 / (2 * a) * (S (G a A)) ((sm ((dd 1) f)) ((dd 1) f)) + 1 / (2 * a) * (S (G a A)) ((sm ((dd 2) f)) ((dd 2) f)))) / √(π / a) ^ 3) * √(π / a) ^ 3
  exact P.trans_eq (by field_simp)

/-- A potential made of Gaussians is at most some kinetic energy plus a finite-rank form. -/
theorem poin_sum {n} {a c w : ℕ → ℝ} {A : ℕ → Space} {θ δ : ℝ} (ha : ∀ k, 0 < a k) (hc : ∀ k, 0 ≤ c k)
    (h1 : ∀ x, 0 ≤ θ + ∑ k ∈ range n, -(c k / a k) * exp (-a k * d2 x (A k)))
    (h2 : ∀ x, 0 ≤ δ + ∑ k ∈ range n, (c k - w k) * exp (-a k * d2 x (A k))) (f : SF) :
    ∑ k ∈ range n, w k * S (G (a k) (A k)) (sm f f) ≤
      θ * T f f + δ * S f f + ∑ k ∈ range n, c k * (S (G (a k) (A k)) f ^ 2 / √(π / a k) ^ 3) := by
  have p : ∀ (b : ℝ) (v : ℕ → ℝ), (∀ x, 0 ≤ b + ∑ k ∈ range n, v k * exp (-a k * d2 x (A k))) →
      ∀ g, 0 ≤ b * S g g + ∑ k ∈ range n, v k * S (G (a k) (A k)) (sm g g) := fun b v h g => by
    --> b : ℝ;  v : ℕ → ℝ;  h : ∀ (x : Space), 0 ≤ b + ∑ k ∈ range n, v k * rexp (-a k * d2 x (A k));  g : SF
    --> ⊢ 0 ≤ b * (S g) g + ∑ k ∈ range n, v k * (S (G (a k) (A k))) ((sm g) g)
    rw [← (((S_has g g).mul b).add (HasI.sum (range n) fun k => (S_has (G (a k) (A k)) (sm g g)).mul (v k))).2]
    --> ⊢ 0 ≤ ∫ (x : Space), b * (g x * g x) + ∑ i ∈ range n, v i * ((G (a i) (A i)) x * ((sm g) g) x)
    refine integral_nonneg fun x => (mul_nonneg (h x) (mul_self_nonneg (g x))).trans_eq ?_
    --> x : Space  ⊢ (b + ∑ k ∈ range n, v k * rexp (-a k * d2 x (A k))) * (g x * g x) = …
    simp only [G_apply (ha _), sm_apply, add_mul, sum_mul, mul_assoc]
  have q1 := fun k => p _ _ h1 (dd k f)
  --> q1 : ∀ (k : Fin 3), 0 ≤ θ * (S ((dd k) f)) ((dd k) f) + ∑ k_1 ∈ range n, -(c k_1 / a k_1) * (S (G (a k_1) (A k_1))) ((sm ((dd k) f)) ((dd k) f))
  have q2 := p _ _ h2 f
  --> q2 : 0 ≤ δ * (S f) f + ∑ k ∈ range n, (c k - w k) * (S (G (a k) (A k))) ((sm f) f)
  have q3 := sum_le_sum fun k (_ : k ∈ range n) => mul_le_mul_of_nonneg_left (poincare (ha k) (A k) f) (hc k)
  --> q3 : ∑ i ∈ range n, c i * (S (G (a i) (A i))) ((sm f) f) ≤ ∑ i ∈ range n, c i * ((S (G (a i) (A i))) f ^ 2 / √(π / a i) ^ 3 + 1 / (2 * a i) * ∑ k, (S (G (a i) (A i))) ((sm ((dd k) f)) ((dd k) f)))
  have e : ∀ k (x : ℝ), c k * (1 / (2 * a k) * x) = c k / a k * x / 2 := fun _ _ => by ring
  simp only [T_def, Fin.sum_univ_three, mul_add, sub_mul, neg_mul, sum_add_distrib, sum_sub_distrib, sum_neg_distrib, e, ← sum_div] at q1 q2 q3 ⊢
  --> q1 : ∀ (k : Fin 3), 0 ≤ θ * (S ((dd k) f)) ((dd k) f) + -∑ x ∈ range n, c x / a x * (S (G (a x) (A x))) ((sm ((dd k) f)) ((dd k) f))
  --> q2 : 0 ≤ δ * (S f) f + (∑ x ∈ range n, c x * (S (G (a x) (A x))) ((sm f) f) - ∑ x ∈ range n, w x * (S (G (a x) (A x))) ((sm f) f))
  --> q3 : … ≤ ∑ x ∈ range n, c x * ((S (G (a x) (A x))) f ^ 2 / √(π / a x) ^ 3) + ((∑ i ∈ range n, c i / a i * (S (G (a i) (A i))) ((sm ((dd 0) f)) ((dd 0) f))) / 2 + (∑ i ∈ range n, c i / a i * (S (G (a i) (A i))) ((sm ((dd 1) f)) ((dd 1) f))) / 2 + (∑ i ∈ range n, c i / a i * (S (G (a i) (A i))) ((sm ((dd 2) f)) ((dd 2) f))) / 2)
  --> ⊢ … ≤ θ * (1 / 2 * (S ((dd 0) f)) ((dd 0) f)) + θ * (1 / 2 * (S ((dd 1) f)) ((dd 1) f)) + θ * (1 / 2 * (S ((dd 2) f)) ((dd 2) f)) + δ * (S f) f + …
  linarith [q1 0, q1 1, q1 2]
end HP
end

noncomputable section
namespace HP
open Finset Real

theorem interp {f f' f'' : ℝ → ℝ} (d : ∀ x, HasDerivAt f (f' x) x) (d' : ∀ x, HasDerivAt f' (f'' x) x) {a b M t : ℝ} (ab : a ≤ b)
    (h : ∀ x ∈ Set.Icc a b, |f'' x| ≤ M) (ht : t ∈ Set.Icc (0 : ℝ) 1) :
    |f ((1 - t) * a + t * b) - ((1 - t) * f a + t * f b)| ≤ M * ((b - a) ^ 2 / 8) := by
  have M0 := (abs_nonneg _).trans (h a ⟨le_rfl, ab⟩)
  --> M0 : 0 ≤ M
  have k : ∀ s : ℝ, |s| = 1 → ConvexOn ℝ (Set.Icc a b) fun x => M / 2 * x ^ 2 + s * f x := fun s hs => by
    --> s : ℝ;  hs : |s| = 1  ⊢ ConvexOn ℝ (Set.Icc a b) fun x => M / 2 * x ^ 2 + s * f x
    have D : ∀ x, HasDerivAt (fun x => M / 2 * x ^ 2 + s * f x) (M * x + s * f' x) x := fun x =>
      ((((hasDerivAt_id' x).fun_pow 2).const_mul (M / 2)).fun_add ((d x).const_mul s)).congr_deriv (by norm_num; /-> x : ℝ  ⊢ M / 2 * (2 * x) = M * x -/ ring)
    refine convexOn_of_hasDerivWithinAt2_nonneg (convex_Icc a b) (fun x _ => (D x).continuousAt.continuousWithinAt) (fun x _ => (D x).hasDerivWithinAt)
      (fun x _ => (((hasDerivAt_id' x).const_mul M).fun_add ((d' x).const_mul s)).hasDerivWithinAt) fun x hx => ?_
    --> x : ℝ;  hx : x ∈ interior (Set.Icc a b)  ⊢ 0 ≤ M * 1 + s * f'' x
    have := neg_abs_le (s * f'' x); rw [abs_mul, hs] at this
    --> this : -(1 * |f'' x|) ≤ s * f'' x
    linarith [h x (interior_subset hx)]
  have c := fun s hs => (k s hs).2 ⟨le_rfl, ab⟩ ⟨ab, le_rfl⟩ (sub_nonneg.2 ht.2) ht.1 (by ring)
  --> c : ∀ (s : ℝ), |s| = 1 → (fun x => M / 2 * x ^ 2 + s * f x) ((1 - t) • a + t • b) ≤ (1 - t) • (fun x => M / 2 * x ^ 2 + s * f x) a + t • (fun x => M / 2 * x ^ 2 + s * f x) b
  have c1 := c 1 (by simp); have c2 := c (-1) (by simp)
  --> c1 : (fun x => M / 2 * x ^ 2 + 1 * f x) ((1 - t) • a + t • b) ≤ (1 - t) • (fun x => M / 2 * x ^ 2 + 1 * f x) a + t • (fun x => M / 2 * x ^ 2 + 1 * f x) b
  --> c2 : (fun x => M / 2 * x ^ 2 + -1 * f x) ((1 - t) • a + t • b) ≤ (1 - t) • (fun x => M / 2 * x ^ 2 + -1 * f x) a + t • (fun x => M / 2 * x ^ 2 + -1 * f x) b
  simp only [smul_eq_mul] at c1 c2
  --> c1 : M / 2 * ((1 - t) * a + t * b) ^ 2 + 1 * f ((1 - t) * a + t * b) ≤ (1 - t) * (M / 2 * a ^ 2 + 1 * f a) + t * (M / 2 * b ^ 2 + 1 * f b)
  --> c2 : M / 2 * ((1 - t) * a + t * b) ^ 2 + -1 * f ((1 - t) * a + t * b) ≤ (1 - t) * (M / 2 * a ^ 2 + -1 * f a) + t * (M / 2 * b ^ 2 + -1 * f b)
  have := mul_nonneg M0 (sq_nonneg ((b - a) * (2 * t - 1)))
  --> this : 0 ≤ M * ((b - a) * (2 * t - 1)) ^ 2
  rw [abs_le]; /-> ⊢ -(M * ((b - a) ^ 2 / 8)) ≤ … ∧ f ((1 - t) * a + t * b) - ((1 - t) * f a + t * f b) ≤ M * ((b - a) ^ 2 / 8) -/ constructor <;> linarith

theorem cell (X : ℕ → ℝ) (x : ℝ) (h0 : X 0 ≤ x) : ∀ n, x < X n →
    ∃ i < n, X i ≤ X (i + 1) ∧ ∃ t ∈ Set.Icc (0 : ℝ) 1, x = (1 - t) * X i + t * X (i + 1)
  | 0, h => absurd h h0.not_gt
  | n + 1, h => by
    --> ⊢ ∃ i < n + 1, X i ≤ X (i + 1) ∧ ∃ t ∈ Set.Icc 0 1, x = (1 - t) * X i + t * X (i + 1)
    rcases lt_or_ge x (X n) with l | l
    --> l : x < X n
    · obtain ⟨i, a, b⟩ := cell X x h0 n l; /-> i : ℕ;  a : i < n;  b : X i ≤ X (i + 1) ∧ ∃ t ∈ Set.Icc 0 1, x = (1 - t) * X i + t * X (i + 1) -/ exact ⟨i, by omega, b⟩
    --> l : X n ≤ x
    have p : 0 < X (n + 1) - X n := by linarith
    exact ⟨n, by omega, by linarith, (x - X n) / (X (n + 1) - X n), ⟨div_nonneg (by linarith) p.le, (div_le_one p).2 (by linarith)⟩, by field_simp; /-> ⊢ x * (X (n + 1) - X n) = X n * (X (n + 1) - X n - (x - X n)) + (x - X n) * X (n + 1) -/ ring⟩

/-- `f` is within `e` of the point `t` of the way from `a` to `b`. -/
def Enc (t f a b e : ℝ) : Prop := t ∈ Set.Icc (0 : ℝ) 1 ∧ |f - ((1 - t) * a + t * b)| ≤ e
def me (a b e c d h : ℝ) : ℝ := |(b - a) * (d - c)| / 4 + e * max |c| |d| + max |a| |b| * h + e * h
section
variable {t f g a b c d e h : ℝ}
theorem Enc.lo (p : Enc t f a b e) : min a b - e ≤ f := by
  linarith [(abs_le.1 p.2).1, mul_le_mul_of_nonneg_left (min_le_left a b) (sub_nonneg.2 p.1.2), mul_le_mul_of_nonneg_left (min_le_right a b) p.1.1]
theorem Enc.hi (p : Enc t f a b e) : f ≤ max a b + e := by
  linarith [(abs_le.1 p.2).2, mul_le_mul_of_nonneg_left (le_max_left a b) (sub_nonneg.2 p.1.2), mul_le_mul_of_nonneg_left (le_max_right a b) p.1.1]
theorem Enc.add (p : Enc t f a b e) (q : Enc t g c d h) : Enc t (f + g) (a + c) (b + d) (e + h) :=
  ⟨p.1, le_trans (le_of_eq (by congr 1; ring)) ((abs_add_le _ _).trans (add_le_add p.2 q.2))⟩
theorem Enc.sub (p : Enc t f a b e) (q : Enc t g c d h) : Enc t (f - g) (a - c) (b - d) (e + h) :=
  ⟨p.1, le_trans (le_of_eq (by congr 1; ring)) ((abs_sub _ _).trans (add_le_add p.2 q.2))⟩
theorem Enc.addc (p : Enc t f a b e) (c : ℝ) : Enc t (f + c) (a + c) (b + c) e := ⟨p.1, le_trans (le_of_eq (by congr 1; ring)) p.2⟩
theorem Enc.mul (p : Enc t f a b e) (q : Enc t g c d h) : Enc t (f * g) (a * c) (b * d) (me a b e c d h) := by
  refine ⟨p.1, ?_⟩
  --> ⊢ |f * g - ((1 - t) * (a * c) + t * (b * d))| ≤ me a b e c d h
  obtain ⟨⟨t0, t1⟩, p⟩ := p; replace q := q.2
  --> p : |f - ((1 - t) * a + t * b)| ≤ e;  t0 : 0 ≤ t;  t1 : t ≤ 1;  q : |g - ((1 - t) * c + t * d)| ≤ h
  have t2 := sub_nonneg.2 t1
  --> t2 : 0 ≤ 1 - t
  have l : ∀ a b : ℝ, |(1 - t) * a + t * b| ≤ max |a| |b| := fun a b => (abs_add_le _ _).trans (by
    --> p : |f - ((1 - t) * a✝ + t * b✝)| ≤ e  ⊢ |(1 - t) * a| + |t * b| ≤ max |a| |b|
    rw [abs_mul, abs_mul, abs_of_nonneg t0, abs_of_nonneg t2]
    --> ⊢ (1 - t) * |a| + t * |b| ≤ max |a| |b|
    linarith [mul_le_mul_of_nonneg_left (le_max_left |a| |b|) t2, mul_le_mul_of_nonneg_left (le_max_right |a| |b|) t0])
  have m : ∀ {x y u v : ℝ}, |x| ≤ u → |y| ≤ v → -(u * v) ≤ x * y ∧ x * y ≤ u * v := fun h k =>
    abs_le.1 (by rw [abs_mul]; /-> q : |g - ((1 - t) * c + t * d)| ≤ h✝;  h : |x✝| ≤ u✝;  k : |y✝| ≤ v✝  ⊢ |x✝| * |y✝| ≤ u✝ * v✝ -/ exact mul_le_mul h k (abs_nonneg _) ((abs_nonneg _).trans h))
  have z : |t * (1 - t)| ≤ 1 / 4 := by rw [abs_of_nonneg (by positivity)]; /-> ⊢ t * (1 - t) ≤ 1 / 4 -/ linarith [sq_nonneg (t - 1 / 2)]
  obtain ⟨_, _⟩ := m p q; obtain ⟨_, _⟩ := m p (l c d); obtain ⟨_, _⟩ := m (l a b) q
  --> left✝² : -(e * h) ≤ (f - ((1 - t) * a + t * b)) * (g - ((1 - t) * c + t * d))
  --> right✝² : (f - ((1 - t) * a + t * b)) * (g - ((1 - t) * c + t * d)) ≤ e * h
  --> left✝¹ : -(e * max |c| |d|) ≤ (f - ((1 - t) * a + t * b)) * ((1 - t) * c + t * d)
  --> right✝¹ : (f - ((1 - t) * a + t * b)) * ((1 - t) * c + t * d) ≤ e * max |c| |d|
  --> left✝ : -(max |a| |b| * h) ≤ ((1 - t) * a + t * b) * (g - ((1 - t) * c + t * d))
  --> right✝ : ((1 - t) * a + t * b) * (g - ((1 - t) * c + t * d)) ≤ max |a| |b| * h
  obtain ⟨_, _⟩ := m (le_refl |(b - a) * (d - c)|) z
  --> left✝ : -(|(b - a) * (d - c)| * (1 / 4)) ≤ (b - a) * (d - c) * (t * (1 - t))
  --> right✝ : (b - a) * (d - c) * (t * (1 - t)) ≤ |(b - a) * (d - c)| * (1 / 4)
  rw [abs_le, me]; /-> ⊢ -(|(b - a) * (d - c)| / 4 + e * max |c| |d| + max |a| |b| * h + e * h) ≤ … ∧ f * g - ((1 - t) * (a * c) + t * (b * d)) ≤ |(b - a) * (d - c)| / 4 + e * max |c| |d| + max |a| |b| * h + e * h -/ constructor <;> linarith
end

theorem rad_cell (X : ℕ → ℝ) (n : ℕ) (h0 : X 0 ≤ 0) (hn : X n = X (n + 1)) {u : ℝ} (hu : 0 ≤ u) :
    ∃ i < n + 1, ∃ t v, v ≤ u ∧ (i < n → v = u) ∧ Enc t v (X i) (X (i + 1)) 0 ∧ ∀ (m : ℕ) (c0 : ℝ) (c g : ℕ → ℝ), (∀ j, 0 < g j) →
    Enc t (c0 + ∑ j ∈ range m, c j * exp (-g j * u)) (c0 + ∑ j ∈ range m, c j * exp (-g j * X i)) (c0 + ∑ j ∈ range m, c j * exp (-g j * X (i + 1)))
      (∑ j ∈ range m, |c j| * ((if i < n then (g j * (X (i + 1) - X i)) ^ 2 / 8 else 1) * exp (-g j * X i))) := by
  suffices ∃ i < n + 1, ∃ t v, v ≤ u ∧ (i < n → v = u) ∧ Enc t v (X i) (X (i + 1)) 0 ∧ ∀ g : ℝ, 0 < g →
      |exp (-g * u) - ((1 - t) * exp (-g * X i) + t * exp (-g * X (i + 1)))| ≤ (if i < n then (g * (X (i + 1) - X i)) ^ 2 / 8 else 1) * exp (-g * X i) by
    --> this : ∃ i < n + 1, ∃ t, ∃ v ≤ u, (i < n → v = u) ∧ Enc t v (X i) (X (i + 1)) 0 ∧ ∀ (g : ℝ), 0 < g → |rexp (-g * u) - ((1 - t) * rexp (-g * X i) + t * rexp (-g * X (i + 1)))| ≤ (if i < n then (g * (X (i + 1) - X i)) ^ 2 / 8 else 1) * rexp (-g * X i)
    obtain ⟨i, hi, t, v, a, b, e, h⟩ := this
    --> i : ℕ;  hi : i < n + 1;  t v : ℝ;  a : v ≤ u;  b : i < n → v = u;  e : Enc t v (X i) (X (i + 1)) 0
    --> h : ∀ (g : ℝ), 0 < g → |rexp (-g * u) - ((1 - t) * rexp (-g * X i) + t * rexp (-g * X (i + 1)))| ≤ (if i < n then (g * (X (i + 1) - X i)) ^ 2 / 8 else 1) * rexp (-g * X i)
    refine ⟨i, hi, t, v, a, b, e, fun m c0 c g hg => ⟨e.1, ?_⟩⟩
    --> m : ℕ;  c0 : ℝ;  c g : ℕ → ℝ;  hg : ∀ (j : ℕ), 0 < g j
    --> ⊢ |c0 + … - ((1 - t) * … + t * …)| ≤ ∑ j ∈ range m, …
    refine le_trans (le_of_eq ?_) ((abs_sum_le_sum_abs _ _).trans (sum_le_sum fun j _ => (abs_mul (c j) _).trans_le (mul_le_mul_of_nonneg_left (h _ (hg j)) (abs_nonneg _))))
    --> ⊢ … = |∑ i_1 ∈ range m, c i_1 * (rexp (-g i_1 * u) - ((1 - t) * rexp (-g i_1 * X i) + t * rexp (-g i_1 * X (i + 1))))|
    congr 1; simp only [mul_sub (c _), mul_add (c _), mul_left_comm (c _), sum_sub_distrib, sum_add_distrib, ← mul_sum]; /-> ⊢ … = ∑ x ∈ range m, c x * rexp (-g x * u) - ((1 - t) * ∑ i_1 ∈ range m, c i_1 * rexp (-g i_1 * X i) + t * ∑ i_1 ∈ range m, c i_1 * rexp (-g i_1 * X (i + 1))) -/ ring
  rcases lt_or_ge u (X n) with l | l
  --> l : u < X n
  · obtain ⟨i, hi, le, t, ht, e⟩ := cell X u (h0.trans hu) n l
    --> i : ℕ;  hi : i < n;  le : X i ≤ X (i + 1);  t : ℝ;  ht : t ∈ Set.Icc 0 1
    --> e : u = (1 - t) * X i + t * X (i + 1)
    refine ⟨i, by omega, t, u, le_rfl, fun _ => rfl, ⟨ht, by simp [e]⟩, fun g hg => ?_⟩
    --> g : ℝ;  hg : 0 < g
    have D := fun x => ((hasDerivAt_id' x).const_mul (-g)).exp
    --> D : ∀ (x : ℝ), HasDerivAt (fun x => rexp (-g * x)) (rexp (-g * x) * (-g * 1)) x
    rw [e, if_pos hi]
    --> ⊢ |rexp (-g * ((1 - t) * X i + t * X (i + 1))) - …| ≤ (g * (X (i + 1) - X i)) ^ 2 / 8 * rexp (-g * X i)
    refine (interp D (fun x => (D x).mul_const _) le (M := g ^ 2 * exp (-g * X i)) (fun x hx => ?_) ht).trans_eq (by ring)
    --> x : ℝ;  hx : x ∈ Set.Icc (X i) (X (i + 1))
    --> ⊢ |rexp (-g * x) * (-g * 1) * (-g * 1)| ≤ g ^ 2 * rexp (-g * X i)
    rw [show exp (-g * x) * (-g * 1) * (-g * 1) = g ^ 2 * exp (-g * x) by ring, abs_of_pos (by positivity)]
    --> ⊢ g ^ 2 * rexp (-g * x) ≤ g ^ 2 * rexp (-g * X i)
    exact mul_le_mul_of_nonneg_left (exp_le_exp.2 (by nlinarith [hx.1])) (sq_nonneg _)
  --> l : X n ≤ u
  · refine ⟨n, by omega, 0, X n, l, by simp, ⟨by simp, by simp⟩, fun g hg => ?_⟩
    --> g : ℝ;  hg : 0 < g
    --> ⊢ |rexp (-g * u) - ((1 - 0) * rexp (-g * X n) + 0 * rexp (-g * X (n + 1)))| ≤ (if n < n then (g * (X (n + 1) - X n)) ^ 2 / 8 else 1) * rexp (-g * X n)
    have : exp (-g * u) ≤ exp (-g * X n) := exp_le_exp.2 (by nlinarith)
    rw [if_neg (lt_irrefl _), abs_le]; /-> ⊢ -(1 * rexp (-g * X n)) ≤ … ∧ rexp (-g * u) - ((1 - 0) * rexp (-g * X n) + 0 * rexp (-g * X (n + 1))) ≤ 1 * rexp (-g * X n) -/ constructor <;> linarith [exp_pos (-g * u)]

theorem interp1 {f f' f'' : ℝ → ℝ} (d : ∀ x, HasDerivAt f (f' x) x) (d' : ∀ x, HasDerivAt f' (f'' x) x) {a b M t : ℝ} (s : ℝ) (ab : a ≤ b)
    (M0 : 0 ≤ M) (h : ∀ x ∈ Set.Icc a b, -s * f'' x ≤ M) (ht : t ∈ Set.Icc (0 : ℝ) 1) :
    s * (f ((1 - t) * a + t * b) - ((1 - t) * f a + t * f b)) ≤ M * ((b - a) ^ 2 / 8) := by
  have D : ∀ x, HasDerivAt (fun x => M / 2 * x ^ 2 + s * f x) (M * x + s * f' x) x := fun x =>
    ((((hasDerivAt_id' x).fun_pow 2).const_mul (M / 2)).fun_add ((d x).const_mul s)).congr_deriv (by norm_num; ring)
  have k := convexOn_of_hasDerivWithinAt2_nonneg (convex_Icc a b) (fun x _ => (D x).continuousAt.continuousWithinAt) (fun x _ => (D x).hasDerivWithinAt)
    (fun x _ => (((hasDerivAt_id' x).const_mul M).fun_add ((d' x).const_mul s)).hasDerivWithinAt) fun x hx => by linarith [h x (interior_subset hx)]
  --> k : ConvexOn ℝ (Set.Icc a b) fun x => M / 2 * x ^ 2 + s * f x
  have c := k.2 ⟨le_rfl, ab⟩ ⟨ab, le_rfl⟩ (sub_nonneg.2 ht.2) ht.1 (by ring)
  --> c : (fun x => M / 2 * x ^ 2 + s * f x) ((1 - t) • a + t • b) ≤ (1 - t) • (fun x => M / 2 * x ^ 2 + s * f x) a + t • (fun x => M / 2 * x ^ 2 + s * f x) b
  simp only [smul_eq_mul] at c
  --> c : M / 2 * ((1 - t) * a + t * b) ^ 2 + s * f ((1 - t) * a + t * b) ≤ (1 - t) * (M / 2 * a ^ 2 + s * f a) + t * (M / 2 * b ^ 2 + s * f b)
  linarith [mul_nonneg M0 (sq_nonneg ((b - a) * (2 * t - 1)))]

/-- How far a Gaussian can lie above, and below, its chord on a cell. -/
def ce (a l r : ℝ) : ℝ := min 1 (2 * a * max 0 (1 - 2 * a * max 0 (max l (-r)) ^ 2) * ((r - l) ^ 2 / 8)) * exp (-a * max 0 (max l (-r)) ^ 2)
def cdn (a l r : ℝ) : ℝ := 2 * a * max 0 (2 * a * max (l ^ 2) (r ^ 2) - 1) * exp (-a * max 0 (max l (-r)) ^ 2) * ((r - l) ^ 2 / 8)
def clo (a l r v : ℝ) : ℝ := if cdn a l r < exp (-a * l ^ 2) ∧ cdn a l r < exp (-a * r ^ 2) then v - cdn a l r else 0
theorem ce_ok {a l r t : ℝ} (ha : 0 < a) (lr : l ≤ r) (ht : t ∈ Set.Icc (0 : ℝ) 1) :
    (1 - t) * clo a l r (exp (-a * l ^ 2)) + t * clo a l r (exp (-a * r ^ 2)) ≤ exp (-a * ((1 - t) * l + t * r) ^ 2) ∧
    exp (-a * ((1 - t) * l + t * r) ^ 2) - ((1 - t) * exp (-a * l ^ 2) + t * exp (-a * r ^ 2)) ≤ ce a l r := by
  have m : ∀ x ∈ Set.Icc l r, max 0 (max l (-r)) ^ 2 ≤ x ^ 2 := fun x hx => by
    --> x : ℝ;  hx : x ∈ Set.Icc l r  ⊢ max 0 (max l (-r)) ^ 2 ≤ x ^ 2
    have : max 0 (max l (-r)) ≤ |x| := max_le (abs_nonneg _) (max_le (hx.1.trans (le_abs_self _)) (by linarith [neg_le_abs x, hx.2]))
    exact (pow_le_pow_left₀ (le_max_left _ _) this 2).trans_eq (sq_abs x)
  have b : ∀ x ∈ Set.Icc l r, exp (-a * x ^ 2) ≤ exp (-a * max 0 (max l (-r)) ^ 2) := fun x hx => exp_le_exp.2 (by nlinarith [m x hx])
  have t2 := sub_nonneg.2 ht.2
  --> t2 : 0 ≤ 1 - t
  have D : ∀ x, HasDerivAt (fun x => exp (-a * x ^ 2)) (-2 * a * x * exp (-a * x ^ 2)) x := fun x =>
    (((hasDerivAt_id' x).fun_pow 2).const_mul (-a)).exp.congr_deriv (by norm_num; /-> x : ℝ  ⊢ rexp (-(a * x ^ 2)) * (a * (2 * x)) = 2 * a * x * rexp (-(a * x ^ 2)) -/ ring)
  have D' : ∀ x, HasDerivAt (fun x => -2 * a * x * exp (-a * x ^ 2)) (2 * a * (2 * a * x ^ 2 - 1) * exp (-a * x ^ 2)) x := fun x =>
    (((hasDerivAt_id' x).const_mul (-2 * a)).fun_mul (D x)).congr_deriv (by ring)
  constructor
  --> ⊢ (1 - t) * clo a l r (rexp (-a * l ^ 2)) + t * clo a l r (rexp (-a * r ^ 2)) ≤ rexp (-a * ((1 - t) * l + t * r) ^ 2)
  · unfold clo; split_ifs; swap; /-> h✝ : ¬(cdn a l r < rexp (-a * l ^ 2) ∧ cdn a l r < rexp (-a * r ^ 2))  ⊢ (1 - t) * 0 + t * 0 ≤ rexp (-a * ((1 - t) * l + t * r) ^ 2) -/ · simpa using (exp_pos _).le
    --> h✝ : cdn a l r < rexp (-a * l ^ 2) ∧ cdn a l r < rexp (-a * r ^ 2)
    --> ⊢ (1 - t) * (rexp (-a * l ^ 2) - cdn a l r) + t * (rexp (-a * r ^ 2) - cdn a l r) ≤ …
    have := interp1 D D' (-1) lr (M := 2 * a * max 0 (2 * a * max (l ^ 2) (r ^ 2) - 1) * exp (-a * max 0 (max l (-r)) ^ 2)) (by positivity) (fun x hx => ?_) ht
    --> this : -1 * (rexp (-a * ((1 - t) * l + t * r) ^ 2) - ((1 - t) * rexp (-a * l ^ 2) + t * rexp (-a * r ^ 2))) ≤ 2 * a * max 0 (2 * a * max (l ^ 2) (r ^ 2) - 1) * rexp (-a * max 0 (max l (-r)) ^ 2) * ((r - l) ^ 2 / 8)
    · unfold cdn; /-> ⊢ (1 - t) * (rexp (-a * l ^ 2) - 2 * a * max 0 (2 * a * max (l ^ 2) (r ^ 2) - 1) * rexp (-a * max 0 (max l (-r)) ^ 2) * ((r - l) ^ 2 / 8)) + t * (rexp (-a * r ^ 2) - 2 * a * max 0 (2 * a * max (l ^ 2) (r ^ 2) - 1) * rexp (-a * max 0 (max l (-r)) ^ 2) * ((r - l) ^ 2 / 8)) ≤ … -/ linarith
    --> x : ℝ;  hx : x ∈ Set.Icc l r
    --> ⊢ - -1 * (2 * a * (2 * a * x ^ 2 - 1) * rexp (-a * x ^ 2)) ≤ 2 * a * max 0 (2 * a * max (l ^ 2) (r ^ 2) - 1) * rexp (-a * max 0 (max l (-r)) ^ 2)
    have q : x ^ 2 ≤ max (l ^ 2) (r ^ 2) := by
      rcases le_total x 0 with h | h
      --> h : x ≤ 0
      · exact le_max_of_le_left (by nlinarith [hx.1])
      --> h : 0 ≤ x
      · exact le_max_of_le_right (by nlinarith [hx.2])
    rw [neg_neg, one_mul]
    --> ⊢ 2 * a * (2 * a * x ^ 2 - 1) * rexp (-a * x ^ 2) ≤ …
    exact mul_le_mul (mul_le_mul_of_nonneg_left (le_max_of_le_right (by gcongr)) (by positivity)) (b x hx) (exp_pos _).le (by positivity)
  --> ⊢ rexp (-a * ((1 - t) * l + t * r) ^ 2) - ((1 - t) * rexp (-a * l ^ 2) + t * rexp (-a * r ^ 2)) ≤ ce a l r
  rw [ce, min_mul_of_nonneg _ _ (exp_pos _).le]; refine le_min ?_ ?_
  --> ⊢ … ≤ 1 * rexp (-a * max 0 (max l (-r)) ^ 2)
  · linarith [b ((1 - t) * l + t * r) ⟨by nlinarith [ht.1], by nlinarith⟩, mul_nonneg t2 (exp_pos (-a * l ^ 2)).le, mul_nonneg ht.1 (exp_pos (-a * r ^ 2)).le]
  --> ⊢ … ≤ 2 * a * max 0 (1 - 2 * a * max 0 (max l (-r)) ^ 2) * ((r - l) ^ 2 / 8) * rexp (-a * max 0 (max l (-r)) ^ 2)
  have := interp1 D D' 1 lr (M := 2 * a * max 0 (1 - 2 * a * max 0 (max l (-r)) ^ 2) * exp (-a * max 0 (max l (-r)) ^ 2)) (by positivity) (fun x hx => ?_) ht
  --> this : 1 * (rexp (-a * ((1 - t) * l + t * r) ^ 2) - ((1 - t) * rexp (-a * l ^ 2) + t * rexp (-a * r ^ 2))) ≤ 2 * a * max 0 (1 - 2 * a * max 0 (max l (-r)) ^ 2) * rexp (-a * max 0 (max l (-r)) ^ 2) * ((r - l) ^ 2 / 8)
  · linarith
  --> x : ℝ;  hx : x ∈ Set.Icc l r
  --> ⊢ -1 * (2 * a * (2 * a * x ^ 2 - 1) * rexp (-a * x ^ 2)) ≤ … * rexp (-a * max 0 (max l (-r)) ^ 2)
  refine le_trans (le_of_eq (by ring)) (mul_le_mul (mul_le_mul_of_nonneg_left (le_max_of_le_right (a := 1 - 2 * a * x ^ 2) (by nlinarith [m x hx])) (by positivity))
    (b x hx) (exp_pos _).le (by positivity))

/-- Nodal values whose linear interpolant lies below (`e = 0`) or above a Gaussian. If `τ = 1`, only right of the first node. -/
def nval (e : ℕ) (τ : ℝ) (X : ℕ → ℝ) (n i : ℕ) (a A : ℝ) : ℝ := if e = 0 then
    min (if i = 0 then τ else clo a (X (i - 1) - A) (X i - A) (exp (-a * (X i - A) ^ 2))) (if i = n then 0 else clo a (X i - A) (X (i + 1) - A) (exp (-a * (X i - A) ^ 2)))
  else exp (-a * (X i - A) ^ 2) + max (if i = 0 then (1 - τ) * exp (-a * max 0 (A - X i) ^ 2) else ce a (X (i - 1) - A) (X i - A))
    (if i = n then exp (-a * max 0 (X i - A) ^ 2) else ce a (X i - A) (X (i + 1) - A))
theorem nval_nn {τ} (h : 0 ≤ τ) (X n i a A) : 0 ≤ nval 0 τ X n i a A := by
  rw [nval, if_pos rfl]; unfold clo; refine le_min ?_ ?_ <;> split_ifs with p q <;> first | linarith | linarith [q.1, q.2]

theorem mesh1 (τ : ℝ) (X : ℕ → ℝ) (n : ℕ) (x : ℝ) (hτ : x < X 0 → τ = 0) : ∃ (p : Bool → ℕ) (w : Bool → ℝ), (∀ s, p s < n + 1) ∧ (∀ s, 0 ≤ w s) ∧ ∑ s, w s = 1 ∧ ∀ a A : ℝ, 0 < a →
    ∑ s, w s * nval 0 τ X n (p s) a A ≤ exp (-a * (x - A) ^ 2) ∧ exp (-a * (x - A) ^ 2) ≤ ∑ s, w s * nval 1 τ X n (p s) a A := by
  have tl : ∀ a u v : ℝ, 0 < a → u ≤ v → exp (-a * v ^ 2) ≤ exp (-a * max 0 u ^ 2) := fun a u v ha h => by
    --> a u v : ℝ;  ha : 0 < a;  h : u ≤ v  ⊢ rexp (-a * v ^ 2) ≤ rexp (-a * max 0 u ^ 2)
    have := pow_le_pow_left₀ (le_max_left 0 u) (max_le (abs_nonneg v) (h.trans (le_abs_self _))) 2
    --> this : max 0 u ^ 2 ≤ |v| ^ 2
    rw [sq_abs] at this; /-> this : max 0 u ^ 2 ≤ v ^ 2 -/ exact exp_le_exp.2 (by nlinarith)
  simp only [Fintype.sum_bool, nval, if_true, one_ne_zero, if_false]
  rcases lt_or_ge x (X 0) with l | l
  --> l : x < X 0  ⊢ (long)
  · refine ⟨fun _ => 0, fun s => cond s 1 0, by simp, by simp, by simp, fun a A ha => ?_⟩
    --> a A : ℝ;  ha : 0 < a  ⊢ (long)
    simp only [cond, one_mul, zero_mul, add_zero, sub_sq_comm _ A, if_true, hτ l, sub_zero]
    --> ⊢ min 0 (if 0 = n then 0 else clo a (X 0 - A) (X (0 + 1) - A) (rexp (-a * (A - X 0) ^ 2))) ≤ rexp (-a * (A - x) ^ 2) ∧ rexp (-a * (A - x) ^ 2) ≤ rexp (-a * (A - X 0) ^ 2) + max (rexp (-a * max 0 (A - X 0) ^ 2)) (if 0 = n then rexp (-a * max 0 (X 0 - A) ^ 2) else ce a (X 0 - A) (X (0 + 1) - A))
    exact ⟨min_le_of_left_le (exp_pos _).le, le_add_of_nonneg_of_le (exp_pos _).le (le_max_of_le_left (tl a _ _ ha (by linarith)))⟩
  --> l : X 0 ≤ x  ⊢ (long)
  rcases lt_or_ge x (X n) with r | r
  --> r : x < X n  ⊢ (long)
  · obtain ⟨i, hi, le, t, ht, e⟩ := cell X x l n r
    --> i : ℕ;  hi : i < n;  le : X i ≤ X (i + 1);  t : ℝ;  ht : t ∈ Set.Icc 0 1
    --> e : x = (1 - t) * X i + t * X (i + 1)  ⊢ (long)
    have t2 := sub_nonneg.2 ht.2
    --> t2 : 0 ≤ 1 - t  ⊢ (long)
    refine ⟨fun s => cond s i (i + 1), fun s => cond s (1 - t) t, by simp; omega, by simp [ht.1, ht.2], by simp, fun a A ha => ?_⟩
    --> a A : ℝ;  ha : 0 < a  ⊢ (long)
    have := ce_ok ha (sub_le_sub_right le A) ht
    --> this : (1 - t) * clo a (X i - A) (X (i + 1) - A) (rexp (-a * (X i - A) ^ 2)) + t * clo a (X i - A) (X (i + 1) - A) (rexp (-a * (X (i + 1) - A) ^ 2)) ≤ rexp (-a * ((1 - t) * (X i - A) + t * (X (i + 1) - A)) ^ 2) ∧ rexp (-a * ((1 - t) * (X i - A) + t * (X (i + 1) - A)) ^ 2) - ((1 - t) * rexp (-a * (X i - A) ^ 2) + t * rexp (-a * (X (i + 1) - A) ^ 2)) ≤ ce a (X i - A) (X (i + 1) - A)
    --> ⊢ (long)
    rw [show (1 - t) * (X i - A) + t * (X (i + 1) - A) = x - A by rw [e]; ring] at this
    --> this : … ≤ rexp (-a * (x - A) ^ 2) ∧ rexp (-a * (x - A) ^ 2) - … ≤ ce a (X i - A) (X (i + 1) - A)
    --> ⊢ (long)
    simp only [cond, if_neg hi.ne, Nat.succ_ne_zero, if_false, Nat.add_sub_cancel]
    refine ⟨(add_le_add (mul_le_mul_of_nonneg_left (min_le_right _ _) t2) (mul_le_mul_of_nonneg_left (min_le_left _ _) ht.1)).trans this.1,
      le_trans ?_ (add_le_add (mul_le_mul_of_nonneg_left (add_le_add le_rfl (le_max_right _ _)) t2) (mul_le_mul_of_nonneg_left (add_le_add le_rfl (le_max_left _ _)) ht.1))⟩
    --> ⊢ rexp (-a * (x - A) ^ 2) ≤ (1 - t) * (rexp (-a * (X i - A) ^ 2) + ce a (X i - A) (X (i + 1) - A)) + t * (rexp (-a * (X (i + 1) - A) ^ 2) + ce a (X i - A) (X (i + 1) - A))
    linarith [this.2]
  --> r : X n ≤ x  ⊢ (long)
  · refine ⟨fun _ => n, fun s => cond s 1 0, by simp, by simp, by simp, fun a A ha => ?_⟩
    --> a A : ℝ;  ha : 0 < a  ⊢ (long)
    simp only [cond, one_mul, zero_mul, add_zero, if_true]
    --> ⊢ min (if n = 0 then τ else clo a (X (n - 1) - A) (X n - A) (rexp (-a * (X n - A) ^ 2))) 0 ≤ rexp (-a * (x - A) ^ 2) ∧ rexp (-a * (x - A) ^ 2) ≤ rexp (-a * (X n - A) ^ 2) + max (if n = 0 then (1 - τ) * rexp (-a * max 0 (A - X n) ^ 2) else ce a (X (n - 1) - A) (X n - A)) (rexp (-a * max 0 (X n - A) ^ 2))
    exact ⟨min_le_of_right_le (exp_pos _).le, le_add_of_nonneg_of_le (exp_pos _).le (le_max_of_le_right (tl a _ _ ha (by linarith)))⟩

theorem mesh3 (X : ℕ → ℕ → ℝ) (n : ℕ → ℕ) (N : ℕ) (b : ℝ) (c a : ℕ → ℝ) (A : ℕ → ℕ → ℝ) (ha : ∀ t, 0 < a t) (e : ℕ → ℕ)
    (he : ∀ t < N, (e t = 0 ∧ 0 ≤ c t) ∨ (e t = 1 ∧ c t ≤ 0)) (V : ℕ → ℕ → ℕ → ℕ → ℝ) (hV : ∀ e d i t, V e d i t = nval e (dl d 1) (X d) (n d) i (a t) (A t d))
    (h : ∀ i < n 0 + 1, ∀ j < n 1 + 1, ∀ k < n 2 + 1, -b ≤ ∑ t ∈ range N, c t * V (e t) 0 i t * V (e t) 1 j t * V (e t) 2 k t) (x y z : ℝ) (y0 : X 1 0 ≤ y) :
    0 ≤ b + ∑ t ∈ range N, c t * (exp (-a t * (x - A t 0) ^ 2) * exp (-a t * (y - A t 1) ^ 2) * exp (-a t * (z - A t 2) ^ 2)) := by
  let R (g l u : ℝ) := 0 ≤ l ∧ l ≤ g ∧ g ≤ u
  have Rm : ∀ {g l u g' l' u'}, R g l u → R g' l' u' → R (g * g') (l * l') (u * u') := fun ⟨a, b, c⟩ ⟨d, e, f⟩ =>
    ⟨mul_nonneg a d, mul_le_mul b e d (a.trans b), mul_le_mul c f (d.trans e) (a.trans (b.trans c))⟩
  have M : ∀ d (x : ℝ), (x < X d 0 → dl d 1 = 0) → ∃ (p : Bool → ℕ) (w : Bool → ℝ), (∀ s, p s < n d + 1) ∧ (∀ s, 0 ≤ w s) ∧ ∑ s, w s = 1 ∧
      ∀ t, R (exp (-a t * (x - A t d) ^ 2)) (∑ s, w s * V 0 d (p s) t) (∑ s, w s * V 1 d (p s) t) := fun d x hx => by
    --> d : ℕ;  hx : x < X d 0 → dl d 1 = 0
    --> ⊢ ∃ p w, (∀ (s : Bool), p s < n d + 1) ∧ (∀ (s : Bool), 0 ≤ w s) ∧ ∑ s, w s = 1 ∧ ∀ (t : ℕ), R (rexp (-a t * (x - A t d) ^ 2)) (∑ s, w s * V 0 d (p s) t) (∑ s, w s * V 1 d (p s) t)
    obtain ⟨p, w, a1, a2, a3, a4⟩ := mesh1 _ (X d) (n d) x hx
    --> p : Bool → ℕ;  w : Bool → ℝ;  a1 : ∀ (s : Bool), p s < n d + 1;  a2 : ∀ (s : Bool), 0 ≤ w s
    --> a3 : ∑ s, w s = 1
    --> a4 : ∀ (a A : ℝ), 0 < a → ∑ s, w s * nval 0 (dl d 1) (X d) (n d) (p s) a A ≤ rexp (-a * (x - A) ^ 2) ∧ rexp (-a * (x - A) ^ 2) ≤ ∑ s, w s * nval 1 (dl d 1) (X d) (n d) (p s) a A
    refine ⟨p, w, a1, a2, a3, fun t => ?_⟩
    --> t : ℕ
    simp only [R, hV]
    --> ⊢ 0 ≤ ∑ x, w x * nval 0 (dl d 1) (X d) (n d) (p x) (a t) (A t d) ∧ ∑ x, w x * nval 0 (dl d 1) (X d) (n d) (p x) (a t) (A t d) ≤ rexp (-a t * (x - A t d) ^ 2) ∧ rexp (-a t * (x - A t d) ^ 2) ≤ ∑ x, w x * nval 1 (dl d 1) (X d) (n d) (p x) (a t) (A t d)
    exact ⟨sum_nonneg fun s _ => mul_nonneg (a2 s) (nval_nn (by unfold dl; positivity) ..), a4 _ _ (ha t)⟩
  obtain ⟨p, u, p1, u0, u1, hx⟩ := M 0 x (by simp [dl]); obtain ⟨q, v, q1, v0, v1, hy⟩ := M 1 y fun h => absurd h y0.not_gt
  --> p : Bool → ℕ;  u : Bool → ℝ;  p1 : ∀ (s : Bool), p s < n 0 + 1;  u0 : ∀ (s : Bool), 0 ≤ u s
  --> u1 : ∑ s, u s = 1
  --> hx : ∀ (t : ℕ), R (rexp (-a t * (x - A t 0) ^ 2)) (∑ s, u s * V 0 0 (p s) t) (∑ s, u s * V 1 0 (p s) t)
  --> q : Bool → ℕ;  v : Bool → ℝ;  q1 : ∀ (s : Bool), q s < n 1 + 1;  v0 : ∀ (s : Bool), 0 ≤ v s
  --> v1 : ∑ s, v s = 1
  --> hy : ∀ (t : ℕ), R (rexp (-a t * (y - A t 1) ^ 2)) (∑ s, v s * V 0 1 (q s) t) (∑ s, v s * V 1 1 (q s) t)
  obtain ⟨r, w, r1, w0, w1, hz⟩ := M 2 z (by simp [dl])
  --> r : Bool → ℕ;  w : Bool → ℝ;  r1 : ∀ (s : Bool), r s < n 2 + 1;  w0 : ∀ (s : Bool), 0 ≤ w s
  --> w1 : ∑ s, w s = 1
  --> hz : ∀ (t : ℕ), R (rexp (-a t * (z - A t 2) ^ 2)) (∑ s, w s * V 0 2 (r s) t) (∑ s, w s * V 1 2 (r s) t)
  have key := sum_le_sum fun i (_ : i ∈ univ) => mul_le_mul_of_nonneg_left (sum_le_sum fun j (_ : j ∈ univ) => mul_le_mul_of_nonneg_left
    (sum_le_sum fun k (_ : k ∈ univ) => mul_le_mul_of_nonneg_left (h _ (p1 i) _ (q1 j) _ (r1 k)) (w0 k)) (v0 j)) (u0 i)
  --> key : ∑ i, u i * ∑ i, v i * ∑ i, w i * -b ≤ ∑ i, u i * ∑ i_1, v i_1 * ∑ i_2, w i_2 * ∑ t ∈ range N, c t * V (e t) 0 (p i) t * V (e t) 1 (q i_1) t * V (e t) 2 (r i_2) t
  conv_lhs at key => simp only [← sum_mul, u1, v1, w1, one_mul]
  --> key : -b ≤ ∑ i, u i * ∑ i_1, v i_1 * ∑ i_2, w i_2 * ∑ t ∈ range N, c t * V (e t) 0 (p i) t * V (e t) 1 (q i_1) t * V (e t) 2 (r i_2) t
  rw [← neg_le_iff_add_nonneg']
  --> ⊢ -b ≤ ∑ t ∈ range N, c t * (rexp (-a t * (x - A t 0) ^ 2) * rexp (-a t * (y - A t 1) ^ 2) * rexp (-a t * (z - A t 2) ^ 2))
  refine key.trans (le_trans (le_of_eq (by sum_ring)) (sum_le_sum (f := fun t =>
    c t * ((∑ s, u s * V (e t) 0 (p s) t) * (∑ s, v s * V (e t) 1 (q s) t) * ∑ s, w s * V (e t) 2 (r s) t)) fun t ht => ?_))
  --> t : ℕ;  ht : t ∈ range N
  --> ⊢ c t * (((∑ s, u s * V (e t) 0 (p s) t) * ∑ s, v s * V (e t) 1 (q s) t) * ∑ s, w s * V (e t) 2 (r s) t) ≤ …
  have := (Rm (Rm (hx t) (hy t)) (hz t)).2
  --> this : ((∑ s, u s * V 0 0 (p s) t) * ∑ s, v s * V 0 1 (q s) t) * ∑ s, w s * V 0 2 (r s) t ≤ rexp (-a t * (x - A t 0) ^ 2) * rexp (-a t * (y - A t 1) ^ 2) * rexp (-a t * (z - A t 2) ^ 2) ∧ rexp (-a t * (x - A t 0) ^ 2) * rexp (-a t * (y - A t 1) ^ 2) * rexp (-a t * (z - A t 2) ^ 2) ≤ ((∑ s, u s * V 1 0 (p s) t) * ∑ s, v s * V 1 1 (q s) t) * ∑ s, w s * V 1 2 (r s) t
  rcases he t (mem_range.1 ht) with ⟨e, s⟩ | ⟨e, s⟩ <;> rw [e]
  --> he : ∀ t < N, e✝ t = 0 ∧ 0 ≤ c t ∨ e✝ t = 1 ∧ c t ≤ 0
  --> h : ∀ i < n 0 + 1, ∀ j < n 1 + 1, ∀ k < n 2 + 1, -b ≤ ∑ t ∈ range N, c t * V (e✝ t) 0 i t * V (e✝ t) 1 j t * V (e✝ t) 2 k t
  --> key : -b ≤ ∑ i, u i * ∑ i_1, v i_1 * ∑ i_2, w i_2 * ∑ t ∈ range N, c t * V (e✝ t) 0 (p i) t * V (e✝ t) 1 (q i_1) t * V (e✝ t) 2 (r i_2) t
  --> e : e✝ t = 0;  s : 0 ≤ c t
  --> ⊢ c t * (((∑ s, u s * V 0 0 (p s) t) * ∑ s, v s * V 0 1 (q s) t) * ∑ s, w s * V 0 2 (r s) t) ≤ …
  exacts [mul_le_mul_of_nonneg_left this.1 s, mul_le_mul_of_nonpos_left this.2 s]

/-- Regrouping a sum by lists that cover each index once. -/
theorem cover {M : Type*} [AddCommMonoid M] {n m : ℕ} {deg : ℕ → ℕ} {f : ℕ → ℕ → ℕ}
    (h : ∀ e < n, ∑ a ∈ range m, ∑ k ∈ range (deg a), (if f a k = e then 1 else 0) = 1) (l : ∀ a < m, ∀ k < deg a, f a k < n) (F : ℕ → M) :
    ∑ e ∈ range n, F e = ∑ a ∈ range m, ∑ k ∈ range (deg a), F (f a k) := by
  trans ∑ e ∈ range n, (∑ a ∈ range m, ∑ k ∈ range (deg a), (if f a k = e then 1 else 0)) • F e
  --> ⊢ ∑ e ∈ range n, F e = ∑ e ∈ range n, (∑ a ∈ range m, ∑ k ∈ range (deg a), if f a k = e then 1 else 0) • F e
  · exact sp0 fun e he => by rw [h e (mem_range.1 he), one_smul]
  --> ⊢ ∑ e ∈ range n, (∑ a ∈ range m, ∑ k ∈ range (deg a), if f a k = e then 1 else 0) • F e = …
  simp only [sum_smul]
  --> ⊢ ∑ x ∈ range n, ∑ x_1 ∈ range m, ∑ i ∈ range (deg x_1), (if f x_1 i = x then 1 else 0) • F x = …
  exact sp1 fun a ha => sp1 fun k hk => by simp [l a (mem_range.1 ha) k (mem_range.1 hk)]
end HP
end

noncomputable section
namespace HP
open MeasureTheory Finset Real
open Numerics hiding dl ov md k1 me ce

syntax "sum_swap" : tactic
macro "sum_calc" : tactic => `(tactic| ((try lin) <;> (try sum_join) <;> sum_swap))
macro_rules | `(tactic| sum_swap) => `(tactic| first
  | ((with_reducible_and_instances refine sp0 ?_); intro _ _; sum_swap)
  | ((with_reducible_and_instances refine sp1 ?_); intro _ _; sum_swap)
  | ((with_reducible_and_instances refine sp2 ?_); intro _ _; sum_swap)
  | ((with_reducible_and_instances refine sp3 ?_); intro _ _; sum_swap)
  | ((with_reducible_and_instances refine sp4 ?_); intro _ _; sum_swap)
  | ((with_reducible_and_instances refine sp5 ?_); intro _ _; sum_swap)
  | (with_reducible rfl)
  | ring1)

theorem n_dl : Numerics.dl = dl := rfl
theorem n_ov : Numerics.ov = ov := rfl
theorem n_k1 : Numerics.k1 = k1 := rfl
theorem pos_pos (x) : 0 < Numerics.pos x := by unfold Numerics.pos; split_ifs <;> simp [*]
theorem rg_pos (f j) : 0 < rg f j := pos_pos _
theorem ex_pos (a) : 0 < ex a := pos_pos _
theorem ga_pos (a) : 0 < ga a := pos_pos _
theorem fa_pos (a) : 0 < fa a := pos_pos _
theorem sg_congr {a b} (h : a % 2 = b % 2) : sg a = sg b := by simp only [sg, h]
@[simp] theorem sg_zero : sg 0 = 1 := by simp [sg]
@[simp] theorem sg_one : sg 1 = -1 := by simp [sg]
theorem sg_add (a b) : sg (a + b) = sg a * sg b := by unfold sg; split_ifs <;> first | omega | simp
theorem sg_cases (a) : sg a = 1 ∨ sg a = -1 := by unfold sg; split_ifs <;> simp
theorem sg_sq (a) : sg a * sg a = 1 := by rcases sg_cases a with h | h <;> simp [h]
theorem pm_eq (s x y) : pm s x y = x + sg s * y := by unfold pm sg; split_ifs <;> ring
theorem dl_symm (i j) : dl i j = dl j i := by simp only [dl, eq_comm]
theorem sum2 {M : Type*} [AddCommMonoid M] (f : ℕ → M) : ∑ i ∈ range 2, f i = f 0 + f 1 := by simp [sum_range_succ]
theorem sum3 {M : Type*} [AddCommMonoid M] (f : ℕ → M) : ∑ i ∈ range 3, f i = f 0 + f 1 + f 2 := by simp [sum_range_succ]
theorem sum4 {M : Type*} [AddCommMonoid M] (f : ℕ → M) : ∑ i ∈ range 4, f i = f 0 + f 1 + f 2 + f 3 := by simp [sum_range_succ]
theorem sum_cut {M : Type*} [AddCommMonoid M] {n m : ℕ} (h : n ≤ m) (f : ℕ → M) :
    ∑ i ∈ range m, (if i < n then f i else 0) = ∑ i ∈ range n, f i := by
  rw [← sum_filter]; congr 1; ext i; simp; /-> i : ℕ  ⊢ i < n → i < m -/ omega
def qr (n m : ℕ) (A : ℕ → ℕ → ℝ) (x y : ℕ → ℝ) : ℝ := ∑ i ∈ range n, ∑ j ∈ range m, x i * A i j * y j
theorem qf_cut {n m N : ℕ} (h : n ≤ N) (k : m ≤ N) (A : ℕ → ℕ → ℝ) (x y) :
    qf N (fun i j => if i < n ∧ j < m then A i j else 0) x y = qr n m A x y := by
  rw [qr, ← sum_cut h]; refine sp0 fun i _ => ?_
  --> i : ℕ;  x✝ : i ∈ range N
  --> ⊢ ∑ j ∈ range N, x i * … i j * y j = if i < n then ∑ j ∈ range m, x i * A i j * y j else 0
  by_cases e : i < n <;> simp [e, sum_cut k]
theorem qf_lower {A : ℕ → ℕ → ℝ} (h : ∀ i j, A i j = A j i) (n x) :
    qf n (fun i j => if j ≤ i then (2 - dl i j) * A i j else 0) x x = qf n A x x := by
  have e : ∀ B : ℕ → ℕ → ℝ, qf n B x x = qf n (fun i j => (B i j + B j i) / 2) x x := fun B => by
    --> B : ℕ → ℕ → ℝ  ⊢ qf n B x x = qf n (fun i j => (B i j + B j i) / 2) x x
    have : qf n B x x = qf n (fun i j => B j i) x x := by unfold qf; /-> ⊢ ∑ i ∈ range n, ∑ j ∈ range n, x i * B i j * x j = ∑ i ∈ range n, ∑ j ∈ range n, x i * (fun i j => B j i) i j * x j -/ sum_swap
    trans (qf n B x x + qf n (fun i j => B j i) x x) / 2
    --> ⊢ qf n B x x = (qf n B x x + qf n (fun i j => B j i) x x) / 2
    · linarith
    --> ⊢ (qf n B x x + qf n (fun i j => B j i) x x) / 2 = qf n (fun i j => (B i j + B j i) / 2) x x
    · unfold qf; /-> ⊢ (∑ i ∈ range n, ∑ j ∈ range n, x i * B i j * x j + ∑ i ∈ range n, ∑ j ∈ range n, x i * (fun i j => B j i) i j * x j) / 2 = ∑ i ∈ range n, ∑ j ∈ range n, x i * (fun i j => (B i j + B j i) / 2) i j * x j -/ sum_calc
  rw [e]; congr 1; funext i j; rw [h j i]; unfold dl; /-> i j : ℕ  ⊢ ((if j ≤ i then (2 - if i = j then 1 else 0) * A i j else 0) + if i ≤ j then (2 - if j = i then 1 else 0) * A i j else 0) / 2 = A i j -/ split_ifs <;> first | omega | ring1
theorem psd_lower {n} {A B : ℕ → ℕ → ℝ} (p : psd n fun i j => if j ≤ i then (2 - Numerics.dl i j) * (Numerics.dl i j - B i j) else 0)
    (e : ∀ i j, j ≤ i → B i j = A i j) (h : ∀ i j, A i j = A j i) : PSD n fun i j => dl i j - A i j := fun x =>
  (PSD.congr p (fun i _ j _ => by split_ifs with l <;> simp only [n_dl, e i j, l]) x).trans_eq
    (qf_lower (A := fun i j => dl i j - A i j) (fun i j => by rw [h, dl_symm]) n x)

def vec (f : ℕ → ℝ) : Space := WithLp.toLp 2 fun k => f k
theorem vec_apply (f) (k : Fin 3) : vec f k = f k := rfl
theorem d2_vec (f g) : d2 (vec f) (vec g) = ∑ d ∈ range 3, (f d - g d) ^ 2 := (sum_range fun d => (f d - g d) ^ 2).symm
theorem mid_vec (a f b g) : mid a (vec f) b (vec g) = vec fun d => Numerics.md a (f d) b (g d) := rfl
def rad (f : ℕ) (u : ℝ) : ℝ := rc0 f + ∑ j ∈ range (rn f), rc f j * exp (-rg f j * u)
@[fun_prop] theorem rad_cont (f) : Continuous (rad f) := by unfold rad; /-> ⊢ Continuous fun u => rc0 f + ∑ j ∈ range (rn f), rc f j * rexp (-rg f j * u) -/ fun_prop

theorem radial (F : Facts) {u : ℝ} (hu : 0 ≤ u) : 1 / 1000 ≤ rad 0 u ∧ √u * (rad 0 u * rad 1 u + 1) ≤ rad 0 u ∧
    1 ≤ (alpha / 2 * u + delta) * rad 2 u ∧ ∀ t < 2, chg t ≤ √(u + eta ^ 2) * (rad (3 + t) u + rad (9 + t) u) ∧
    0 < rad (3 + t) u ∧ 1 ≤ rad (3 + t) u * rad (5 + t) u ∧ rad (3 + t) u ≤ rad (7 + t) u := by
  obtain ⟨i, hi, s, v, vu, ve, ev, h⟩ := rad_cell RX nR F.rzero_ (by simp [RX]) hu
  --> i : ℕ;  hi : i < nR + 1;  s v : ℝ;  vu : v ≤ u;  ve : i < nR → v = u
  --> ev : Enc s v (RX i) (RX (i + 1)) 0
  --> h : ∀ (m : ℕ) (c0 : ℝ) (c g : ℕ → ℝ), (∀ (j : ℕ), 0 < g j) → Enc s (c0 + ∑ j ∈ range m, c j * rexp (-g j * u)) (c0 + ∑ j ∈ range m, c j * rexp (-g j * RX i)) (c0 + ∑ j ∈ range m, c j * rexp (-g j * RX (i + 1))) (∑ j ∈ range m, |c j| * ((if i < nR then (g j * (RX (i + 1) - RX i)) ^ 2 / 8 else 1) * rexp (-g j * RX i)))
  have e : ∀ f, Enc s (rad f u) (RV f i) (RV f (i + 1)) (RE f i) := fun f => h _ _ _ _ (rg_pos f)
  have r0 := (F.rpos_ i hi).trans (e 0).lo
  --> r0 : 1 / 1000 ≤ rad 0 u
  refine ⟨r0, ?_, ?_, fun t ht => ⟨?_, (F.rinv_ i hi t ht).1.trans_le (e _).lo, (F.rinv_ i hi t ht).2.trans ((e _).mul (e _)).lo,
    sub_nonneg.1 ((F.rbar_ i hi t ht).trans ((e _).sub (e _)).lo)⟩⟩
  --> ⊢ √u * (rad 0 u * rad 1 u + 1) ≤ rad 0 u
  · have x := ((e 0).mul (e 1)).addc 1
    --> x : Enc s (rad 0 u * rad 1 u + 1) (RV 0 i * RV 1 i + 1) (RV 0 (i + 1) * RV 1 (i + 1) + 1) (me (RV 0 i) (RV 0 (i + 1)) (RE 0 i) (RV 1 i) (RV 1 (i + 1)) (RE 1 i))
    rcases F.rrep_ i hi with k | ⟨l, k⟩
    --> k : max (rxv i) (rxv (i + 1)) + mef 0 1 i ≤ 0
    · linarith [mul_nonpos_of_nonneg_of_nonpos (sqrt_nonneg u) (x.hi.trans k)]
    --> l : i < nR
    --> k : 0 ≤ min (rdf i) (rdf (i + 1)) - (mef 0 0 i + rsq i (rxv i) (rxv (i + 1)) (mef 0 1 i) 0)
    have := k.trans (((e 0).mul (e 0)).sub ((ev.addc 0).mul (x.mul x))).lo
    --> this : 0 ≤ rad 0 u * rad 0 u - (v + 0) * ((rad 0 u * rad 1 u + 1) * (rad 0 u * rad 1 u + 1))
    rw [ve l] at this
    --> this : 0 ≤ rad 0 u * rad 0 u - (u + 0) * ((rad 0 u * rad 1 u + 1) * (rad 0 u * rad 1 u + 1))
    refine le_of_sq_le_sq ?_ (by linarith); rw [mul_pow, sq_sqrt hu]; /-> ⊢ u * (rad 0 u * rad 1 u + 1) ^ 2 ≤ rad 0 u ^ 2 -/ linarith
  --> ⊢ 1 ≤ (alpha / 2 * u + delta) * rad 2 u
  · have k := (F.rgreen_ i hi).1.trans ((ev.addc kap).mul (e 2)).lo
    --> k : 2 / alpha ≤ (v + kap) * rad 2 u
    have a := F.sizes_.2.2.2
    --> a : 0 < alpha
    have := k.trans (mul_le_mul_of_nonneg_right (add_le_add_left vu kap) ((F.rgreen_ i hi).2.trans (e 2).lo))
    --> this : 2 / alpha ≤ (u + kap) * rad 2 u
    rw [div_le_iff₀ a, kap] at this
    --> this : 2 ≤ (u + 2 * delta / alpha) * rad 2 u * alpha
    have z : (u + 2 * delta / alpha) * rad 2 u * alpha = 2 * ((alpha / 2 * u + delta) * rad 2 u) := by field_simp
    linarith
  --> t : ℕ;  ht : t < 2  ⊢ chg t ≤ √(u + eta ^ 2) * (rad (3 + t) u + rad (9 + t) u)
  · have x := (e (3 + t)).add (e (9 + t))
    --> x : Enc s (rad (3 + t) u + rad (9 + t) u) (RV (3 + t) i + RV (9 + t) i) (RV (3 + t) (i + 1) + RV (9 + t) (i + 1)) (RE (3 + t) i + RE (9 + t) i)
    have p := (F.rnuc_ i hi t ht).1.trans x.lo
    --> p : 0 ≤ rad (3 + t) u + rad (9 + t) u
    have k := ((F.rnuc_ i hi t ht).2.trans ((ev.addc (eta ^ 2)).mul (x.mul x)).lo).trans
      (mul_le_mul_of_nonneg_right (add_le_add_left vu _) (mul_self_nonneg _))
    --> k : chg t ^ 2 ≤ (u + eta ^ 2) * ((rad (3 + t) u + rad (9 + t) u) * (rad (3 + t) u + rad (9 + t) u))
    refine le_of_sq_le_sq ?_ (mul_nonneg (sqrt_nonneg _) p); rw [mul_pow, sq_sqrt (by positivity)]; /-> ⊢ chg t ^ 2 ≤ (u + eta ^ 2) * (rad (3 + t) u + rad (9 + t) u) ^ 2 -/ linarith

def NC (c : ℕ) : Space := vec fun d => un (nuc c d)
def gp (a u : ℕ) : SF := G (ex a) (vec (cen a u))
def AA (a s : ℕ) : SF := ∑ u ∈ range 2, sg (s * u) • gp a u
/-- The basis functions. -/
def bb (k : ℕ) : SF := ∑ a ∈ range mL, CO k a • AA a (sy k)
def gl (i : ℕ) : SF := G (ga i) (vec (gc i))
def BF : Bil SF := alpha • T + delta • S
def KK : Bil SF := KF (rc0 2) (rn 2) (rc 2) (rg 2)
def WF (f c : ℕ) : Bil SF := rc0 (f + c / 2) • S + ∑ j ∈ range (rn (f + c / 2)), rc (f + c / 2) j • sm.compr₂ (S (G (rg (f + c / 2) j) (NC c)))
def FM (t : ℕ) : Bil SF := if t = 0 then S else if t = 1 then BF else if t = 2 then KK else if t = 3 then ∑ c ∈ range 4, WF 3 c else WF 5 (t - 4)
theorem BF_def (f g) : BF f g = alpha * T f g + delta * S f g := rfl
theorem WF_def (f c u v) : WF f c u v = rc0 (f + c / 2) * S u v + ∑ j ∈ range (rn (f + c / 2)), rc (f + c / 2) j * S (G (rg (f + c / 2) j) (NC c)) (sm u v) := by
  simp [WF]
theorem WF_has (f c u v) : HasI (fun x => rad (f + c / 2) (d2 x (NC c)) * (u x * v x)) (WF f c u v) :=
  (((S_has u v).mul _).add (HasI.sum _ fun j => (S_has _ _).mul _)).cg
    (fun x => by simp only [rad, G_apply (rg_pos _ _), sm_apply, add_mul, sum_mul, mul_assoc]) (WF_def f c u v).symm
theorem sm_comm (f g) : sm f g = sm g f := by ext x; /-> x : Space  ⊢ ((sm f) g) x = ((sm g) f) x -/ simp [mul_comm]
theorem BF_symm (f g) : BF f g = BF g f := by simp only [BF_def, SP.symm f, TP.symm f]
theorem KK_symm (f g) : KK f g = KK g f := by simp only [KK, KF_def, SP.symm f, KG_symm _ f]
theorem WF_symm (t c f g) : WF t c f g = WF t c g f := by simp only [WF_def, SP.symm f, sm_comm f]
theorem FM_symm (t f g) : FM t f g = FM t g f := by
  unfold FM; /-> ⊢ ((if t = 0 then S else if t = 1 then BF else if t = 2 then KK else if t = 3 then ∑ c ∈ range 4, WF 3 c else WF 5 (t - 4)) f) g = ((if t = 0 then S else if t = 1 then BF else if t = 2 then KK else if t = 3 then ∑ c ∈ range 4, WF 3 c else WF 5 (t - 4)) g) f -/ split_ifs <;> simp only [SP.symm f, BF_symm f, KK_symm f, WF_symm _ _ f, LinearMap.sum_apply]

theorem prim_eq (t a u b v) : prim t a u b v = FM t (gp a u) (gp b v) := by
  have w : ∀ f c A B, WF f c (G (ex a) A) (G (ex b) B) = exp (-(ex a * ex b / (ex a + ex b)) * d2 A B) *
      wint (f + c / 2) (ex a + ex b) (d2 (NC c) (mid (ex a) A (ex b) B)) := fun f c A B => by
    --> f c : ℕ;  A B : Space
    --> ⊢ ((WF f c) (G (ex a) A)) (G (ex b) B) = rexp (-(ex a * ex b / (ex a + ex b)) * d2 A B) * wint (f + c / 2) (ex a + ex b) (d2 (NC c) (mid (ex a) A (ex b) B))
    simp only [WF_def, wint, sm_G (ex_pos a) (ex_pos b), map_smul, S_G (rg_pos _ _) (add_pos (ex_pos a) (ex_pos b)), n_ov]
    --> ⊢ rc0 (f + c / 2) * (S (G (ex a) A)) (G (ex b) B) + ∑ x ∈ range (rn (f + c / 2)), rc (f + c / 2) x * … • ov (rg (f + c / 2) x) (ex a + ex b) (d2 (NC c) (mid (ex a) A (ex b) B)) = rexp (-(ex a * ex b / (ex a + ex b)) * d2 A B) * (rc0 (f + c / 2) * √(π / (ex a + ex b)) ^ 3 + ∑ j ∈ range (rn (f + c / 2)), rc (f + c / 2) j * ov (rg (f + c / 2) j) (ex a + ex b) (d2 (NC c) (mid (ex a) A (ex b) B)))
    rw [S_G (ex_pos a) (ex_pos b), ov, mul_add]; /-> ⊢ rc0 (f + c / 2) * (… * √(π / (ex a + ex b)) ^ 3) + ∑ x ∈ range (rn (f + c / 2)), rc (f + c / 2) x * … • ov (rg (f + c / 2) x) (ex a + ex b) (d2 (NC c) (mid (ex a) A (ex b) B)) = rexp (-(ex a * ex b / (ex a + ex b)) * d2 A B) * (rc0 (f + c / 2) * √(π / (ex a + ex b)) ^ 3) + rexp (-(ex a * ex b / (ex a + ex b)) * d2 A B) * … -/ congr 1 <;> sum_calc
  unfold prim FM gp; dsimp only
  split_ifs <;> simp only [w, LinearMap.sum_apply, BF_def, KK, KF_def, S_G (ex_pos a) (ex_pos b), T_G (ex_pos a) (ex_pos b),
    KG_G (ex_pos a) (ex_pos b) (rg_pos _ _), NC, mid_vec, d2_vec, n_ov, n_k1, prod_range, vec_apply]
theorem MM_eq (t k l) : MM t k l = FM t (bb k) (bb l) := by
  have p : ∀ s z a b, PS t s z a b = FM t (AA a s) (AA b z) := fun s z a b => by
    --> s z a b : ℕ  ⊢ PS t s z a b = ((FM t) (AA a s)) (AA b z)
    rw [PS, AA, AA, bil_sum]; refine sp0 fun u _ => sp0 fun v _ => ?_
    --> u : ℕ;  x✝¹ : u ∈ range 2;  v : ℕ;  x✝ : v ∈ range 2
    --> ⊢ (sg (s * u + z * v) * if b ≤ a then PM t a u b v else PM t b v a u) = sg (s * u) * ((FM t) (gp a u)) (gp b v) * sg (z * v)
    simp only [PM, prim_eq, sg_add, FM_symm t (gp b v)]; /-> ⊢ (sg (s * u) * sg (z * v) * if b ≤ a then if b ≤ a then ((FM t) (gp a u)) (gp b v) else 0 else if a ≤ b then ((FM t) (gp a u)) (gp b v) else 0) = … -/ split_ifs <;> first | omega | ring1
  have q : ∀ k l, l ≤ k → ML t k l = FM t (bb k) (bb l) := fun k l h => by simp only [ML, if_pos h, PQ, p, bb, bil_sum]; /-> h : l ≤ k  ⊢ ∑ x ∈ range mL, CO k x * ∑ x_1 ∈ range mL, CO l x_1 * ((FM t) (AA x (sy k))) (AA x_1 (sy l)) = ∑ i ∈ range mL, ∑ j ∈ range mL, CO k i * ((FM t) (AA i (sy k))) (AA j (sy l)) * CO l j -/ sum_calc
  unfold MM; split_ifs with h
  --> h : l ≤ k  ⊢ ML t k l = ((FM t) (bb k)) (bb l)
  · exact q _ _ h
  --> h : ¬l ≤ k  ⊢ ML t l k = ((FM t) (bb k)) (bb l)
  · rw [FM_symm]; /-> ⊢ ML t l k = ((FM t) (bb l)) (bb k) -/ exact q _ _ (by omega)
theorem MM0 (k l) : MM 0 k l = S (bb k) (bb l) := MM_eq ..
theorem bb_sub (F : Facts) : PSD nL fun i j => dl i j - S (bb i) (bb j) := PSD.congr F.sub1_ fun i _ j _ => by rw [MM0]; /-> ⊢ Numerics.dl i j - (S (bb i)) (bb j) = dl i j - (S (bb i)) (bb j) -/ rfl
theorem PSD.mono {n m A} (h : PSD n A) (l : m ≤ n) : PSD m A := h.pull (range m) id fun _ hi => (mem_range.1 hi).trans_le l
theorem bb_act (F : Facts) {p} (h : p < nK) : bb p = ∑ a ∈ range mK, CO p a • AA a (sy p) := by
  rw [← sum_cut F.sizes_.2.2.1]; refine sp0 fun a _ => ?_
  --> a : ℕ;  x✝ : a ∈ range mL  ⊢ CO p a • AA a (sy p) = if a < mK then CO p a • AA a (sy p) else 0
  split_ifs with e; /-> e : a < mK  ⊢ CO p a • AA a (sy p) = CO p a • AA a (sy p) -/ · rfl
  --> e : ¬a < mK  ⊢ CO p a • AA a (sy p) = 0
  rw [CO, if_pos ⟨h, not_lt.1 e⟩, zero_smul]

theorem OG_eq (i k) : OG i k = S (gl i) (bb k) := by
  simp only [OG, O0, bb, map_sum, map_smul, mul_sum, smul_eq_mul]; refine sp0 fun a _ => ?_
  --> a : ℕ;  x✝ : a ∈ range mL
  --> ⊢ sg (sy k * i) * (CO k a * OA (i / 2) (sy k) a) = CO k a * (S (gl i)) (AA a (sy k))
  rw [mul_left_comm]; congr 1
  --> ⊢ sg (sy k * i) * OA (i / 2) (sy k) a = (S (gl i)) (AA a (sy k))
  simp only [OA, AA, sum2, map_add, map_smul, gl, gp, S_G (ga_pos _) (ex_pos _), d2_vec, sum3, n_ov]
  have e : sg (2 * (i / 2)) = sg 0 := sg_congr (by omega)
  rcases Nat.mod_two_eq_zero_or_one i with h | h
  --> h : i % 2 = 0  ⊢ (long)
  · have a : sg i = sg 0 := sg_congr h
    have b : sg (sy k * i) = sg 0 := sg_congr (by rw [Nat.mul_mod, h]; /-> ⊢ sy k % 2 * 0 % 2 = 0 % 2 -/ simp)
    simp [ga, gc, cen, ms, a, b, e]
  --> h : i % 2 = 1  ⊢ (long)
  · have a : sg i = sg 1 := sg_congr h
    have b : sg (sy k * i) = sg (sy k) := sg_congr (by rw [Nat.mul_mod, h]; /-> ⊢ sy k % 2 * 1 % 2 = sy k % 2 -/ simp)
    have n1 : ∀ x y, (un (-x) - un y) ^ 2 = (un x - un (-y)) ^ 2 := fun x y => by unfold un; /-> x y : ℝ  ⊢ (-x / 1000000000000 - y / 1000000000000) ^ 2 = (x / 1000000000000 - -y / 1000000000000) ^ 2 -/ ring
    rcases sg_cases (sy k) with c | c <;> simp [ga, gc, cen, ms, a, b, e, n1, c] <;> ring

def rho : Space ≃ₗᵢ[ℝ] Space := LinearIsometryEquiv.piLpCongrRight 2 fun k : Fin 3 => if k.val < 2 then .neg ℝ else .refl ℝ ℝ
theorem rho_apply (x) (k : Fin 3) : rho x k = if k.val < 2 then -x k else x k := by fin_cases k <;> rfl
theorem rho_rho (x) : rho (rho x) = x := by ext k; simp only [rho_apply]; /-> k : Fin 3  ⊢ (if ↑k < 2 then -if ↑k < 2 then -x.ofLp k else x.ofLp k else if ↑k < 2 then -x.ofLp k else x.ofLp k) = x.ofLp k -/ split_ifs <;> simp
theorem G_rho {a} (ha : 0 < a) (c : ℕ → ℝ) {u v} (h : sg v = -sg u) (x) :
    G a (vec fun d => un (ms v d * c d)) x = G a (vec fun d => un (ms u d * c d)) (rho x) := by
  simp only [G_apply ha, d2]; congr 2; refine sp0 fun k _ => ?_
  --> k : Fin 3;  x✝ : k ∈ univ
  --> ⊢ (x.ofLp k - (vec fun d => un (ms v d * c d)).ofLp k) ^ 2 = ((rho x).ofLp k - (vec fun d => un (ms u d * c d)).ofLp k) ^ 2
  simp only [vec_apply, rho_apply, ms, h, un]; /-> ⊢ (x.ofLp k - (if ↑k < 2 then -sg u else 1) * c ↑k / 1000000000000) ^ 2 = ((if ↑k < 2 then -x.ofLp k else x.ofLp k) - (if ↑k < 2 then sg u else 1) * c ↑k / 1000000000000) ^ 2 -/ split_ifs <;> ring
def flp (i : ℕ) : ℕ := 2 * (i / 2) + (i + 1) % 2
theorem gl_flp (i x) : gl (flp i) x = gl i (rho x) := by
  have b : flp i / 2 = i / 2 := by unfold flp; /-> ⊢ (2 * (i / 2) + (i + 1) % 2) / 2 = i / 2 -/ omega
  unfold gl ga gc; rw [b]
  --> ⊢ (G (pos (gex (i / 2))) (vec fun d => un (ms (flp i) d * gcen (i / 2) d))) x = (G (pos (gex (i / 2))) (vec fun d => un (ms i d * gcen (i / 2) d))) (rho x)
  exact G_rho (pos_pos _) _ (by rw [sg_congr (b := i + 1) (by unfold flp; omega), sg_add]; simp) x

def ub (t k : ℕ) : SF := ∑ i ∈ range nL, UD t k i • bb i
def G0 (r : ℕ) : Bil SF := KK - ∑ k ∈ range r, (S.flip (ub 0 k)).smulRight (S.flip (ub 0 k))
theorem G0_def (r f g) : G0 r f g = KK f g - ∑ k ∈ range r, S f (ub 0 k) * S g (ub 0 k) := by simp [G0]
theorem G0_symm (r f g) : G0 r f g = G0 r g f := by simp only [G0_def, KK_symm f, mul_comm (S f _)]
theorem gov_eq (a b) : gov a b = S (gl a) (gl b) := by rw [gl, gl, S_G (ga_pos _) (ga_pos _), d2_vec]; /-> ⊢ gov a b = ov (ga a) (ga b) (∑ d ∈ range 3, (gc a d - gc b d) ^ 2) -/ rfl
theorem gi_eq (F : Facts) {i} (h : i < nT + nP) (d) (k : d < 3) : Numerics.pos (g1 d (gi i d) 0) = ga i ∧ un (g1 d (gi i d) 1) = gc i d := by
  rw [(F.gi_ i h d k).1, (F.gi_ i h d k).2]; /-> ⊢ pos (gex (i / 2)) = ga i ∧ un (ms i d * gcen (i / 2) d) = gc i d -/ exact ⟨rfl, rfl⟩
theorem gg0_eq (F : Facts) {r a b} (hr : r ≤ rU) (l : b ≤ a) (ha : a < nT + nP) :
    gg0 a b (gee r 0 (a / 2) (b / 2)) (gee r 1 (a / 2) (b / 2)) = G0 (r * 2) (gl a) (gl b) := by
  have hb : b < nT + nP := by omega
  have p : ∀ i s k, s < 2 → k < r → S (gl i) (ub 0 (2 * k + s)) = sg (s * i) * EG s (i / 2) k := fun i s k hs hk => by
    --> i s k : ℕ;  hs : s < 2;  hk : k < r  ⊢ (S (gl i)) (ub 0 (2 * k + s)) = sg (s * i) * EG s (i / 2) k
    simp only [EG, ub]; lin; refine sp0 fun j _ => ?_
    --> j : ℕ;  x✝ : j ∈ range nL
    --> ⊢ UD 0 (2 * k + s) j * (S (gl i)) (bb j) = sg (s * i) * (UD 0 (2 * k + s) j * O0 (i / 2) j)
    by_cases h : sy j = s
    --> h : sy j = s
    · rw [← OG_eq, OG, h]; /-> ⊢ UD 0 (2 * k + s) j * (sg (s * i) * O0 (i / 2) j) = sg (s * i) * (UD 0 (2 * k + s) j * O0 (i / 2) j) -/ ring
    --> h : ¬sy j = s
    · rw [UD, if_pos (.inr ⟨rfl, by omega, by omega⟩)]; /-> ⊢ 0 * (S (gl i)) (bb j) = sg (s * i) * (0 * O0 (i / 2) j) -/ ring
  have e : gee r 0 (a / 2) (b / 2) + sg (a + b) * gee r 1 (a / 2) (b / 2) = ∑ k ∈ range (r * 2), S (gl a) (ub 0 k) * S (gl b) (ub 0 k) := by
    have := sum_blocks r 2 fun k s => S (gl a) (ub 0 (2 * k + s)) * S (gl b) (ub 0 (2 * k + s))
    --> this : ∑ i ∈ range (r * 2), (S (gl a)) (ub 0 (2 * (i / 2) + i % 2)) * (S (gl b)) (ub 0 (2 * (i / 2) + i % 2)) = ∑ b_1 ∈ range r, ∑ i ∈ range 2, (S (gl a)) (ub 0 (2 * b_1 + i)) * (S (gl b)) (ub 0 (2 * b_1 + i))
    simp only [Nat.div_add_mod] at this
    --> this : ∑ x ∈ range (r * 2), (S (gl a)) (ub 0 x) * (S (gl b)) (ub 0 x) = …
    rw [this]; simp only [gee, if_pos (Nat.div_le_div_right l), mul_sum, ← sum_add_distrib]; refine sp0 fun k hk => ?_
    --> k : ℕ;  hk : k ∈ range r
    --> ⊢ EG 0 (a / 2) k * EG 0 (b / 2) k + sg (a + b) * (EG 1 (a / 2) k * EG 1 (b / 2) k) = ∑ i ∈ range 2, (S (gl a)) (ub 0 (2 * k + i)) * (S (gl b)) (ub 0 (2 * k + i))
    rw [sum2]; simp only [p _ 0 k (by omega) (mem_range.1 hk), p _ 1 k (by omega) (mem_range.1 hk)]
    --> ⊢ … = sg (0 * a) * EG 0 (a / 2) k * (sg (0 * b) * EG 0 (b / 2) k) + sg (1 * a) * EG 1 (a / 2) k * (sg (1 * b) * EG 1 (b / 2) k)
    simp only [zero_mul, one_mul, sg_zero, sg_add]; /-> ⊢ EG 0 (a / 2) k * EG 0 (b / 2) k + sg a * sg b * (EG 1 (a / 2) k * EG 1 (b / 2) k) = EG 0 (a / 2) k * EG 0 (b / 2) k + sg a * EG 1 (a / 2) k * (sg b * EG 1 (b / 2) k) -/ ring
  simp only [gg0, G0_def, e, KK, KF_def, gov_eq]; congr 2; refine sp0 fun j _ => ?_
  --> j : ℕ;  x✝ : j ∈ range (rn 2)
  --> ⊢ KX (gi a 0) (gi b 0) j * KY (gi a 1) (gi b 1) j * KZ (gi a 2) (gi b 2) j = rc 2 j * ((KG (rg 2 j)) (gl a)) (gl b)
  simp [KX, KY, KZ, kk1, gi_eq F ha, gi_eq F hb, gl, KG_G (ga_pos _) (ga_pos _) (rg_pos _ _), Fin.prod_univ_three, vec_apply, n_k1, mul_assoc]

def pj (a : ℕ) : SF := ∑ p ∈ range nK, SA a p • bb p
def qq (a : ℕ) : SF := gl a - pj a
def tO (a : ℕ) : SF := ∑ p ∈ range 9, SA a p • bb p
def tV (a : ℕ) : SF := (1 / 2 : ℝ) • (gl a + pj a) - tO a
def gf (f : ℕ) : SF := G (fa f) (vec (fc f))
def rr (q : ℕ) : SF := ∑ f ∈ range nF, ∑ p ∈ range nK, YH q f p • sm (gf f) (bb p)
end HP
end

noncomputable section
namespace HP
open MeasureTheory Finset Real
open Numerics hiding dl ov md k1 me ce

theorem quad_le {a b m : ℝ} (h : ∀ t, 2 * (t * b) - t * (t * a) ≤ m) : b * b ≤ a * m := by
  have := discrim_le_zero (a := a) (b := -2 * b) (c := m) fun t => by linarith [h t]
  --> this : discrim a (-2 * b) m ≤ 0
  unfold discrim at this; /-> this : (-2 * b) ^ 2 - 4 * a * m ≤ 0 -/ linarith

theorem orth {V : Type*} [AddCommGroup V] [Module ℝ V] {B : Bil V} (hB : IsP B) (b : ℕ → V) (n : ℕ) :
    ∀ ψ, ∃ (d : ℕ → ℝ) (η : V), ψ = ∑ i ∈ range n, d i • b i + η ∧ ∀ k < n, B (b k) η = 0 := by
  induction n with
  --> ⊢ ∀ (ψ : V), ∃ d η, ψ = ∑ i ∈ range 0, d i • b i + η ∧ ∀ k < 0, (B (b k)) η = 0
  | zero => exact fun ψ => ⟨0, ψ, by simp, by simp⟩
  | succ n ih =>
    --> ih : ∀ (ψ : V), ∃ d η, ψ = ∑ i ∈ range n, d i • b i + η ∧ ∀ k < n, (B (b k)) η = 0
    --> ⊢ ∀ (ψ : V), ∃ d η, ψ = ∑ i ∈ range (n + 1), d i • b i + η ∧ ∀ k < n + 1, (B (b k)) η = 0
    intro ψ
    --> ψ : V
    obtain ⟨d, η, e, o⟩ := ih ψ; obtain ⟨c, v, f, p⟩ := ih (b n)
    --> d : ℕ → ℝ;  η : V;  e : ψ = ∑ i ∈ range n, d i • b i + η;  o : ∀ k < n, (B (b k)) η = 0;  c : ℕ → ℝ
    --> v : V;  f : b n = ∑ i ∈ range n, c i • b i + v;  p : ∀ k < n, (B (b k)) v = 0
    obtain ⟨t, ht⟩ : ∃ t, B v η = t * B v v := by
      by_cases z : B v v = 0
      --> z : (B v) v = 0
      · have := quad_le (a := B v v) (b := B v η) (m := B η η) fun t => by have := hB.two (t • v) η; addl at this; /-> t : ℝ;  this : 2 * (t * (B v) η) ≤ t * (t * (B v) v) + (B η) η  ⊢ 2 * (t * (B v) η) - t * (t * (B v) v) ≤ (B η) η -/ linarith
        --> this : (B v) η * (B v) η ≤ (B v) v * (B η) η
        rw [z] at this; /-> this : (B v) η * (B v) η ≤ 0 * (B η) η -/ exact ⟨0, by nlinarith⟩
      --> z : ¬(B v) v = 0
      · exact ⟨_, (div_mul_cancel₀ _ z).symm⟩
    have q : ∀ k < n, B (b k) (η - t • v) = 0 := fun k h => by simp [o k h, p k h]
    refine ⟨fun i => if i = n then t else d i - t * c i, η - t • v, ?_, fun k h => ?_⟩
    --> ⊢ ψ = ∑ i ∈ range (n + 1), (fun i => if i = n then t else d i - t * c i) i • b i + (η - t • v)
    · rw [sum_range_succ, sp0 (g := fun i => d i • b i - t • c i • b i) fun i hi => by simp [(mem_range.1 hi).ne, sub_smul, mul_smul]]
      --> ⊢ ψ = ∑ a ∈ range n, (d a • b a - t • c a • b a) + … n • b n + (η - t • v)
      simp only [if_true, sum_sub_distrib, ← smul_sum]; rw [f, e]; /-> ⊢ ∑ i ∈ range n, d i • b i + η = ∑ x ∈ range n, d x • b x - t • ∑ x ∈ range n, c x • b x + t • (∑ i ∈ range n, c i • b i + v) + (η - t • v) -/ module
    --> k : ℕ;  h : k < n + 1  ⊢ (B (b k)) (η - t • v) = 0
    rcases Nat.lt_succ_iff_lt_or_eq.1 h with h | rfl
    --> h : k < n
    · exact q k h
    --> ih : ∀ (ψ : V), ∃ d η, ψ = ∑ i ∈ range k, d i • b i + η ∧ ∀ k_1 < k, (B (b k_1)) η = 0
    --> e : ψ = ∑ i ∈ range k, d i • b i + η;  o : ∀ k_1 < k, (B (b k_1)) η = 0
    --> f : b k = ∑ i ∈ range k, c i • b i + v;  p : ∀ k_1 < k, (B (b k_1)) v = 0
    --> q : ∀ k_1 < k, (B (b k_1)) (η - t • v) = 0;  h : k < k + 1
    rw [f, LinearMap.map_add₂, LinearMap.map_sum₂, sum_eq_zero fun i hi => by rw [LinearMap.map_smul₂, q i (mem_range.1 hi), smul_zero]]
    --> ⊢ 0 + (B v) (η - t • v) = 0
    simp [ht]

theorem rU_le {r} (h : r ≤ rU) : r * 2 ≤ nL := by unfold rU at h; /-> h : r ≤ min (sz 14) (nL / 2) -/ omega

variable (F : Facts)
include F
theorem BFP : IsP BF := ⟨BF_symm, fun f => add_nonneg (mul_nonneg F.sizes_.2.2.2.le (TP.nn f)) (mul_nonneg (pos_pos _).le (SP.nn f))⟩

theorem ub_sub {t} (ht : t < 6) {K : Bil SF} (s : ∀ f g, K f g = K g f) (e : ∀ i j, KM t i j = K (bb i) (bb j)) :
    PSD nL fun k l => dl k l - K (ub t k) (ub t l) :=
  psd_lower (F.ud_ t ht) (fun k l h => by
    --> ⊢ ∑ i ∈ range (ul t l), UD t l i * KU t k i = (K (ub t k)) (ub t l)
    have c : ∀ k, ub t k = ∑ i ∈ range (ul t k), UD t k i • bb i := fun k => by
      --> h : l ≤ k✝  ⊢ ub t k = ∑ i ∈ range (ul t k), UD t k i • bb i
      rw [← sum_cut (show ul t k ≤ nL from min_le_right _ _)]; refine sp0 fun i _ => ?_
      --> i : ℕ;  x✝ : i ∈ range nL  ⊢ UD t k i • bb i = if i < ul t k then UD t k i • bb i else 0
      split_ifs with h; /-> h : i < ul t k  ⊢ UD t k i • bb i = UD t k i • bb i -/ · rfl
      --> h : ¬i < ul t k  ⊢ UD t k i • bb i = 0
      rw [UD, if_pos (.inl (not_lt.1 h)), zero_smul]
    have m : ul t l ≤ ul t k := by unfold ul; /-> ⊢ min (if t = 0 then nL else l + 1) nL ≤ min (if t = 0 then nL else k + 1) nL -/ split_ifs <;> omega
    rw [s, c l, LinearMap.map_sum₂]; refine sp0 fun i hi => ?_
    --> i : ℕ;  hi : i ∈ range (ul t l)  ⊢ UD t l i * KU t k i = (K (UD t l i • bb i)) (ub t k)
    rw [KU, if_pos ((mem_range.1 hi).trans_le m), c k]; simp only [e]; sum_calc) fun _ _ => s _ _
omit F in
theorem uu_eq (t) (f : SF) : qf nL (uu t) (fun i => S (bb i) f) (fun i => S (bb i) f) = ∑ k ∈ range nL, S (ub t k) f * S (ub t k) f := by
  refine (qf_lower (A := fun i j => ∑ k ∈ range nL, UD t k i * UD t k j) (fun _ _ => by sum_swap) _ _).trans ?_
  --> ⊢ (qf nL (fun i j => ∑ k ∈ range nL, UD t k i * UD t k j) (fun i => (S (bb i)) f) fun i => (S (bb i)) f) = …
  simp only [qf, ub]; /-> ⊢ ∑ x ∈ range nL, ∑ x_1 ∈ range nL, ((S (bb x)) f * ∑ k ∈ range nL, UD t k x * UD t k x_1) * (S (bb x_1)) f = ∑ k ∈ range nL, (S (∑ i ∈ range nL, UD t k i • bb i)) f * (S (∑ i ∈ range nL, UD t k i • bb i)) f -/ sum_calc

theorem mco_flp (t k) : mco t (flp k) = mco t k := by
  obtain ⟨eT, _, _, h⟩ := F.half_
  --> eT : nT % 2 = 0;  left✝¹ : nP % 2 = 0;  left✝ : mx 1 0 ≤ 0
  --> h : ∀ t < 2, ∀ j < rn (7 + t), wi (2 * t) j % 2 = 0 ∧ wi (2 * t + 1) j = wi (2 * t) j + 1
  have a : ga (nT + flp k) = ga (nT + k) := by unfold ga flp; congr 2; /-> ⊢ (nT + (2 * (k / 2) + (k + 1) % 2)) / 2 = (nT + k) / 2 -/ omega
  have b : flp k / 2 = k / 2 := by unfold flp; /-> ⊢ (2 * (k / 2) + (k + 1) % 2) / 2 = k / 2 -/ omega
  have d : ∀ t < 2, ∀ j ∈ range (rn (7 + t)), dl (wi (2 * t) j) (flp k) = dl (wi (2 * t + 1) j) k ∧ dl (wi (2 * t + 1) j) (flp k) = dl (wi (2 * t) j) k := fun t ht j hj => by
    --> ht : t < 2;  j : ℕ;  hj : j ∈ range (rn (7 + t))
    --> ⊢ dl (wi (2 * t) j) (flp k) = dl (wi (2 * t + 1) j) k ∧ dl (wi (2 * t + 1) j) (flp k) = dl (wi (2 * t) j) k
    have := h t ht j (mem_range.1 hj); /-> this : wi (2 * t) j % 2 = 0 ∧ wi (2 * t + 1) j = wi (2 * t) j + 1 -/ constructor <;> exact if_congr (by unfold flp; omega) rfl rfl
  have c : pw (flp k) = pw k := by
    simp only [pw, sum4, n_dl, Nat.reduceDiv, add_assoc (_ + _ : ℝ)]; simp only [← sum_add_distrib]
    refine congrArg₂ _ (sp0 fun j hj => ?_) (sp0 fun j hj => ?_)
    --> j : ℕ;  hj : j ∈ range (rn (7 + 0))
    --> ⊢ dl (wi 0 j) (flp k) * (1 + kW) * rc (7 + 0) j + dl (wi 1 j) (flp k) * (1 + kW) * rc (7 + 0) j = dl (wi 0 j) k * (1 + kW) * rc (7 + 0) j + dl (wi 1 j) k * (1 + kW) * rc (7 + 0) j
    · obtain ⟨p, q⟩ := d 0 (by omega) j hj; /-> p : dl (wi (2 * 0) j) (flp k) = dl (wi (2 * 0 + 1) j) k;  q : dl (wi (2 * 0 + 1) j) (flp k) = dl (wi (2 * 0) j) k -/ rw [p, q, add_comm]
    --> j : ℕ;  hj : j ∈ range (rn (7 + 1))
    --> ⊢ dl (wi 2 j) (flp k) * (1 + kW) * rc (7 + 1) j + dl (wi 3 j) (flp k) * (1 + kW) * rc (7 + 1) j = dl (wi 2 j) k * (1 + kW) * rc (7 + 1) j + dl (wi 3 j) k * (1 + kW) * rc (7 + 1) j
    · obtain ⟨p, q⟩ := d 1 (by omega) j hj; /-> p : dl (wi (2 * 1) j) (flp k) = dl (wi (2 * 1 + 1) j) k;  q : dl (wi (2 * 1 + 1) j) (flp k) = dl (wi (2 * 1) j) k -/ rw [p, q, add_comm]
  simp only [mco, pc, a, b, c]

section
variable {η : SF} (o : ∀ k < nL, BF (bb k) η = 0)
include o
omit F in
theorem orth_sum (d : ℕ → ℝ) : BF (∑ i ∈ range nL, d i • bb i) η = 0 := by
  lin; /-> ⊢ ∑ x ∈ range nL, d x * (BF (bb x)) η = 0 -/ exact sum_eq_zero fun i hi => by rw [o i (mem_range.1 hi), mul_zero]
theorem eta_dual {r} (hr : r ≤ nL) (f) : 2 * S f η - G0 r f f ≤ BF η η := by
  have s := sub_one ((ub_sub F (t := 0) (by omega) BF_symm fun i j => MM_eq 1 i j).mono hr) fun k => S f (ub 0 k)
  --> s : (BF (∑ k ∈ range r, (S f) (ub 0 k) • ub 0 k)) (∑ k ∈ range r, (S f) (ub 0 k) • ub 0 k) ≤ ∑ k ∈ range r, (S f) (ub 0 k) * (S f) (ub 0 k)
  have z : BF (∑ k ∈ range r, S f (ub 0 k) • ub 0 k) η = 0 := by
    lin; /-> ⊢ ∑ x ∈ range r, (S f) (ub 0 x) * (BF (ub 0 x)) η = 0 -/ exact sum_eq_zero fun i _ => mul_eq_zero_of_right _ (orth_sum o _)
  have e : S f (∑ k ∈ range r, S f (ub 0 k) • ub 0 k) = ∑ k ∈ range r, S f (ub 0 k) * S f (ub 0 k) := by lin
  generalize ∑ k ∈ range r, S f (ub 0 k) • ub 0 k = χ at *
  --> χ : SF;  s : (BF χ) χ ≤ ∑ k ∈ range r, (S f) (ub 0 k) * (S f) (ub 0 k);  z : (BF χ) η = 0
  --> e : (S f) χ = ∑ k ∈ range r, (S f) (ub 0 k) * (S f) (ub 0 k)
  have g : 2 * S f (χ + η) - KK f f ≤ BF (χ + η) (χ + η) :=
    green F.sizes_.2.2.2.le (pos_pos _) (rg_pos 2) (fun u hu => (radial F hu).2.2.1) f (χ + η)
  addl at g; rw [G0_def]; /-> g : 2 * ((S f) χ + (S f) η) - (KK f) f ≤ (BF χ) χ + (BF η) χ + ((BF χ) η + (BF η) η)  ⊢ 2 * (S f) η - ((KK f) f - ∑ k ∈ range r, (S f) (ub 0 k) * (S f) (ub 0 k)) ≤ (BF η) η -/ linarith [BF_symm χ η]
theorem eta_e : qf nL UE (fun i => S (bb i) η) (fun i => S (bb i) η) ≤ BF η η := by
  refine (uu_eq 1 η).trans_le (bessel (ub_sub F (by omega) (G0_symm nL) fun i j => ?_) (S.flip η) (eta_dual F o le_rfl))
  --> i j : ℕ  ⊢ KM 1 i j = ((G0 nL) (bb i)) (bb j)
  have e : ∀ i k, EB i k = S (bb i) (ub 0 k) := fun i k => by simp only [EB, ub, MM0]; /-> k : ℕ  ⊢ ∑ x ∈ range nL, UD 0 k x * (S (bb i)) (bb x) = (S (bb i)) (∑ i ∈ range nL, UD 0 k i • bb i) -/ lin
  simp [KM, e, MM_eq, FM, G0_def]
omit o in
theorem G0T_eq (x : ℕ → ℝ) : qf nT G0T x x = G0 (rU * 2) (∑ a ∈ range nT, x a • gl a) (∑ a ∈ range nT, x a • gl a) := by
  rw [bil_sum]; refine sp0 fun a ha => sp0 fun b hb => ?_
  --> a : ℕ;  ha : a ∈ range nT;  b : ℕ;  hb : b ∈ range nT
  --> ⊢ x a * G0T a b * x b = x a * ((G0 (rU * 2)) (gl a)) (gl b) * x b
  have ha : a < nT + nP := by have := mem_range.1 ha; /-> this : a < nT -/ omega
  have hb : b < nT + nP := by have := mem_range.1 hb; /-> this : b < nT -/ omega
  simp only [G0T, G0L, EET]; split_ifs with h k
  --> h : b ≤ a  ⊢ x a * gg0 a b (gee rU 0 (a / 2) (b / 2)) (gee rU 1 (a / 2) (b / 2)) * x b = …
  · rw [gg0_eq F le_rfl h ha]
  --> h : ¬b ≤ a;  k : a ≤ b
  --> ⊢ x a * gg0 b a (gee rU 0 (b / 2) (a / 2)) (gee rU 1 (b / 2) (a / 2)) * x b = …
  · rw [gg0_eq F le_rfl k hb, G0_symm]
  --> h : ¬b ≤ a;  k : ¬a ≤ b  ⊢ x a * 0 * x b = x a * ((G0 (rU * 2)) (gl a)) (gl b) * x b
  · omega
theorem eta_sq (x : ℕ → ℝ) : (∑ a ∈ range nT, x a * S (gl a) η) * (∑ a ∈ range nT, x a * S (gl a) η) ≤ qf nT G0T x x * BF η η := by
  have e : ∑ a ∈ range nT, x a * S (gl a) η = S (∑ a ∈ range nT, x a • gl a) η := by lin
  rw [G0T_eq F, e]; refine quad_le fun t => ?_
  --> t : ℝ
  --> ⊢ 2 * (t * (S (∑ a ∈ range nT, x a • gl a)) η) - t * (t * ((G0 (rU * 2)) (∑ a ∈ range nT, x a • gl a)) (∑ a ∈ range nT, x a • gl a)) ≤ (BF η) η
  have := eta_dual F o (rU_le le_rfl) (t • ∑ a ∈ range nT, x a • gl a); addl at this; /-> this : 2 * (t * (S (∑ a ∈ range nT, x a • gl a)) η) - t * (t * ((G0 (rU * 2)) (∑ a ∈ range nT, x a • gl a)) (∑ a ∈ range nT, x a • gl a)) ≤ (BF η) η -/ exact this
theorem eta_tr : qf nT SW (fun a => S (gl a) η) (fun a => S (gl a) η) ≤ trS * BF η η := by
  refine sub_nonneg.1 ((schur (range nT) SW (fun a b => G0T a b * BF η η - S (gl a) η * S (gl b) η) F.sw_ (fun x => ?_) fun a b => ?_).trans_eq ?_)
  --> x : ℕ → ℝ
  · exact (sub_nonneg.2 (eta_sq F o x)).trans_eq (by unfold qf; /-> ⊢ (∑ i ∈ range nT, ∑ j ∈ range nT, x i * G0T i j * x j) * (BF η) η - (∑ a ∈ range nT, x a * (S (gl a)) η) * ∑ a ∈ range nT, x a * (S (gl a)) η = … -/ sum_calc)
  --> a b : ℕ
  --> ⊢ G0T a b * (BF η) η - (S (gl a)) η * (S (gl b)) η = G0T b a * (BF η) η - (S (gl b)) η * (S (gl a)) η
  · rw [mul_comm (S (gl a) η)]; congr 2; unfold G0T; /-> ⊢ (if b ≤ a then G0L a b else G0L b a) = if a ≤ b then G0L b a else G0L a b -/ split_ifs with h k <;> first | omega | rfl | rw [le_antisymm h k]
  --> ⊢ ∑ i ∈ range nT, ∑ j ∈ range nT, SW i j * (G0T i j * (BF η) η - (S (gl i)) η * (S (gl j)) η) = trS * (BF η) η - qf nT SW (fun a => (S (gl a)) η) fun a => (S (gl a)) η
  · unfold qf trS; /-> ⊢ … = (∑ a ∈ range nT, ∑ b ∈ range nT, SW a b * G0T a b) * (BF η) η - ∑ i ∈ range nT, ∑ j ∈ range nT, (fun a => (S (gl a)) η) i * SW i j * (fun a => (S (gl a)) η) j -/ sum_calc

omit o in
theorem mesh_ok (b : ℝ) {t} (ht : t < 2) (h : ∀ i < mn 0 + 1, ∀ j < mn 1 + 1, ∀ k < mn 2 + 1, -b ≤ msum t i j k) (x : Space) :
    0 ≤ b + ∑ k ∈ range nP, mco t k * exp (-ga (nT + k) * d2 x (vec (gc (nT + k)))) := by
  obtain ⟨eT, eP, m0, _⟩ := F.half_
  --> eT : nT % 2 = 0;  eP : nP % 2 = 0;  m0 : mx 1 0 ≤ 0
  --> right✝ : ∀ t < 2, ∀ j < rn (7 + t), wi (2 * t) j % 2 = 0 ∧ wi (2 * t + 1) j = wi (2 * t) j + 1
  wlog y0 : 0 ≤ x 1 generalizing x
  --> this : ∀ (x : Space), 0 ≤ x.ofLp 1 → 0 ≤ b + ∑ k ∈ range nP, mco t k * rexp (-ga (nT + k) * d2 x (vec (gc (nT + k))))
  --> y0 : ¬0 ≤ x.ofLp 1
  · refine (this (rho x) (by rw [rho_apply]; simp; linarith)).trans_eq ?_
    --> ⊢ b + ∑ k ∈ range nP, mco t k * rexp (-ga (nT + k) * d2 (rho x) (vec (gc (nT + k)))) = …
    have l : ∀ k ∈ range nP, flp k ∈ range nP := fun k => by simp only [mem_range, flp]; /-> k : ℕ  ⊢ k < nP → 2 * (k / 2) + (k + 1) % 2 < nP -/ omega
    refine congrArg _ ?_
    --> ⊢ ∑ k ∈ range nP, mco t k * rexp (-ga (nT + k) * d2 (rho x) (vec (gc (nT + k)))) = ∑ k ∈ range nP, mco t k * rexp (-ga (nT + k) * d2 x (vec (gc (nT + k))))
    refine sum_nbij' flp flp l l (fun k _ => by unfold flp; omega) (fun k _ => by unfold flp; omega) fun k _ => ?_
    --> k : ℕ;  x✝ : k ∈ range nP
    --> ⊢ … = mco t (flp k) * rexp (-ga (nT + flp k) * d2 x (vec (gc (nT + flp k))))
    rw [mco_flp F, show nT + flp k = flp (nT + k) by unfold flp; omega, ← G_apply (ga_pos _), ← G_apply (ga_pos _)]
    --> ⊢ mco t k * (G (ga (nT + k)) (vec (gc (nT + k)))) (rho x) = mco t k * (G (ga (flp (nT + k))) (vec (gc (flp (nT + k))))) x
    exact congrArg _ (gl_flp _ _).symm
  --> y0 : 0 ≤ x.ofLp 1
  refine (mesh3 mx mn nP b (mco t) (fun k => ga (nT + k)) (fun k => gc (nT + k)) (fun _ => ga_pos _) (msel t) (F.msel_ t ht)
    (fun e d i k => mval e d i (ga (nT + k)) (gc (nT + k) d)) (fun _ _ _ _ => rfl) (fun i hi j hj k hk => (h i hi j hj k hk).trans_eq ?_)
    (x 0) (x 1) (x 2) (m0.trans y0)).trans_eq ?_
  --> i : ℕ;  hi : i < mn 0 + 1;  j : ℕ;  hj : j < mn 1 + 1;  k : ℕ;  hk : k < mn 2 + 1
  --> ⊢ msum t i j k = ∑ t_1 ∈ range nP, mco t t_1 * mval (msel t t_1) 0 i (ga (nT + t_1)) (gc (nT + t_1) 0) * mval (msel t t_1) 1 j (ga (nT + t_1)) (gc (nT + t_1) 1) * mval (msel t t_1) 2 k (ga (nT + t_1)) (gc (nT + t_1) 2)
  · rw [cover F.bcov_ fun a ha k hk => (F.badj_ a ha k hk).1]; refine sp0 fun a ha => ?_
    --> a : ℕ;  ha : a ∈ range nB
    --> ⊢ MR i j t a * MZ t k a = ∑ k_1 ∈ range (bdeg a), mco t (badj a k_1) * mval (msel t (badj a k_1)) 0 i (ga (nT + badj a k_1)) (gc (nT + badj a k_1) 0) * mval (msel t (badj a k_1)) 1 j (ga (nT + badj a k_1)) (gc (nT + badj a k_1) 1) * mval (msel t (badj a k_1)) 2 k (ga (nT + badj a k_1)) (gc (nT + badj a k_1) 2)
    simp only [MR, sum_mul]; refine sp0 fun l hl => ?_
    --> l : ℕ;  hl : l ∈ range (bdeg a)
    --> ⊢ mco t (badj a l) * MV (msel t (badj a 0)) 0 i (gi (nT + badj a l) 0) * MV (msel t (badj a 0)) 1 j (gi (nT + badj a l) 1) * MZ t k a = mco t (badj a l) * mval (msel t (badj a l)) 0 i (ga (nT + badj a l)) (gc (nT + badj a l) 0) * mval (msel t (badj a l)) 1 j (ga (nT + badj a l)) (gc (nT + badj a l) 1) * mval (msel t (badj a l)) 2 k (ga (nT + badj a l)) (gc (nT + badj a l) 2)
    obtain ⟨p, q, r⟩ := F.badj_ a (mem_range.1 ha) l (mem_range.1 hl)
    --> p : badj a l < nP;  q : gi (nT + badj a l) 2 = gi (nT + badj a 0) 2
    --> r : ∀ t < 2, msel t (badj a l) = msel t (badj a 0)
    rw [MZ, ← q, r t ht]; /-> ⊢ … * MV (msel t (badj a 0)) 2 k (gi (nT + badj a l) 2) = mco t (badj a l) * mval (msel t (badj a 0)) 0 i (ga (nT + badj a l)) (gc (nT + badj a l) 0) * mval (msel t (badj a 0)) 1 j (ga (nT + badj a l)) (gc (nT + badj a l) 1) * mval (msel t (badj a 0)) 2 k (ga (nT + badj a l)) (gc (nT + badj a l) 2) -/ simp [MV, gi_eq F (Nat.add_lt_add_left p nT)]
  --> ⊢ b + ∑ t_1 ∈ range nP, mco t t_1 * (rexp (-ga (nT + t_1) * (x.ofLp 0 - gc (nT + t_1) 0) ^ 2) * rexp (-ga (nT + t_1) * (x.ofLp 1 - gc (nT + t_1) 1) ^ 2) * rexp (-ga (nT + t_1) * (x.ofLp 2 - gc (nT + t_1) 2) ^ 2)) = …
  · simp only [exp_d2, Fin.prod_univ_three]; rfl

theorem eta_W : (1 + kW) * ∑ c ∈ range 4, WF 3 c η η ≤ (theta / alpha + eps1) * BF η η + (delta2 - deltaR) * S η η := by
  have k0 : 0 < kW := pos_pos _
  have e0 : 0 < eps1 := pos_pos _
  have a : ∑ c ∈ range 4, WF 3 c η η ≤ ∑ c ∈ range 4, WF 7 c η η := sum_le_sum fun c hc => (WF_has ..).le (WF_has ..) fun x =>
    mul_le_mul_of_nonneg_right ((radial F (d2_nn _ _)).2.2.2 _ (by have := mem_range.1 hc; omega)).2.2.2 (mul_self_nonneg _)
  have p := poin_sum (n := nP) (a := fun k => ga (nT + k)) (c := pc) (w := pw) (A := fun k => vec (gc (nT + k))) (θ := theta) (δ := deltaW)
    (fun _ => ga_pos _) (fun k => by unfold pc; positivity) (mesh_ok F _ (t := 0) (by omega) fun i hi j hj k hk => (F.mesh_ i hi j hj k hk).1)
    (mesh_ok F _ (t := 1) (by omega) fun i hi j hj k hk => (F.mesh_ i hi j hj k hk).2) η
  --> p : ∑ k ∈ range nP, pw k * (S (G (ga (nT + k)) (vec (gc (nT + k))))) ((sm η) η) ≤ theta * (T η) η + deltaW * (S η) η + ∑ k ∈ range nP, pc k * ((S (G (ga (nT + k)) (vec (gc (nT + k))))) η ^ 2 / √(π / ga (nT + k)) ^ 3)
  have w : ∑ k ∈ range nP, pw k * S (gl (nT + k)) (sm η η) = (1 + kW) * (∑ c ∈ range 4, WF 7 c η η - (∑ c ∈ range 4, rc0 (7 + c / 2)) * S η η) := by
    simp only [WF_def, sum_add_distrib, sum_mul, add_sub_cancel_left, pw, mul_sum, n_dl, mul_assoc]
    --> ⊢ ∑ x ∈ range nP, ∑ x_1 ∈ range 4, ∑ x_2 ∈ range (rn (7 + x_1 / 2)), dl (wi x_1 x_2) x * ((1 + kW) * (rc (7 + x_1 / 2) x_2 * (S (gl (nT + x))) ((sm η) η))) = ∑ x ∈ range 4, ∑ i ∈ range (rn (7 + x / 2)), (1 + kW) * (rc (7 + x / 2) i * (S (G (rg (7 + x / 2) i) (NC x))) ((sm η) η))
    refine sp1 fun c hc => sp1 fun j hj => ?_
    --> c : ℕ;  hc : c ∈ range 4;  j : ℕ;  hj : j ∈ range (rn (7 + c / 2))
    --> ⊢ ∑ b ∈ range nP, dl (wi c j) b * ((1 + kW) * (rc (7 + c / 2) j * (S (gl (nT + b))) ((sm η) η))) = (1 + kW) * (rc (7 + c / 2) j * (S (G (rg (7 + c / 2) j) (NC c))) ((sm η) η))
    obtain ⟨l, e, f⟩ := F.wi_ c (mem_range.1 hc) j (mem_range.1 hj)
    --> l : wi c j < nP;  e : gex ((nT + wi c j) / 2) = rgd (7 + c / 2) j
    --> f : ∀ d < 3, ms (nT + wi c j) d * gcen ((nT + wi c j) / 2) d = nuc c d
    have : vec (gc (nT + wi c j)) = NC c := by ext d; /-> d : Fin 3  ⊢ (vec (gc (nT + wi c j))).ofLp d = (NC c).ofLp d -/ simp only [NC, vec_apply, gc, f d d.2]
    rw [sum_dl l, gl, this, ga, e]; /-> ⊢ (1 + kW) * (rc (7 + c / 2) j * (S (G (pos (rgd (7 + c / 2) j)) (NC c))) ((sm η) η)) = … -/ rfl
  have q : PSD nP fun k l => dl k l - G0 (rP * 2) (psc (k / 2) • gl (nT + k)) (psc (l / 2) • gl (nT + l)) :=
    psd_lower (B := fun k l => G0 (rP * 2) (psc (k / 2) • gl (nT + k)) (psc (l / 2) • gl (nT + l))) (PSD.congr F.poin_ fun k hk l hl => by
      --> k : ℕ;  hk : k < nP;  l : ℕ;  hl : l < nP
      --> ⊢ (if l ≤ k then (2 - Numerics.dl k l) * (Numerics.dl k l - psc (k / 2) * psc (l / 2) * gg0 (nT + k) (nT + l) (EEP 0 (k / 2) (l / 2)) (EEP 1 (k / 2) (l / 2))) else 0) = if l ≤ k then (2 - Numerics.dl k l) * (Numerics.dl k l - ((G0 (rP * 2)) (psc (k / 2) • gl (nT + k))) (psc (l / 2) • gl (nT + l))) else 0
      split_ifs with h; swap; /-> h : ¬l ≤ k  ⊢ 0 = 0 -/ · rfl
      --> h : l ≤ k
      --> ⊢ (2 - Numerics.dl k l) * (Numerics.dl k l - psc (k / 2) * psc (l / 2) * gg0 (nT + k) (nT + l) (EEP 0 (k / 2) (l / 2)) (EEP 1 (k / 2) (l / 2))) = (2 - Numerics.dl k l) * (Numerics.dl k l - ((G0 (rP * 2)) (psc (k / 2) • gl (nT + k))) (psc (l / 2) • gl (nT + l)))
      have e : ∀ k, nT / 2 + k / 2 = (nT + k) / 2 := fun k => by have := F.half_.1; /-> hk : k✝ < nP;  h : l ≤ k✝;  this : nT % 2 = 0  ⊢ nT / 2 + k / 2 = (nT + k) / 2 -/ omega
      simp only [EEP, e]; rw [gg0_eq F (r := rP) (min_le_right _ _) (by omega) (by omega)]; addl; ring) (fun _ _ _ => rfl) fun _ _ => G0_symm ..
  have b := bessel q (S.flip η) (eta_dual F o (rU_le (r := rP) (min_le_right _ _)))
  --> b : ∑ k ∈ range nP, ((LinearMap.flip S) η) (psc (k / 2) • gl (nT + k)) * ((LinearMap.flip S) η) (psc (k / 2) • gl (nT + k)) ≤ (BF η) η
  have c : ∑ k ∈ range nP, pc k * (S (gl (nT + k)) η ^ 2 / √(π / ga (nT + k)) ^ 3) =
      eps1 * ∑ k ∈ range nP, S.flip η (psc (k / 2) • gl (nT + k)) * S.flip η (psc (k / 2) • gl (nT + k)) := by
    rw [mul_sum]; refine sp0 fun k _ => ?_
    --> k : ℕ;  x✝ : k ∈ range nP  ⊢ … = eps1 * (… * …)
    have := ga_pos (nT + k)
    --> this : 0 < ga (nT + k)
    simp only [pc, map_smul, LinearMap.flip_apply, smul_eq_mul]; /-> ⊢ eps1 * psc (k / 2) ^ 2 * √(π / ga (nT + k)) ^ 3 * … = eps1 * (psc (k / 2) * (S (gl (nT + k))) η * (psc (k / 2) * (S (gl (nT + k))) η)) -/ field_simp
  unfold gl at w c b; rw [w, c] at p
  --> p : (1 + kW) * (∑ c ∈ range 4, ((WF 7 c) η) η - (∑ c ∈ range 4, rc0 (7 + c / 2)) * (S η) η) ≤ theta * (T η) η + deltaW * (S η) η + eps1 * ∑ k ∈ range nP, ((LinearMap.flip S) η) (psc (k / 2) • G (ga (nT + k)) (vec (gc (nT + k)))) * ((LinearMap.flip S) η) (psc (k / 2) • G (ga (nT + k)) (vec (gc (nT + k))))
  --> w : ∑ k ∈ range nP, pw k * (S (G (ga (nT + k)) (vec (gc (nT + k))))) ((sm η) η) = …
  --> b : ∑ k ∈ range nP, ((LinearMap.flip S) η) (psc (k / 2) • G (ga (nT + k)) (vec (gc (nT + k)))) * ((LinearMap.flip S) η) (psc (k / 2) • G (ga (nT + k)) (vec (gc (nT + k)))) ≤ (BF η) η
  --> c : ∑ k ∈ range nP, pc k * ((S (G (ga (nT + k)) (vec (gc (nT + k))))) η ^ 2 / √(π / ga (nT + k)) ^ 3) = eps1 * ∑ k ∈ range nP, ((LinearMap.flip S) η) (psc (k / 2) • G (ga (nT + k)) (vec (gc (nT + k)))) * ((LinearMap.flip S) η) (psc (k / 2) • G (ga (nT + k)) (vec (gc (nT + k))))
  have t : theta * T η η = theta / alpha * BF η η - theta / alpha * delta * S η η := by
    have := F.sizes_.2.2.2; rw [BF_def]; field_simp; /-> this : 0 < alpha  ⊢ theta * (T η) η * alpha = theta * ((T η) η * alpha + delta * (S η) η - delta * (S η) η) -/ ring
  rw [delta2]; /-> ⊢ … ≤ (theta / alpha + eps1) * (BF η) η + (deltaW + deltaR - theta / alpha * delta + (1 + kW) * ∑ c ∈ range 4, rc0 (7 + c / 2) - deltaR) * (S η) η -/ linarith [mul_le_mul_of_nonneg_left b e0.le, mul_le_mul_of_nonneg_left a k0.le]
end

theorem W_low (f : SF) : qf nL UW (fun i => S (bb i) f) (fun i => S (bb i) f) ≤ ∑ c ∈ range 4, WF 3 c f f := by
  refine le_trans (le_of_eq (by unfold qf UW; sum_calc)) (sum_le_sum (f := fun c => qf nL (uu (c + 2)) (fun i => S (bb i) f) fun i => S (bb i) f) fun c hc => ?_)
  --> c : ℕ;  hc : c ∈ range 4
  --> ⊢ (qf nL (uu (c + 2)) (fun i => (S (bb i)) f) fun i => (S (bb i)) f) ≤ ((WF 3 c) f) f
  have hc := mem_range.1 hc
  --> hc : c < 4
  refine (uu_eq _ f).trans_le (bessel (ub_sub F (by omega) (WF_symm 5 c) fun i j => by simp [KM, MM_eq, FM]) (S.flip f) fun g => ?_)
  --> g : SF  ⊢ 2 * ((LinearMap.flip S) f) g - ((WF 5 c) g) g ≤ ((WF 3 c) f) f
  refine (((S_has g f).mul 2).sub (WF_has ..)).le (WF_has ..) fun x => ?_
  --> x : Space
  --> ⊢ 2 * (g x * f x) - rad (5 + c / 2) (d2 x (NC c)) * (g x * g x) ≤ rad (3 + c / 2) (d2 x (NC c)) * (f x * f x)
  obtain ⟨_, p, q, _⟩ := (radial F (d2_nn x (NC c))).2.2.2 (c / 2) (by omega)
  --> left✝ : chg (c / 2) ≤ √(d2 x (NC c) + eta ^ 2) * (rad (3 + c / 2) (d2 x (NC c)) + rad (9 + c / 2) (d2 x (NC c)))
  --> p : 0 < rad (3 + c / 2) (d2 x (NC c))
  --> q : 1 ≤ rad (3 + c / 2) (d2 x (NC c)) * rad (5 + c / 2) (d2 x (NC c))
  --> right✝ : rad (3 + c / 2) (d2 x (NC c)) ≤ rad (7 + c / 2) (d2 x (NC c))
  refine le_of_mul_le_mul_left ?_ p
  --> ⊢ rad (3 + c / 2) (d2 x (NC c)) * (2 * (g x * f x) - …) ≤ rad (3 + c / 2) (d2 x (NC c)) * (rad (3 + c / 2) (d2 x (NC c)) * (f x * f x))
  linarith [sq_nonneg (g x - rad (3 + c / 2) (d2 x (NC c)) * f x), mul_le_mul_of_nonneg_left q (sq_nonneg (g x))]

def gC (i : ℕ) : SF := G (CE i) (vec (CX i))
theorem rr_eq (q) : rr q = ∑ i ∈ range nC, CD q i • gC i := by
  let X (f a u : ℕ) := cco q f a u • G (fa f + ex a) (mid (fa f) (vec (fc f)) (ex a) (vec (cen a u)))
  refine Eq.trans ?_ ((sum_blocks (nF * mK) 2 fun i u => X (i / mK) (i % mK) u).trans (sum_blocks nF mK fun f a => ∑ u ∈ range 2, X f a u)).symm
  --> ⊢ rr q = ∑ b ∈ range nF, ∑ i ∈ range mK, ∑ u ∈ range 2, X b i u
  refine sp0 fun f _ => ?_
  --> f : ℕ;  x✝ : f ∈ range nF
  --> ⊢ ∑ p ∈ range nK, YH q f p • (sm (gf f)) (bb p) = ∑ i ∈ range mK, ∑ u ∈ range 2, X f i u
  rw [sp0 fun p hp => by rw [bb_act F (mem_range.1 hp)]]
  --> ⊢ ∑ a ∈ range nK, YH q f a • (sm (gf f)) (∑ a_1 ∈ range mK, CO a a_1 • AA a_1 (sy a)) = …
  simp only [X, AA, cco, gf, gp]; simp only [map_sum, map_smul, smul_sum, sum_mul]; simp only [sum_smul, sm_G (fa_pos _) (ex_pos _), d2_vec]
  exact sp1 fun a _ => sp1 fun u _ => sp0 fun p _ => by module
theorem CR_eq (q k) : CR q k = S (rr q) (bb k) := by
  have p : ∀ i, 0 < CE i := fun _ => add_pos (fa_pos _) (ex_pos _)
  have : ∀ s a i, CA s a i = S (gC i) (AA a s) := fun s a i => by
    --> s a i : ℕ  ⊢ CA s a i = (S (gC i)) (AA a s)
    simp only [CA, AA, gC, gp, map_sum, map_smul, S_G (p _) (ex_pos _), d2_vec]; /-> ⊢ ∑ u ∈ range 2, sg (s * u) * Numerics.ov (CE i) (ex a) (∑ d ∈ range 3, (CX i d - cen a u d) ^ 2) = ∑ x ∈ range 2, sg (s * x) • ov (CE i) (ex a) (∑ d ∈ range 3, (CX i d - cen a x d) ^ 2) -/ rfl
  simp only [CR, CB, this, rr_eq F, bb]; /-> ⊢ ∑ x ∈ range mL, CO k x * ∑ x_1 ∈ range nC, CD q x_1 * (S (gC x_1)) (AA x (sy k)) = (S (∑ i ∈ range nC, CD q i • gC i)) (∑ a ∈ range mL, CO k a • AA a (sy k)) -/ sum_calc
theorem CN_eq (c : ℕ → ℝ) : qr nK nK CN c c = S (∑ q ∈ range nK, c q • rr q) (∑ q ∈ range nK, c q • rr q)
    - ∑ k ∈ range nL, S (∑ q ∈ range nK, c q • rr q) (bb k) * S (∑ q ∈ range nK, c q • rr q) (bb k) := by
  have p : ∀ i, 0 < CE i := fun _ => add_pos (fa_pos _) (ex_pos _)
  simp only [qr, CN, mul_sub, sub_mul, sum_sub_distrib]; congr 1
  swap; /-> ⊢ ∑ x ∈ range nK, ∑ x_1 ∈ range nK, (c x * ∑ k ∈ range nL, CR x k * CR x_1 k) * c x_1 = … -/ · simp only [CR_eq F]; /-> ⊢ ∑ x ∈ range nK, ∑ x_1 ∈ range nK, (c x * ∑ x_2 ∈ range nL, (S (rr x)) (bb x_2) * (S (rr x_1)) (bb x_2)) * c x_1 = … -/ sum_calc
  --> ⊢ ∑ x ∈ range nK, ∑ x_1 ∈ range nK, (c x * ∑ i ∈ range nC, CD x i * CSD i x_1) * c x_1 = …
  have e : ∑ q ∈ range nK, c q • rr q = ∑ i ∈ range nC, (∑ q ∈ range nK, c q * CD q i) • gC i := by
    simp only [rr_eq F, smul_sum, sum_smul, mul_smul]; /-> ⊢ ∑ x ∈ range nK, ∑ x_1 ∈ range nC, c x • CD x x_1 • gC x_1 = ∑ x ∈ range nC, ∑ x_1 ∈ range nK, c x_1 • CD x_1 x • gC x -/ exact sum_comm
  have s : ∀ i q, CSD i q = ∑ j ∈ range nC, CS i j * CD q j ∨ nC ≤ i := fun i q => (lt_or_ge i nC).imp_left fun h => by
    --> i q : ℕ;  h : i < nC  ⊢ CSD i q = ∑ j ∈ range nC, CS i j * CD q j
    rw [CSD, ← sum_cut (Nat.succ_le_of_lt h)]; refine sp0 fun j _ => ?_
    --> j : ℕ;  x✝ : j ∈ range nC  ⊢ (if j < i.succ then CS i j * CD q j else 0) = CS i j * CD q j
    split_ifs with l; /-> l : j < i.succ  ⊢ CS i j * CD q j = CS i j * CD q j -/ · rfl
    --> l : ¬j < i.succ  ⊢ 0 = CS i j * CD q j
    rw [CS, if_neg (by omega), zero_mul]
  rw [e, bil_sum]
  --> ⊢ … = ∑ i ∈ range nC, ∑ j ∈ range nC, (∑ q ∈ range nK, c q * CD q i) * (S (gC i)) (gC j) * ∑ q ∈ range nK, c q * CD q j
  refine Eq.trans ?_ (qf_lower (A := fun i j => S (gC i) (gC j)) (fun _ _ => SP.symm _ _) _ _)
  --> ⊢ … = qf nC (fun i j => if j ≤ i then (2 - dl i j) * (S (gC i)) (gC j) else 0) (fun i => ∑ q ∈ range nK, c q * CD q i) fun i => ∑ q ∈ range nK, c q * CD q i
  have : (fun i j => if j ≤ i then (2 - dl i j) * S (gC i) (gC j) else 0) = CS := by
    funext i j; simp only [gC, S_G (p _) (p _), d2_vec]; /-> i j : ℕ  ⊢ (if j ≤ i then (2 - dl i j) * ov (CE i) (CE j) (∑ d ∈ range 3, (CX i d - CX j d) ^ 2) else 0) = CS i j -/ rfl
  rw [this, qf]
  --> ⊢ … = ∑ i ∈ range nC, ∑ j ∈ range nC, (∑ q ∈ range nK, c q * CD q i) * CS i j * ∑ q ∈ range nK, c q * CD q j
  trans ∑ p ∈ range nK, ∑ q ∈ range nK, c p * (∑ i ∈ range nC, CD p i * ∑ j ∈ range nC, CS i j * CD q j) * c q
  --> ⊢ … = ∑ p ∈ range nK, ∑ q ∈ range nK, (c p * ∑ i ∈ range nC, CD p i * ∑ j ∈ range nC, CS i j * CD q j) * c q
  · refine sp0 fun p _ => sp0 fun q _ => ?_
    --> p : ℕ;  x✝¹ : p ∈ range nK;  q : ℕ;  x✝ : q ∈ range nK
    --> ⊢ (c p * ∑ i ∈ range nC, CD p i * CSD i q) * c q = …
    congr 2; /-> ⊢ ∑ i ∈ range nC, CD p i * CSD i q = ∑ i ∈ range nC, CD p i * ∑ j ∈ range nC, CS i j * CD q j -/ exact sp0 fun i hi => by rw [(s i q).resolve_right (mem_range.1 hi).not_ge]
  --> ⊢ ∑ p ∈ range nK, ∑ q ∈ range nK, (c p * ∑ i ∈ range nC, CD p i * ∑ j ∈ range nC, CS i j * CD q j) * c q = …
  sum_calc

theorem r_low (c : ℕ → ℝ) (η : SF) : qr nK nL CR c (fun i => S (bb i) η) + deltaR * qf nL dl (fun i => S (bb i) η) (fun i => S (bb i) η)
    - 1 / (4 * deltaR) * qr nK nK CN c c ≤ deltaR * S η η + S (∑ q ∈ range nK, c q • rr q) η := by
  have d : 0 < deltaR := pos_pos _
  have e : qr nK nL CR c (fun i => S (bb i) η) = ∑ k ∈ range nL, S (∑ q ∈ range nK, c q • rr q) (bb k) * S (bb k) η := by
    simp only [qr, CR_eq F]; /-> ⊢ ∑ x ∈ range nK, ∑ x_1 ∈ range nL, c x * (S (rr x)) (bb x_1) * (S (bb x_1)) η = … -/ sum_calc
  rw [e, CN_eq F, qf_dl]; generalize ∑ q ∈ range nK, c q • rr q = r
  --> r : SF
  --> ⊢ ∑ k ∈ range nL, (S r) (bb k) * (S (bb k)) η + deltaR * ∑ i ∈ range nL, (S (bb i)) η * (S (bb i)) η - 1 / (4 * deltaR) * ((S r) r - ∑ k ∈ range nL, (S r) (bb k) * (S r) (bb k)) ≤ deltaR * (S η) η + (S r) η
  have b := bessel (bb_sub F) (S (r + (2 * deltaR) • η)) (m := S (r + (2 * deltaR) • η) (r + (2 * deltaR) • η)) fun f => by
    --> f : SF
    --> ⊢ 2 * (S (r + (2 * deltaR) • η)) f - (S f) f ≤ (S (r + (2 * deltaR) • η)) (r + (2 * deltaR) • η)
    linarith [SP.two (r + (2 * deltaR) • η) f]
  --> b : ∑ k ∈ range nL, (S (r + (2 * deltaR) • η)) (bb k) * (S (r + (2 * deltaR) • η)) (bb k) ≤ (S (r + (2 * deltaR) • η)) (r + (2 * deltaR) • η)
  have z : ∑ k ∈ range nL, S (r + (2 * deltaR) • η) (bb k) * S (r + (2 * deltaR) • η) (bb k) = ∑ k ∈ range nL, S r (bb k) * S r (bb k)
      + 4 * deltaR * ∑ k ∈ range nL, S r (bb k) * S (bb k) η + 4 * deltaR ^ 2 * ∑ k ∈ range nL, S (bb k) η * S (bb k) η := by
    addl; simp only [SP.symm η]; /-> ⊢ ∑ x ∈ range nL, ((S r) (bb x) + 2 * deltaR * (S (bb x)) η) * ((S r) (bb x) + 2 * deltaR * (S (bb x)) η) = … -/ sum_calc
  rw [z] at b; addl at b; rw [SP.symm η r] at b
  --> b : ∑ k ∈ range nL, (S r) (bb k) * (S r) (bb k) + 4 * deltaR * ∑ k ∈ range nL, (S r) (bb k) * (S (bb k)) η + 4 * deltaR ^ 2 * ∑ k ∈ range nL, (S (bb k)) η * (S (bb k)) η ≤ (S r) r + 2 * deltaR * (S r) η + 2 * deltaR * ((S r) η + 2 * deltaR * (S η) η)
  refine le_of_mul_le_mul_left ?_ (by positivity : 0 < 4 * deltaR)
  --> ⊢ 4 * deltaR * (… - …) ≤ 4 * deltaR * (deltaR * (S η) η + (S r) η)
  rw [mul_sub, ← mul_assoc (4 * deltaR) (1 / _), mul_one_div_cancel (by positivity)]; /-> ⊢ 4 * deltaR * (… + …) - 1 * … ≤ … -/ linarith

omit F
def BQ (x : ℕ → ℕ → ℝ) (A : ℕ → ℕ → ℕ → ℕ → ℝ) : ℝ := ∑ I ∈ range 5, ∑ i ∈ range nL, ∑ J ∈ range 5, ∑ j ∈ range nL, x I i * A I i J j * x J j
theorem BQ_add (x) (A B : ℕ → ℕ → ℕ → ℕ → ℝ) : BQ x (fun I i J j => A I i J j + B I i J j) = BQ x A + BQ x B := by unfold BQ; /-> ⊢ ∑ I ∈ range 5, ∑ i ∈ range nL, ∑ J ∈ range 5, ∑ j ∈ range nL, x I i * (fun I i J j => A I i J j + B I i J j) I i J j * x J j = ∑ I ∈ range 5, ∑ i ∈ range nL, ∑ J ∈ range 5, ∑ j ∈ range nL, x I i * A I i J j * x J j + ∑ I ∈ range 5, ∑ i ∈ range nL, ∑ J ∈ range 5, ∑ j ∈ range nL, x I i * B I i J j * x J j -/ sum_calc
theorem BQ_sub (x) (A B : ℕ → ℕ → ℕ → ℕ → ℝ) : BQ x (fun I i J j => A I i J j - B I i J j) = BQ x A - BQ x B := by unfold BQ; /-> ⊢ ∑ I ∈ range 5, ∑ i ∈ range nL, ∑ J ∈ range 5, ∑ j ∈ range nL, x I i * (fun I i J j => A I i J j - B I i J j) I i J j * x J j = ∑ I ∈ range 5, ∑ i ∈ range nL, ∑ J ∈ range 5, ∑ j ∈ range nL, x I i * A I i J j * x J j - ∑ I ∈ range 5, ∑ i ∈ range nL, ∑ J ∈ range 5, ∑ j ∈ range nL, x I i * B I i J j * x J j -/ sum_calc
theorem BQ_mul (x) (c : ℝ) (A : ℕ → ℕ → ℕ → ℕ → ℝ) : BQ x (fun I i J j => c * A I i J j) = c * BQ x A := by unfold BQ; /-> ⊢ ∑ I ∈ range 5, ∑ i ∈ range nL, ∑ J ∈ range 5, ∑ j ∈ range nL, x I i * (fun I i J j => c * A I i J j) I i J j * x J j = c * ∑ I ∈ range 5, ∑ i ∈ range nL, ∑ J ∈ range 5, ∑ j ∈ range nL, x I i * A I i J j * x J j -/ sum_calc
theorem BQ_one (x) (a b : ℕ → ℝ) (A : ℕ → ℕ → ℝ) : BQ x (fun I i J j => a I * b J * A i j) =
    qf nL A (fun i => ∑ I ∈ range 5, a I * x I i) fun i => ∑ I ∈ range 5, b I * x I i := by unfold BQ qf; /-> ⊢ ∑ I ∈ range 5, ∑ i ∈ range nL, ∑ J ∈ range 5, ∑ j ∈ range nL, x I i * (fun I i J j => a I * b J * A i j) I i J j * x J j = ∑ i ∈ range nL, ∑ j ∈ range nL, … i * A i j * (fun i => ∑ I ∈ range 5, b I * x I i) j -/ sum_calc
theorem v5_sum (a b c d e p q r s t) : ∑ I ∈ range 5, v5 I a b c d e * v5 I p q r s t = a * p + b * q + c * r + d * s + e * t := by
  simp [sum_range_succ, v5]
include F

theorem one_form (d u s z w : ℕ → ℝ) (hu : ∀ i, u i = ∑ j ∈ range nL, MM 0 i j * d j) (hw : ∀ k, -1 * d k + 2 * w k = ∑ p ∈ range nK, s p * XS p k) :
    0 ≤ qf nL (MM 1) d d - (1 + 1 / kW) * qf nL (MM 3) d d + delta2 * qf nL dl d (fun i => -1 * u i + 2 * s i)
    + 1 / kW * qf nL UW (fun i => (1 + kW) * u i + -kW * s i) (fun i => (1 + kW) * u i + -kW * s i)
    + eps3 * qf nL UE (fun i => -1 * u i + s i) (fun i => -1 * u i + s i) + deltaR * qf nL dl (fun i => -1 * u i + s i) (fun i => -1 * u i + s i)
    + qr nK nL CR s (fun i => d i + -1 * u i + s i) - 1 / (4 * deltaR) * qr nK nK CN s s - qr nK nK hM s s - 3 / 2 * (1 + kS) * qf nL OSO w w
    - qr 9 nL (fun i j => ∑ a ∈ range nT, XC i a * OT j a) s w - xi * qr 9 9 dl s s + qf nL YG z z - 2 * qf nL dl d z + 2 * qr nK nL XR s z := by
  have h : 0 ≤ BQ (fun I i => v5 I (d i) (u i) (s i) (z i) (w i)) one := by
    generalize (fun I i => v5 I (d i) (u i) (s i) (z i) (w i)) = x
    --> x : ℕ → ℕ → ℝ  ⊢ 0 ≤ BQ x one
    refine (F.one_ fun i => x (i / nL) (i % nL)).trans_eq ?_
    --> ⊢ ∑ i ∈ range (5 * nL), ∑ j ∈ range (5 * nL), x (i / nL) (i % nL) * (fun i j => one (i / nL) (i % nL) (j / nL) (j % nL)) i j * x (j / nL) (j % nL) = BQ x one
    refine Eq.trans (sp0 fun i _ => ?_) (sum_blocks 5 nL fun I i => ∑ J ∈ range 5, ∑ j ∈ range nL, x I i * one I i J j * x J j)
    --> i : ℕ;  x✝ : i ∈ range (5 * nL)
    --> ⊢ … = ∑ J ∈ range 5, ∑ j ∈ range nL, x (i / nL) (i % nL) * one (i / nL) (i % nL) J j * x J j
    exact sum_blocks 5 nL fun J j => x (i / nL) (i % nL) * one (i / nL) (i % nL) J j * x J j
  obtain ⟨s9, sK, _⟩ := F.sizes_
  --> s9 : 9 ≤ nK;  sK : nK ≤ nL;  right✝ : mK ≤ mL ∧ 0 < alpha
  unfold one VV0 VV1 VV2 VV3 VV4 VV5 VV6 VV7 VV8 VV9 VV10 VV11 VV12 VV13 VV14 at h
  simp only [BQ_add, BQ_sub, BQ_mul, BQ_one] at h
  simp only [v5_sum, one_mul, zero_mul, add_zero, zero_add, n_dl, qf_cut sK le_rfl, qf_cut sK sK, qf_cut (s9.trans sK) le_rfl, qf_cut (s9.trans sK) (s9.trans sK)] at h
  have p1 : qf nL dl (fun i => -1 * d i + u i) u - qf nL (MM 0) (fun i => -1 * d i + u i) d = 0 := by
    generalize (fun i => -1 * d i + u i) = y
    --> y : ℕ → ℝ  ⊢ qf nL dl y u - qf nL (MM 0) y d = 0
    rw [sub_eq_zero, qf_dl]; simp only [qf, hu]; /-> ⊢ ∑ x ∈ range nL, y x * ∑ j ∈ range nL, MM 0 x j * d j = ∑ i ∈ range nL, ∑ j ∈ range nL, y i * MM 0 i j * d j -/ sum_calc
  have p2 : qr nK nL XS s (fun i => -1 * d i + 2 * w i) = qr nK nK XX s s := by simp only [hw, qr, XX]; /-> ⊢ ∑ x ∈ range nK, ∑ x_1 ∈ range nL, s x * XS x x_1 * ∑ p ∈ range nK, s p * XS p x_1 = ∑ i ∈ range nK, ∑ j ∈ range nK, (s i * ∑ k ∈ range nL, XS i k * XS j k) * s j -/ sum_calc
  have p3 : qf nL dl (fun i => -1 * d i + 2 * w i) (fun i => -1 * d i + 2 * w i) = qr nK nK XX s s := by simp only [qf_dl, hw, qr, XX]; /-> ⊢ ∑ i ∈ range nL, (∑ p ∈ range nK, s p * XS p i) * ∑ p ∈ range nK, s p * XS p i = ∑ i ∈ range nK, ∑ j ∈ range nK, (s i * ∑ k ∈ range nL, XS i k * XS j k) * s j -/ sum_calc
  rw [p1, p2, p3] at h; linarith

theorem GT_eq (x : ℕ → ℝ) : qf nT GT x x = qf nT G0T x x / eps2 + qf nL YG (fun k => ∑ a ∈ range nT, x a * OG a k) fun k => ∑ a ∈ range nT, x a * OG a k := by
  have : ∀ a b, GT a b = G0T a b / eps2 + qf nL YG (OG a) (OG b) := fun a b => by
    --> a b : ℕ  ⊢ GT a b = G0T a b / eps2 + qf nL YG (OG a) (OG b)
    rw [GT]; congr 1; split_ifs with h
    --> h : b ≤ a  ⊢ GYL a b = qf nL YG (OG a) (OG b)
    · simp only [GYL, if_pos h, OY, qf]; /-> ⊢ ∑ i ∈ range nL, OG a i * ∑ j ∈ range nL, YG i j * OG b j = ∑ i ∈ range nL, ∑ j ∈ range nL, OG a i * YG i j * OG b j -/ sum_calc
    --> h : ¬b ≤ a  ⊢ GYL b a = qf nL YG (OG a) (OG b)
    simp only [GYL, if_pos (not_le.1 h).le, OY, qf, mul_sum]; refine sp1 fun i _ => sp0 fun j _ => ?_
    --> i : ℕ;  x✝¹ : i ∈ range nL;  j : ℕ;  x✝ : j ∈ range nL
    --> ⊢ OG b j * (YG j i * OG a i) = OG a i * YG i j * OG b j
    simp only [YG, tri, max_comm j, min_comm j]; /-> ⊢ OG b j * (ygd (max i j * (max i j + 1) / 2 + min i j) * OG a i) = OG a i * ygd (max i j * (max i j + 1) / 2 + min i j) * OG b j -/ ring
  simp only [qf, this, mul_add, add_mul, sum_add_distrib]; /-> ⊢ ∑ x_1 ∈ range nT, ∑ x_2 ∈ range nT, x x_1 * (G0T x_1 x_2 / eps2) * x x_2 + ∑ x_1 ∈ range nT, ∑ x_2 ∈ range nT, (x x_1 * ∑ i ∈ range nL, ∑ j ∈ range nL, OG x_1 i * YG i j * OG x_2 j) * x x_2 = (∑ i ∈ range nT, ∑ j ∈ range nT, x i * G0T i j * x j) / eps2 + ∑ x_1 ∈ range nL, ∑ x_2 ∈ range nL, (∑ a ∈ range nT, x a * OG a x_1) * YG x_1 x_2 * ∑ a ∈ range nT, x a * OG a x_2 -/ congr 1 <;> sum_calc

theorem tV_eq (d : ℕ → ℝ) (η ψ : SF) (e : ψ = ∑ i ∈ range nL, d i • bb i + η) (a) : S (tV a) ψ =
    ∑ k ∈ range nL, OG a k * ((d k + ∑ p ∈ range nK, S (bb p) ψ * XS p k) / 2) + 1 / 2 * S (gl a) η := by
  have g : S (gl a) ψ = ∑ k ∈ range nL, d k * OG a k + S (gl a) η := by simp only [e, map_add, OG_eq]; /-> ⊢ (S (gl a)) (∑ i ∈ range nL, d i • bb i) + (S (gl a)) η = ∑ x ∈ range nL, d x * (S (gl a)) (bb x) + (S (gl a)) η -/ lin
  have x : S (pj a) ψ - 2 * S (tO a) ψ = ∑ k ∈ range nL, ∑ p ∈ range nK, OG a k * (S (bb p) ψ * XS p k) := by
    rw [sum_comm, pj, tO, ← sum_cut F.sizes_.1]; simp only [LinearMap.map_sum₂, mul_sum, ← sum_sub_distrib]; refine sp0 fun p _ => ?_
    --> p : ℕ;  x✝ : p ∈ range nK
    --> ⊢ (S (SA a p • bb p)) ψ - 2 * (S (if p < 9 then SA a p • bb p else 0)) ψ = ∑ x ∈ range nL, OG a x * ((S (bb p)) ψ * XS p x)
    unfold XS SA; /-> ⊢ (S ((∑ k ∈ range nL, OG a k * XR p k) • bb p)) ψ - 2 * (S (if p < 9 then (∑ k ∈ range nL, OG a k * XR p k) • bb p else 0)) ψ = ∑ x ∈ range nL, OG a x * ((S (bb p)) ψ * if p < 9 then -XR p x else XR p x) -/ split_ifs <;> (try simp only [map_zero, LinearMap.zero_apply, mul_zero, sub_zero]) <;> sum_calc
  trans ((∑ k ∈ range nL, d k * OG a k) + (S (pj a) ψ - 2 * S (tO a) ψ)) / 2 + 1 / 2 * S (gl a) η
  --> ⊢ (S (tV a)) ψ = (∑ k ∈ range nL, d k * OG a k + ((S (pj a)) ψ - 2 * (S (tO a)) ψ)) / 2 + 1 / 2 * (S (gl a)) η
  · rw [tV]; addl; rw [g]; /-> ⊢ 1 / 2 * (∑ k ∈ range nL, d k * OG a k + (S (gl a)) η + (S (pj a)) ψ) - (S (tO a)) ψ = … -/ ring
  --> ⊢ (∑ k ∈ range nL, d k * OG a k + ((S (pj a)) ψ - 2 * (S (tO a)) ψ)) / 2 + 1 / 2 * (S (gl a)) η = …
  rw [x, ← sum_add_distrib, sum_div]; congr 1; /-> ⊢ ∑ i ∈ range nL, (d i * OG a i + ∑ p ∈ range nK, OG a i * ((S (bb p)) ψ * XS p i)) / 2 = … -/ exact sp0 fun k _ => by rw [← mul_sum]; /-> k : ℕ;  x✝ : k ∈ range nL  ⊢ (d k * OG a k + OG a k * ∑ i ∈ range nK, (S (bb i)) ψ * XS i k) / 2 = … -/ ring

theorem tV_le {η : SF} (o : ∀ k < nL, BF (bb k) η = 0) (s w t : ℕ → ℝ) (h : ∀ a, t a = ∑ k ∈ range nL, OG a k * w k + 1 / 2 * S (gl a) η) :
    3 / 2 * qf nT SW t t + qr 9 nT XC s t ≤ 3 / 2 * (1 + kS) * qf nL OSO w w + qr 9 nL (fun i j => ∑ a ∈ range nT, XC i a * OT j a) s w
    + xi * qr 9 9 dl s s + (3 / 8 * (1 + 1 / kS) * trS + trX / (16 * xi)) * BF η η := by
  have k0 : 0 < kS := pos_pos _
  have x0 : 0 < xi := pos_pos _
  obtain ⟨y, hy⟩ : ∃ y : ℕ → ℝ, ∀ a, y a = ∑ k ∈ range nL, OG a k * w k := ⟨_, fun _ => rfl⟩
  have e1 : qf nL OSO w w = qf nT SW y y := by
    have s : ∀ a b, SW a b = SW b a := fun a b => by
      --> a b : ℕ  ⊢ SW a b = SW b a
      rw [SW, SW, n_dl, dl_symm]; /-> ⊢ (if b ≤ a then SWL a b else SWL b a) + dl b a / 1000000 = (if a ≤ b then SWL b a else SWL a b) + dl b a / 1000000 -/ split_ifs with h k <;> first | omega | rfl | rw [le_antisymm h k]
    have : ∀ n, qf n SW y y = 2 * ∑ a ∈ range n, ∑ b ∈ range a, y a * SW a b * y b + ∑ a ∈ range n, y a * SW a a * y a := fun n => by
      --> n : ℕ
      --> ⊢ qf n SW y y = 2 * ∑ a ∈ range n, ∑ b ∈ range a, y a * SW a b * y b + ∑ a ∈ range n, y a * SW a a * y a
      induction n with
      --> ⊢ qf 0 SW y y = 2 * ∑ a ∈ range 0, ∑ b ∈ range a, y a * SW a b * y b + ∑ a ∈ range 0, y a * SW a a * y a
      | zero => simp [qf]
      | succ n ih =>
        --> ih : qf n SW y y = 2 * ∑ a ∈ range n, ∑ b ∈ range a, y a * SW a b * y b + ∑ a ∈ range n, y a * SW a a * y a
        --> ⊢ qf (n + 1) SW y y = 2 * ∑ a ∈ range (n + 1), ∑ b ∈ range a, y a * SW a b * y b + ∑ a ∈ range (n + 1), y a * SW a a * y a
        have : ∑ a ∈ range n, y a * SW a n * y n = ∑ a ∈ range n, y n * SW n a * y a := sp0 fun a _ => by rw [s]; /-> a : ℕ;  x✝ : a ∈ range n  ⊢ y a * SW n a * y n = y n * SW n a * y a -/ ring
        simp only [qf, sum_range_succ, sum_add_distrib] at ih ⊢; /-> ih : ∑ i ∈ range n, ∑ j ∈ range n, y i * SW i j * y j = …  ⊢ ∑ x ∈ range n, ∑ j ∈ range n, y x * SW x j * y j + ∑ j ∈ range n, y n * SW n j * y j + (∑ x ∈ range n, y x * SW x n * y n + y n * SW n n * y n) = 2 * (∑ a ∈ range n, ∑ b ∈ range a, y a * SW a b * y b + ∑ j ∈ range n, y n * SW n j * y j) + (∑ a ∈ range n, y a * SW a a * y a + y n * SW n n * y n) -/ linarith
    rw [this]; simp only [qf, hy, OSO, SO, OT, mul_add, add_mul, sum_add_distrib]; refine congrArg₂ _ ?_ ?_ <;> sum_calc
  have e2 : qr 9 nL (fun i j => ∑ a ∈ range nT, XC i a * OT j a) s w = qr 9 nT XC s y := by simp only [qr, hy, OT]; /-> ⊢ ∑ i ∈ range 9, ∑ j ∈ range nL, (s i * ∑ a ∈ range nT, XC i a * OG a j) * w j = ∑ x ∈ range 9, ∑ x_1 ∈ range nT, s x * XC x x_1 * ∑ k ∈ range nL, OG x_1 k * w k -/ sum_calc
  simp only [← hy] at h; rw [e1, e2]
  --> h : ∀ (a : ℕ), t a = y a + 1 / 2 * (S (gl a)) η
  --> ⊢ … ≤ 3 / 2 * (1 + kS) * qf nT SW y y + qr 9 nT XC s y + xi * qr 9 9 dl s s + …
  have a : 0 ≤ (1 + kS) * qf nT SW y y + (1 + 1 / kS) / 4 * qf nT SW (fun a => S (gl a) η) (fun a => S (gl a) η) - qf nT SW t t := by
    refine (div_nonneg (F.sw_ fun a => kS * y a - S (gl a) η / 2) k0.le).trans_eq ?_
    --> ⊢ (∑ i ∈ range nT, ∑ j ∈ range nT, (kS * y i - (S (gl i)) η / 2) * (fun a b => SW a b) i j * (kS * y j - (S (gl j)) η / 2)) / kS = …
    simp only [qf, h]; sum_join; /-> ⊢ ∑ x ∈ range nT, ∑ i ∈ range nT, (kS * y x - (S (gl x)) η / 2) * SW x i * (kS * y i - (S (gl i)) η / 2) / kS = ∑ x ∈ range nT, ∑ x_1 ∈ range nT, ((1 + kS) * (y x * SW x x_1 * y x_1) + (1 + 1 / kS) / 4 * ((S (gl x)) η * SW x x_1 * (S (gl x_1)) η) - (y x + 1 / 2 * (S (gl x)) η) * SW x x_1 * (y x_1 + 1 / 2 * (S (gl x_1)) η)) -/ exact sp0 fun _ _ => sp0 fun _ _ => by field_simp; /-> x✝³ : ℕ;  x✝² : x✝³ ∈ range nT;  x✝¹ : ℕ;  x✝ : x✝¹ ∈ range nT  ⊢ (kS * y x✝³ * 2 - (S (gl x✝³)) η) * SW x✝³ x✝¹ * (kS * 2 * y x✝¹ - (S (gl x✝¹)) η) * 4 = SW x✝³ x✝¹ * (2 ^ 2 * (kS * y x✝³ * y x✝¹ * (1 + kS) * 4 + (S (gl x✝³)) η * (S (gl x✝¹)) η * (kS + 1)) - kS * 4 * (y x✝³ * 2 + (S (gl x✝³)) η) * (2 * y x✝¹ + (S (gl x✝¹)) η)) -/ ring
  have b : qr 9 nT XC s t ≤ qr 9 nT XC s y + (xi * qf 9 dl s s + trX / (16 * xi) * BF η η) := by
    rw [qf_dl, trX, mul_sum, sum_div, sum_mul, qr, qr, ← sum_add_distrib, ← sum_add_distrib]; refine sum_le_sum fun j _ => ?_
    --> j : ℕ;  x✝ : j ∈ range 9
    --> ⊢ ∑ j_1 ∈ range nT, s j * XC j j_1 * t j_1 ≤ ∑ j_1 ∈ range nT, s j * XC j j_1 * y j_1 + (xi * (s j * s j) + (∑ a ∈ range nT, ∑ b ∈ range nT, XC j a * G0T a b * XC j b) / (16 * xi) * (BF η) η)
    have q := eta_sq F o (XC j); unfold qf at q
    --> q : (∑ a ∈ range nT, XC j a * (S (gl a)) η) * ∑ a ∈ range nT, XC j a * (S (gl a)) η ≤ (∑ i ∈ range nT, ∑ j_1 ∈ range nT, XC j i * G0T i j_1 * XC j j_1) * (BF η) η
    have : ∑ a ∈ range nT, s j * XC j a * t a = ∑ a ∈ range nT, s j * XC j a * y a + s j / 2 * ∑ a ∈ range nT, XC j a * S (gl a) η := by
      simp only [h]; /-> ⊢ ∑ x ∈ range nT, s j * XC j x * (y x + 1 / 2 * (S (gl x)) η) = … -/ sum_calc
    rw [this, add_le_add_iff_left, ← sub_le_iff_le_add', div_mul_eq_mul_div _ (16 * xi), le_div_iff₀ (by positivity)]
    --> ⊢ (s j / 2 * ∑ a ∈ range nT, XC j a * (S (gl a)) η - xi * (s j * s j)) * (16 * xi) ≤ … * (BF η) η
    linarith [sq_nonneg (∑ a ∈ range nT, XC j a * S (gl a) η - 4 * xi * s j)]
  rw [show qr 9 9 = qf 9 from rfl]
  --> ⊢ … ≤ … + xi * qf 9 dl s s + …
  linarith [mul_le_mul_of_nonneg_left (eta_tr F o) (by positivity : 0 ≤ 1 + 1 / kS)]

theorem qq_le {η ψ : SF} (o : ∀ k < nL, BF (bb k) η = 0) (d x : ℕ → ℝ) (e : ψ = ∑ i ∈ range nL, d i • bb i + η) : ∃ z : ℕ → ℝ,
    2 * ∑ a ∈ range nT, x a * S (qq a) ψ - qf nT GT x x ≤ eps2 * BF η η - qf nL YG z z + 2 * qf nL dl d z - 2 * qr nK nL XR (fun i => S (bb i) ψ) z := by
  refine ⟨fun k => ∑ a ∈ range nT, x a * OG a k, ?_⟩
  --> ⊢ … ≤ ((eps2 * (BF η) η - qf nL YG (fun k => ∑ a ∈ range nT, x a * OG a k) fun k => ∑ a ∈ range nT, x a * OG a k) + 2 * qf nL dl d fun k => ∑ a ∈ range nT, x a * OG a k) - 2 * qr nK nL XR (fun i => (S (bb i)) ψ) fun k => ∑ a ∈ range nT, x a * OG a k
  have e0 : 0 < eps2 := pos_pos _
  have a := mul_le_mul_of_nonneg_left (eta_dual F o (rU_le le_rfl) ((1 / eps2) • ∑ a ∈ range nT, x a • gl a)) e0.le
  --> a : eps2 * (2 * (S ((1 / eps2) • ∑ a ∈ range nT, x a • gl a)) η - ((G0 (rU * 2)) ((1 / eps2) • ∑ a ∈ range nT, x a • gl a)) ((1 / eps2) • ∑ a ∈ range nT, x a • gl a)) ≤ eps2 * (BF η) η
  addl at a; rw [← G0T_eq F, show ∀ p q : ℝ, eps2 * (2 * (1 / eps2 * p) - 1 / eps2 * (1 / eps2 * q)) = 2 * p - q / eps2 from fun p q => by field_simp] at a
  --> a : 2 * (S (∑ a ∈ range nT, x a • gl a)) η - qf nT G0T x x / eps2 ≤ eps2 * (BF η) η
  have b : ∑ a ∈ range nT, x a * S (gl a) ψ = qf nL dl d (fun k => ∑ a ∈ range nT, x a * OG a k) + S (∑ a ∈ range nT, x a • gl a) η := by
    simp only [e, map_add, mul_add, sum_add_distrib, qf_dl, OG_eq]; /-> ⊢ ∑ x_1 ∈ range nT, x x_1 * (S (gl x_1)) (∑ i ∈ range nL, d i • bb i) + ∑ x_1 ∈ range nT, x x_1 * (S (gl x_1)) η = ∑ i ∈ range nL, d i * ∑ x_1 ∈ range nT, x x_1 * (S (gl x_1)) (bb i) + (S (∑ a ∈ range nT, x a • gl a)) η -/ congr 1 <;> sum_calc
  have c : ∑ a ∈ range nT, x a * S (pj a) ψ = qr nK nL XR (fun i => S (bb i) ψ) fun k => ∑ a ∈ range nT, x a * OG a k := by
    simp only [pj, SA, qr]; /-> ⊢ ∑ a ∈ range nT, x a * (S (∑ p ∈ range nK, (∑ k ∈ range nL, OG a k * XR p k) • bb p)) ψ = ∑ x_1 ∈ range nK, ∑ x_2 ∈ range nL, (S (bb x_1)) ψ * XR x_1 x_2 * ∑ a ∈ range nT, x a * OG a x_2 -/ sum_calc
  simp only [qq, LinearMap.map_sub₂, mul_sub, sum_sub_distrib]; rw [GT_eq F, b, c]; linarith

/-- The one-body inequality. -/
theorem onebody (ψ : SF) (x : ℕ → ℝ) :
    qr nK nK hM (fun i => S (bb i) ψ) (fun i => S (bb i) ψ) + (2 * ∑ a ∈ range nT, x a * S (qq a) ψ - qf nT GT x x)
    + (3 / 2 * qf nT SW (fun a => S (tV a) ψ) (fun a => S (tV a) ψ) + qr 9 nT XC (fun i => S (bb i) ψ) fun a => S (tV a) ψ)
    ≤ BF ψ ψ + delta2 * S ψ ψ - ∑ c ∈ range 4, WF 3 c ψ ψ + ∑ q ∈ range nK, S (bb q) ψ * S (rr q) ψ := by
  obtain ⟨d, η, e, o⟩ := orth (BFP F) bb nL ψ
  --> d : ℕ → ℝ;  η : SF;  e : ψ = ∑ i ∈ range nL, d i • bb i + η;  o : ∀ k < nL, (BF (bb k)) η = 0
  obtain ⟨z, hz⟩ := qq_le F o d x e
  --> z : ℕ → ℝ
  --> hz : 2 * ∑ a ∈ range nT, x a * (S (qq a)) ψ - qf nT GT x x ≤ eps2 * (BF η) η - qf nL YG z z + 2 * qf nL dl d z - 2 * qr nK nL XR (fun i => (S (bb i)) ψ) z
  have k0 : 0 < kW := pos_pos _
  have ht := tV_le F o (fun i => S (bb i) ψ) _ _ (tV_eq F d η ψ e)
  obtain ⟨χ, hχ⟩ : ∃ χ, χ = ∑ i ∈ range nL, d i • bb i := ⟨_, rfl⟩
  have h := one_form F d (fun i => S (bb i) χ) (fun i => S (bb i) ψ) z (fun k => (d k + ∑ p ∈ range nK, S (bb p) ψ * XS p k) / 2)
    (fun i => by simp only [hχ, MM0]; sum_calc) fun k => by ring
  have oχ := orth_sum o d
  --> oχ : (BF (∑ i ∈ range nL, d i • bb i)) η = 0
  rw [← hχ] at e oχ
  --> e : ψ = χ + η;  oχ : (BF χ) η = 0
  have m : ∀ t, qf nL (MM t) d d = FM t χ χ := fun t => by simp only [hχ, bil_sum, qf, MM_eq]
  have v1 : ∀ i, -1 * S (bb i) χ + S (bb i) ψ = S (bb i) η := fun i => by simp [e]
  have v2 : ∀ i, (1 + kW) * S (bb i) χ + -kW * S (bb i) ψ = S (bb i) (χ - kW • η) := fun i => by rw [e]; addl; /-> i : ℕ  ⊢ (1 + kW) * (S (bb i)) χ + -kW * ((S (bb i)) χ + (S (bb i)) η) = (S (bb i)) χ - kW * (S (bb i)) η -/ ring
  have v3 : qf nL dl d (fun i => -1 * S (bb i) χ + 2 * S (bb i) ψ) = S ψ ψ - S η η := by
    trans 2 * S (∑ i ∈ range nL, d i • bb i) ψ - S (∑ i ∈ range nL, d i • bb i) χ
    --> ⊢ … = 2 * (S (∑ i ∈ range nL, d i • bb i)) ψ - (S (∑ i ∈ range nL, d i • bb i)) χ
    · rw [qf_dl]; /-> ⊢ ∑ i ∈ range nL, d i * (-1 * (S (bb i)) χ + 2 * (S (bb i)) ψ) = … -/ sum_calc
    --> ⊢ 2 * (S (∑ i ∈ range nL, d i • bb i)) ψ - (S (∑ i ∈ range nL, d i • bb i)) χ = (S ψ) ψ - (S η) η
    rw [← hχ, e]; addl; rw [SP.symm η χ]; /-> ⊢ 2 * ((S χ) χ + (S χ) η) - (S χ) χ = (S χ) χ + (S χ) η + ((S χ) η + (S η) η) - (S η) η -/ ring
  have v4 : qr nK nL CR (fun i => S (bb i) ψ) (fun i => d i + S (bb i) η) + S (∑ q ∈ range nK, S (bb q) ψ • rr q) η =
      qr nK nL CR (fun i => S (bb i) ψ) (fun i => S (bb i) η) + ∑ q ∈ range nK, S (bb q) ψ * S (rr q) ψ := by
    simp only [qr, LinearMap.map_sum₂, ← sum_add_distrib]; refine sp0 fun q _ => ?_
    --> q : ℕ;  x✝ : q ∈ range nK
    --> ⊢ ∑ x ∈ range nL, (S (bb q)) ψ * CR q x * (d x + (S (bb x)) η) + (S ((S (bb q)) ψ • rr q)) η = ∑ x ∈ range nL, (S (bb q)) ψ * CR q x * (S (bb x)) η + (S (bb q)) ψ * (S (rr q)) ψ
    generalize S (bb q) ψ = c
    --> c : ℝ
    --> ⊢ ∑ x ∈ range nL, c * CR q x * (d x + (S (bb x)) η) + (S (c • rr q)) η = ∑ x ∈ range nL, c * CR q x * (S (bb x)) η + c * (S (rr q)) ψ
    rw [e, hχ]; addl; rw [mul_add, ← add_assoc]; congr 1; simp only [CR_eq F]; /-> ⊢ ∑ x ∈ range nL, c * (S (rr q)) (bb x) * (d x + (S (bb x)) η) = ∑ x ∈ range nL, c * (S (rr q)) (bb x) * (S (bb x)) η + c * (S (rr q)) (∑ i ∈ range nL, d i • bb i) -/ sum_calc
  simp only [add_assoc (d _), v1, v2, v3, m] at h
  have w1 := mul_le_mul_of_nonneg_left (W_low F (χ - kW • η)) (one_div_pos.2 k0).le
  --> w1 : (1 / kW * qf nL UW (fun i => (S (bb i)) (χ - kW • η)) fun i => (S (bb i)) (χ - kW • η)) ≤ 1 / kW * ∑ c ∈ range 4, ((WF 3 c) (χ - kW • η)) (χ - kW • η)
  have w2 : 1 / kW * ∑ c ∈ range 4, WF 3 c (χ - kW • η) (χ - kW • η) + ∑ c ∈ range 4, WF 3 c ψ ψ =
      (1 + 1 / kW) * FM 3 χ χ + (1 + kW) * ∑ c ∈ range 4, WF 3 c η η := by
    rw [show FM 3 = ∑ c ∈ range 4, WF 3 c from rfl, e]; simp only [LinearMap.sum_apply]; sum_join
    --> ⊢ ∑ x ∈ range 4, (1 / kW * ((WF 3 x) (χ - kW • η)) (χ - kW • η) + ((WF 3 x) (χ + η)) (χ + η)) = ∑ x ∈ range 4, ((1 + 1 / kW) * ((WF 3 x) χ) χ + (1 + kW) * ((WF 3 x) η) η)
    exact sp0 fun c _ => by addl; field_simp; /-> c : ℕ;  x✝ : c ∈ range 4  ⊢ ((WF 3 c) χ) χ - kW * ((WF 3 c) η) χ - kW * (((WF 3 c) χ) η - kW * ((WF 3 c) η) η) + kW * (((WF 3 c) χ) χ + ((WF 3 c) η) χ + (((WF 3 c) χ) η + ((WF 3 c) η) η)) = ((WF 3 c) χ) χ * (kW + 1) + kW * ((WF 3 c) η) η * (1 + kW) -/ ring
  have b1 : BF ψ ψ = FM 1 χ χ + BF η η := by rw [show FM 1 = BF from rfl, e]; addl; rw [BF_symm η χ, oχ]; /-> ⊢ (BF χ) χ + 0 + (0 + (BF η) η) = (BF χ) χ + (BF η) η -/ ring
  linarith [eta_W F o, r_low F (fun i => S (bb i) ψ) η, mul_le_mul_of_nonneg_left (eta_e F o) (show 0 ≤ eps3 from (pos_pos _).le),
    mul_le_mul_of_nonneg_right F.budget_ ((BFP F).nn η)]
end HP
end

noncomputable section
namespace HP
open MeasureTheory Finset Real
open Numerics hiding dl ov md k1 me ce

/-- The long-range repulsion is an inner product of features. -/
def FB : Bil (ℕ → SF) := ∑ j ∈ range (rn 1), fk j • S.compl₁₂ (LinearMap.proj j) (LinearMap.proj j)
theorem FB_def (u v) : FB u v = ∑ j ∈ range (rn 1), fk j * S (u j) (v j) := by simp [FB]
attribute [irreducible] FB
theorem FB_symm (u v) : FB u v = FB v u := by simp only [FB_def, SP.symm (u _)]
def Ph (x : Space) : ℕ → SF := fun j => G (2 * rg 1 j) x
def hv (j : ℕ) (a : ℝ) (A : Space) : ℕ → SF := fun k => if k = j then fnorm j a • G (fb j a) A else 0
def hS : ℕ → SF := ∑ c ∈ range 4, ∑ j ∈ range (rn (9 + c / 2)), rc (9 + c / 2) j • hv (uj (c / 2) j) (rg (9 + c / 2) j) (NC c)
def hD (m : ℕ) : ℕ → SF := ∑ f ∈ range nF, fT m f • hv (fj f) (fa f) (vec (fc f))
def fD (m : ℕ) : SF := ∑ f ∈ range nF, fT m f • gf f
def V3 (x : Cf 18) : ℝ := FB (∑ i, Ph (x i) - hS) (∑ i, Ph (x i) - hS) / 2
def V2 (p : Space × Space) : ℝ := (rad 0 (d2 p.1 p.2))⁻¹
def V1 (ε : ℝ) (x : Space) : ℝ := delta + delta2 - ∑ c ∈ range 4, (rad (3 + c / 2) (d2 x (NC c)) + chg (c / 2) * eta * (d2 x (NC c) + ε)⁻¹)

theorem rg2 (j) : 0 < 2 * rg 1 j := by have := rg_pos 1 j; /-> this : 0 < rg 1 j -/ positivity
theorem fb_pos {j a} (h : 0 < a) (l : a < 2 * rg 1 j) : 0 < fb j a := div_pos (mul_pos (rg2 j) h) (sub_pos.2 l)
theorem FB_hv {j} (h : j < rn 1) (a A u) : FB (hv j a A) u = fk j * (fnorm j a * S (G (fb j a) A) (u j)) := by
  rw [FB_def, sum_eq_single_of_mem j (mem_range.2 h) fun k _ n => by simp [hv, n]]; /-> ⊢ fk j * (S (hv j a A j)) (u j) = fk j * (fnorm j a * (S (G (fb j a) A)) (u j)) -/ simp [hv]
theorem FB_PP (x y) : FB (Ph x) (Ph y) = rad 1 (d2 x y) - rc0 1 := by
  rw [FB_def, rad, add_sub_cancel_left]; refine sp0 fun j _ => ?_
  --> j : ℕ;  x✝ : j ∈ range (rn 1)  ⊢ fk j * (S (Ph x j)) (Ph y j) = rc 1 j * rexp (-rg 1 j * d2 x y)
  have := rg_pos 1 j
  --> this : 0 < rg 1 j
  rw [Ph, Ph, S_G (rg2 j) (rg2 j), ov, fk, show 2 * rg 1 j * (2 * rg 1 j) / (2 * rg 1 j + 2 * rg 1 j) = rg 1 j by field_simp; /-> ⊢ 2 = 1 + 1 -/ ring]
  --> ⊢ rc 1 j / √(π / (2 * rg 1 j + 2 * rg 1 j)) ^ 3 * (rexp (-rg 1 j * d2 x y) * √(π / (2 * rg 1 j + 2 * rg 1 j)) ^ 3) = rc 1 j * rexp (-rg 1 j * d2 x y)
  have z : 0 < √(π / (2 * rg 1 j + 2 * rg 1 j)) := by positivity
  generalize √(π / (2 * rg 1 j + 2 * rg 1 j)) = s at z; /-> s : ℝ;  z : 0 < s  ⊢ rc 1 j / s ^ 3 * (rexp (-rg 1 j * d2 x y) * s ^ 3) = rc 1 j * rexp (-rg 1 j * d2 x y) -/ field_simp
theorem FB_hh {j k a b} (h : j < rn 1) (ha : 0 < fb j a) (hb : 0 < fb k b) (A B) : FB (hv j a A) (hv k b B) = fgram j a k b (d2 A B) := by
  rw [FB_hv h, hv, fgram]; split_ifs; swap; /-> h✝ : ¬j = k  ⊢ fk j * (fnorm j a * (S (G (fb j a) A)) 0) = 0 -/ · simp
  --> h✝ : j = k
  --> ⊢ fk j * (fnorm j a * (S (G (fb j a) A)) (fnorm k b • G (fb k b) B)) = fk j * (fnorm j a * fnorm k b * Numerics.ov (fb j a) (fb k b) (d2 A B))
  rw [map_smul, S_G ha hb, n_ov, smul_eq_mul, mul_assoc]
theorem chg_pos (t) : 0 < chg t := by unfold chg; /-> ⊢ 0 < if t = 0 then 8 else 1 -/ positivity

variable (F : Facts)
include F
theorem fk_pos {j} (h : j < rn 1) : 0 < fk j := by have := F.wpos_ j h; have := rg_pos 1 j; unfold fk; /-> this✝ : 0 < rc 1 j;  this : 0 < rg 1 j  ⊢ 0 < rc 1 j / √(π / (2 * rg 1 j + 2 * rg 1 j)) ^ 3 -/ positivity
theorem FB_nn (u) : 0 ≤ FB u u := by rw [FB_def]; /-> ⊢ 0 ≤ ∑ j ∈ range (rn 1), fk j * (S (u j)) (u j) -/ exact sum_nonneg fun j h => mul_nonneg (fk_pos F (mem_range.1 h)).le (SP.nn _)
theorem FB_hP {j a} (ha : 0 < a) (h : j < rn 1 ∧ a < 2 * rg 1 j) (A x) : FB (hv j a A) (Ph x) = G a A x := by
  have b := fb_pos ha h.2; have g := rg_pos 1 j; have k := fk_pos F h.1
  --> b : 0 < fb j a;  g : 0 < rg 1 j;  k : 0 < fk j
  have e : fb j a * (2 * rg 1 j) / (fb j a + 2 * rg 1 j) = a := by
    rw [div_eq_iff (by positivity), fb]; have := sub_pos.2 h.2; field_simp; /-> this : 0 < 2 * rg 1 j - a  ⊢ 2 * rg 1 j = a + (2 * rg 1 j - a) -/ ring
  rw [FB_hv h.1, Ph, S_G b (rg2 j), ov, e, G_apply ha, d2_comm, fnorm, add_comm (fb j a)]
  --> ⊢ fk j * (1 / (fk j * √(π / (2 * rg 1 j + fb j a)) ^ 3) * (rexp (-a * d2 x A) * √(π / (2 * rg 1 j + fb j a)) ^ 3)) = rexp (-a * d2 x A)
  have z : 0 < √(π / (2 * rg 1 j + fb j a)) := by positivity
  generalize √(π / (2 * rg 1 j + fb j a)) = s at z; /-> s : ℝ;  z : 0 < s  ⊢ fk j * (1 / (fk j * s ^ 3) * (rexp (-a * d2 x A) * s ^ 3)) = rexp (-a * d2 x A) -/ field_simp
theorem hD_P (m x) : FB (hD m) (Ph x) = fD m x := by
  rw [hD, fD, SchwartzMap.sum_apply]; lin; /-> ⊢ ∑ x_1 ∈ range nF, fT m x_1 * (FB (hv (fj x_1) (fa x_1) (vec (fc x_1)))) (Ph x) = ∑ i ∈ range nF, (fT m i • gf i) x -/ exact sp0 fun f h => by rw [FB_hP F (fa_pos f) (F.fj_ f (mem_range.1 h))]; /-> f : ℕ;  h : f ∈ range nF  ⊢ fT m f * (G (fa f) (vec (fc f))) x = (fT m f • gf f) x -/ rfl
theorem hD_sub : PSD (2 * nM) fun m n => dl m n - FB (hD m) (hD n) := PSD.congr F.fT_ fun m _ n _ => congrArg _ (by
  --> ⊢ ∑ a ∈ range nF, ∑ b ∈ range nF, fT m a * FH a b * fT n b = (FB (hD m)) (hD n)
  rw [hD, hD, bil_sum]; refine sp0 fun a ha => sp0 fun b hb => ?_
  --> a : ℕ;  ha : a ∈ range nF;  b : ℕ;  hb : b ∈ range nF
  --> ⊢ fT m a * FH a b * fT n b = fT m a * (FB (hv (fj a) (fa a) (vec (fc a)))) (hv (fj b) (fa b) (vec (fc b))) * fT n b
  have p := F.fj_ a (mem_range.1 ha); have q := F.fj_ b (mem_range.1 hb)
  --> p : fj a < rn 1 ∧ fa a < 2 * rg 1 (fj a);  q : fj b < rn 1 ∧ fa b < 2 * rg 1 (fj b)
  rw [FB_hh p.1 (fb_pos (fa_pos _) p.2) (fb_pos (fa_pos _) q.2), d2_vec]; /-> ⊢ fT m a * FH a b * fT n b = fT m a * fgram (fj a) (fa a) (fj b) (fa b) (∑ d ∈ range 3, (fc a d - fc b d) ^ 2) * fT n b -/ rfl)

theorem V3_eq (x) : V3 x = ∑ i, ∑ j, (rad 1 (d2 (x i) (x j)) - rc0 1) / 2 - ∑ i, ∑ c ∈ range 4, (rad (9 + c / 2) (d2 (x i) (NC c)) - rc0 (9 + c / 2)) + dW / 2 := by
  have u : ∀ c ∈ range 4, ∀ j ∈ range (rn (9 + c / 2)), _ := fun c hc j hj => F.uj_ (c / 2) (by have := mem_range.1 hc; omega) j (mem_range.1 hj)
  --> u : ∀ c ∈ range 4, ∀ j ∈ range (rn (9 + c / 2)), uj (c / 2) j < rn 1 ∧ rg (9 + c / 2) j < 2 * rg 1 (uj (c / 2) j)
  have a : ∀ y, FB hS (Ph y) = ∑ c ∈ range 4, (rad (9 + c / 2) (d2 y (NC c)) - rc0 (9 + c / 2)) := fun y => by
    --> y : Space  ⊢ (FB hS) (Ph y) = ∑ c ∈ range 4, (rad (9 + c / 2) (d2 y (NC c)) - rc0 (9 + c / 2))
    simp only [hS, rad, add_sub_cancel_left]; lin
    --> ⊢ ∑ x ∈ range 4, ∑ x_1 ∈ range (rn (9 + x / 2)), rc (9 + x / 2) x_1 * (FB (hv (uj (x / 2) x_1) (rg (9 + x / 2) x_1) (NC x))) (Ph y) = ∑ c ∈ range 4, ∑ j ∈ range (rn (9 + c / 2)), rc (9 + c / 2) j * rexp (-rg (9 + c / 2) j * d2 y (NC c))
    exact sp0 fun c hc => sp0 fun j hj => by rw [FB_hP F (rg_pos _ _) (u c hc j hj), G_apply (rg_pos _ _)]
  have b : FB hS hS = dW := by
    rw [hS]; simp only [LinearMap.map_sum₂]; simp only [map_sum]
    --> ⊢ ∑ x ∈ range 4, ∑ x_1 ∈ range (rn (9 + x / 2)), ∑ x_2 ∈ range 4, ∑ x_3 ∈ range (rn (9 + x_2 / 2)), (FB (rc (9 + x / 2) x_1 • hv (uj (x / 2) x_1) (rg (9 + x / 2) x_1) (NC x))) (rc (9 + x_2 / 2) x_3 • hv (uj (x_2 / 2) x_3) (rg (9 + x_2 / 2) x_3) (NC x_2)) = dW
    refine sp0 fun c hc => sp0 fun j hj => sp0 fun e he => sp0 fun k hk => ?_
    --> c : ℕ;  hc : c ∈ range 4;  j : ℕ;  hj : j ∈ range (rn (9 + c / 2));  e : ℕ;  he : e ∈ range 4;  k : ℕ
    --> hk : k ∈ range (rn (9 + e / 2))
    --> ⊢ (FB (rc (9 + c / 2) j • hv (uj (c / 2) j) (rg (9 + c / 2) j) (NC c))) (rc (9 + e / 2) k • hv (uj (e / 2) k) (rg (9 + e / 2) k) (NC e)) = rc (9 + c / 2) j * rc (9 + e / 2) k * fgram (uj (c / 2) j) (rg (9 + c / 2) j) (uj (e / 2) k) (rg (9 + e / 2) k) (∑ d ∈ range 3, (un (nuc c d) - un (nuc e d)) ^ 2)
    addl; rw [FB_hh (u c hc j hj).1 (fb_pos (rg_pos _ _) (u c hc j hj).2) (fb_pos (rg_pos _ _) (u e he k hk).2), NC, NC, d2_vec]; /-> ⊢ rc (9 + e / 2) k * (rc (9 + c / 2) j * …) = rc (9 + c / 2) j * rc (9 + e / 2) k * fgram (uj (c / 2) j) (rg (9 + c / 2) j) (uj (e / 2) k) (rg (9 + e / 2) k) (∑ d ∈ range 3, (un (nuc c d) - un (nuc e d)) ^ 2) -/ ring
  rw [V3]; addl; rw [FB_symm _ hS, b, LinearMap.map_sum₂]; simp only [map_sum, a, FB_PP, ← sum_div]; /-> ⊢ (∑ x_1, ∑ x_2, (rad 1 (d2 (x x_1) (x x_2)) - rc0 1) - ∑ x_1, ∑ c ∈ range 4, (rad (9 + c / 2) (d2 (x x_1) (NC c)) - rc0 (9 + c / 2)) - (∑ x_1, ∑ c ∈ range 4, (rad (9 + c / 2) (d2 (x x_1) (NC c)) - rc0 (9 + c / 2)) - dW)) / 2 = (∑ i, ∑ i_1, (rad 1 (d2 (x i) (x i_1)) - rc0 1)) / 2 - ∑ x_1, ∑ c ∈ range 4, (rad (9 + c / 2) (d2 (x x_1) (NC c)) - rc0 (9 + c / 2)) + dW / 2 -/ ring

theorem V3_cont : Continuous V3 := by rw [funext (V3_eq F)]; /-> ⊢ Continuous fun x => ∑ i, ∑ j, (rad 1 (d2 (x i) (x j)) - rc0 1) / 2 - ∑ i, ∑ c ∈ range 4, (rad (9 + c / 2) (d2 (x i) (NC c)) - rc0 (9 + c / 2)) + dW / 2 -/ fun_prop
theorem V2_cont : Continuous V2 := Continuous.inv₀ (by fun_prop) fun p => by linarith [(radial F (d2_nn p.1 p.2)).1]
omit F in
theorem V1_cont {ε} (h : 0 < ε) : Continuous (V1 ε) := by
  have : ∀ c, Continuous fun x => (d2 x (NC c) + ε)⁻¹ := fun c => Continuous.inv₀ (by fun_prop) fun x => by linarith [d2_nn x (NC c)]
  exact continuous_const.sub (continuous_finsetSum _ fun c _ => Continuous.add (by fun_prop) (continuous_const.mul (this c)))

omit F in
theorem V1_low {ε} (h : 0 < ε) (f : SF) : BF f f + delta2 * S f f - ∑ c ∈ range 4, WF 3 c f f ≤ ∫ x, (kin1 f x + V1 ε x * f x ^ 2) := by
  have a := (((HasI.sum univ fun k => S_has (dd k f) (dd k f)).mul (1 / 2)).add (((S_has f f).mul (delta + delta2)).sub
    (HasI.sum (range 4) fun c => (WF_has 3 c f f).add (HasI.mul (chg (c / 2) * eta) ⟨(inv_bd h (NC c)).mul_int (S_has f f).1, rfl⟩))))
  --> a : HasI (fun x => 1 / 2 * ∑ i, ((dd i) f) x * ((dd i) f) x + ((delta + delta2) * (f x * f x) - ∑ i ∈ range 4, (rad (3 + i / 2) (d2 x (NC i)) * (f x * f x) + chg (i / 2) * eta * ((d2 x (NC i) + ε)⁻¹ * (f x * f x))))) (1 / 2 * ∑ i, (S ((dd i) f)) ((dd i) f) + ((delta + delta2) * (S f) f - ∑ i ∈ range 4, (((WF 3 i) f) f + chg (i / 2) * eta * ∫ (x : Space), (d2 x (NC i) + ε)⁻¹ * (f x * f x))))
  rw [(a.cg (G := fun x => kin1 f x + V1 ε x * f x ^ 2) (fun x => ?_) rfl).2]
  --> ⊢ … ≤ 1 / 2 * ∑ i, (S ((dd i) f)) ((dd i) f) + ((delta + delta2) * (S f) f - ∑ i ∈ range 4, (((WF 3 i) f) f + chg (i / 2) * eta * ∫ (x : Space), (d2 x (NC i) + ε)⁻¹ * (f x * f x)))
  · have e := fun c => mul_le_mul_of_nonneg_left (hardy h (NC c) f) (show 0 ≤ eta from (pos_pos _).le)
    --> e : ∀ (c : ℕ), eta * ∫ (x : Space), (d2 x (NC c) + ε)⁻¹ * (f x * f x) ≤ eta * (8 * (T f) f)
    rw [← T_def, BF_def, alpha]; simp only [sum4, chg, Nat.reduceDiv, if_true, one_ne_zero, if_false]
    linarith [e 0, e 1, e 2, e 3]
  --> x : Space
  --> ⊢ 1 / 2 * ∑ i, ((dd i) f) x * ((dd i) f) x + ((delta + delta2) * (f x * f x) - ∑ i ∈ range 4, (rad (3 + i / 2) (d2 x (NC i)) * (f x * f x) + chg (i / 2) * eta * ((d2 x (NC i) + ε)⁻¹ * (f x * f x)))) = kin1 (⇑f) x + V1 ε x * f x ^ 2
  simp only [kin1, V1, sum4, Fin.sum_univ_three, dd_apply, ek, ev3]; ring

theorem nuc_lim {t} (ht : t < 2) {u ε : ℝ} (hu : 0 ≤ u) (hε : 0 < ε) :
    ∀ᶠ n : ℕ in Filter.atTop, chg t / √u - ε ≤ rad (3 + t) u + chg t * eta * (u + 1 / ((n : ℝ) + 1))⁻¹ + rad (9 + t) u := by
  have h := ((radial F hu).2.2.2 t ht).1
  --> h : chg t ≤ √(u + eta ^ 2) * (rad (3 + t) u + rad (9 + t) u)
  have c := chg_pos t
  --> c : 0 < chg t
  have e : 0 < eta := pos_pos _
  simp only [add_right_comm _ _ (rad (9 + t) u)]; generalize rad (3 + t) u + rad (9 + t) u = W at *
  --> W : ℝ;  h : chg t ≤ √(u + eta ^ 2) * W
  --> ⊢ ∀ᶠ (n : ℕ) in Filter.atTop, chg t / √u - ε ≤ W + chg t * eta * (u + 1 / (↑n + 1))⁻¹
  have w : 0 < W := pos_of_mul_pos_right (c.trans_le h) (sqrt_nonneg _)
  rcases hu.eq_or_lt with rfl | p
  --> hu : 0 ≤ 0;  h : chg t ≤ √(0 + eta ^ 2) * W
  --> ⊢ ∀ᶠ (n : ℕ) in Filter.atTop, chg t / √0 - ε ≤ W + chg t * eta * (0 + 1 / (↑n + 1))⁻¹
  · exact .of_forall fun n => le_trans (by simp [hε.le]) (by positivity : (0 : ℝ) ≤ _)
  --> p : 0 < u
  refine ((((tendsto_one_div_add_atTop_nhds_zero_nat.const_add u).inv₀ (by linarith)).const_mul (chg t * eta)).const_add W).eventually_const_le ?_
  --> ⊢ chg t / √u - ε < W + chg t * eta * (u + 0)⁻¹
  obtain ⟨s, s0, rfl⟩ : ∃ s, 0 < s ∧ u = s ^ 2 := ⟨√u, sqrt_pos.2 p, (sq_sqrt hu).symm⟩
  --> ⊢ chg t / √(s ^ 2) - ε < W + chg t * eta * (s ^ 2 + 0)⁻¹
  replace h := h.trans (mul_le_mul_of_nonneg_right (show √(s ^ 2 + eta ^ 2) ≤ s + eta from sqrt_le_iff.2 ⟨by positivity, by nlinarith⟩) w.le)
  --> h : chg t ≤ (s + eta) * W
  refine (sub_lt_self _ hε).trans_le ?_
  --> ⊢ chg t / √(s ^ 2) ≤ W + chg t * eta * (s ^ 2 + 0)⁻¹
  rw [sqrt_sq s0.le, add_zero]; field_simp
  --> ⊢ chg t * s ≤ s ^ 2 * W + chg t * eta
  rcases le_total s eta with l | l
  --> l : s ≤ eta
  · nlinarith [mul_pos p w]
  --> l : eta ≤ s
  · nlinarith [mul_le_mul_of_nonneg_left h (sub_nonneg.2 l), mul_pos (mul_pos e e) w]

omit F in
theorem half_sum (f : Fin 18 → Fin 18 → ℝ) (h : ∀ i j, f i j = f j i) : ∑ i, ∑ j ∈ Iio i, f i j = ∑ i, ∑ j, (if i = j then 0 else 1 / 2) * f i j := by
  have a : ∑ i, ∑ j ∈ Iio i, f i j = ∑ i, ∑ j, if j < i then f i j else 0 := sp0 fun i _ => by rw [← sum_filter]; congr 1; ext; /-> i : Fin 18;  x✝ : i ∈ univ;  a✝ : Fin 18  ⊢ a✝ ∈ Iio i ↔ a✝ ∈ {a | a < i} -/ simp
  trans (∑ i, ∑ j, (if j < i then f i j else 0) + ∑ i, ∑ j, if i < j then f j i else 0) / 2
  --> ⊢ ∑ i, ∑ j < i, f i j = ((∑ i, ∑ j, if j < i then f i j else 0) + ∑ i, ∑ j, if i < j then f j i else 0) / 2
  · rw [a, sum_comm (f := fun i j => if i < j then f j i else 0)]; /-> ⊢ … = ((∑ i, ∑ j, if j < i then f i j else 0) + ∑ y, ∑ x, if x < y then f y x else 0) / 2 -/ ring
  --> ⊢ ((∑ i, ∑ j, if j < i then f i j else 0) + ∑ i, ∑ j, if i < j then f j i else 0) / 2 = …
  sum_join; refine sp0 fun i _ => sp0 fun j _ => ?_
  --> i : Fin 18;  x✝¹ : i ∈ univ;  j : Fin 18;  x✝ : j ∈ univ
  --> ⊢ ((if j < i then f i j else 0) + if i < j then f j i else 0) / 2 = (if i = j then 0 else 1 / 2) * f i j
  rw [h j i]; /-> ⊢ ((if j < i then f i j else 0) + if i < j then f i j else 0) / 2 = (if i = j then 0 else 1 / 2) * f i j -/ split_ifs <;> first | omega | ring1

def nucs : List (ℝ × Space) := [(chg 0, NC 0), (chg 0, NC 1), (chg 1, NC 2), (chg 1, NC 3)]
theorem pot_lim (x : Cf 18) (h : ∀ i j, i ≠ j → x i ≠ x j) {ε : ℝ} (hε : 0 < ε) :
    ∀ᶠ n : ℕ in Filter.atTop, Vtot (V1 (1 / ((n : ℝ) + 1))) V2 V3 x - shift ≤ potential nucs x + ε := by
  have nr : ∀ a b : Space, ‖a - b‖ = √(d2 a b) := fun a b => by rw [d2_eq, sqrt_sq (norm_nonneg _)]
  refine (Filter.eventually_all.2 fun i : Fin 18 => (Filter.eventually_all_finset (range 4)).2 fun c hc =>
    nuc_lim F (t := c / 2) (by have := mem_range.1 hc; omega) (d2_nn (x i) (NC c)) (by positivity : 0 < ε / 72)).mono fun n k => ?_
  --> n : ℕ
  --> k : ∀ (i : Fin 18), ∀ i_1 ∈ range 4, chg (i_1 / 2) / √(d2 (x i) (NC i_1)) - ε / 72 ≤ rad (3 + i_1 / 2) (d2 (x i) (NC i_1)) + chg (i_1 / 2) * eta * (d2 (x i) (NC i_1) + 1 / (↑n + 1))⁻¹ + rad (9 + i_1 / 2) (d2 (x i) (NC i_1))
  have a := sum_le_sum fun i (_ : i ∈ univ) => sum_le_sum (k i)
  --> a : ∑ i, ∑ i_1 ∈ range 4, (chg (i_1 / 2) / √(d2 (x i) (NC i_1)) - ε / 72) ≤ ∑ i, ∑ i_1 ∈ range 4, (rad (3 + i_1 / 2) (d2 (x i) (NC i_1)) + chg (i_1 / 2) * eta * (d2 (x i) (NC i_1) + 1 / (↑n + 1))⁻¹ + rad (9 + i_1 / 2) (d2 (x i) (NC i_1)))
  have b : ∑ i, ∑ j, ((if i = j then 0 else 1 / 2) * V2 (x i, x j) + (rad 1 (d2 (x i) (x j)) - rc0 1) / 2) ≤
      ∑ i, ∑ j, ((if i = j then 0 else 1 / 2) * (1 / ‖x i - x j‖) + ((if i = j then rad 1 0 / 2 else 0) - rc0 1 / 2)) :=
    sum_le_sum fun i _ => sum_le_sum fun j _ => by
      --> i : Fin 18;  x✝¹ : i ∈ univ;  j : Fin 18;  x✝ : j ∈ univ
      --> ⊢ (if i = j then 0 else 1 / 2) * V2 (x i, x j) + (rad 1 (d2 (x i) (x j)) - rc0 1) / 2 ≤ (if i = j then 0 else 1 / 2) * (1 / ‖x i - x j‖) + ((if i = j then rad 1 0 / 2 else 0) - rc0 1 / 2)
      split_ifs with e
      --> e : i = j
      --> ⊢ 0 * V2 (x i, x j) + (rad 1 (d2 (x i) (x j)) - rc0 1) / 2 ≤ 0 * (1 / ‖x i - x j‖) + (rad 1 0 / 2 - rc0 1 / 2)
      · simp [e, d2, sub_div]
      --> e : ¬i = j
      --> ⊢ 1 / 2 * V2 (x i, x j) + (rad 1 (d2 (x i) (x j)) - rc0 1) / 2 ≤ 1 / 2 * (1 / ‖x i - x j‖) + (0 - rc0 1 / 2)
      obtain ⟨p, q, _⟩ := radial F (d2_nn (x i) (x j))
      --> p : 1 / 1000 ≤ rad 0 (d2 (x i) (x j))
      --> q : √(d2 (x i) (x j)) * (rad 0 (d2 (x i) (x j)) * rad 1 (d2 (x i) (x j)) + 1) ≤ rad 0 (d2 (x i) (x j))
      --> right✝ : 1 ≤ (alpha / 2 * d2 (x i) (x j) + delta) * rad 2 (d2 (x i) (x j)) ∧ ∀ t < 2, chg t ≤ √(d2 (x i) (x j) + eta ^ 2) * (rad (3 + t) (d2 (x i) (x j)) + rad (9 + t) (d2 (x i) (x j))) ∧ 0 < rad (3 + t) (d2 (x i) (x j)) ∧ 1 ≤ rad (3 + t) (d2 (x i) (x j)) * rad (5 + t) (d2 (x i) (x j)) ∧ rad (3 + t) (d2 (x i) (x j)) ≤ rad (7 + t) (d2 (x i) (x j))
      rw [← nr] at q
      --> q : ‖x i - x j‖ * (rad 0 (d2 (x i) (x j)) * rad 1 (d2 (x i) (x j)) + 1) ≤ rad 0 (d2 (x i) (x j))
      have r := norm_pos_iff.2 (sub_ne_zero.2 (h i j e))
      --> r : 0 < ‖x i - x j‖
      have p : 0 < rad 0 (d2 (x i) (x j)) := by linarith
      have : V2 (x i, x j) + rad 1 (d2 (x i) (x j)) ≤ 1 / ‖x i - x j‖ := by simp only [V2]; field_simp; /-> ⊢ (1 + rad 0 (d2 (x i) (x j)) * rad 1 (d2 (x i) (x j))) * ‖x i - x j‖ ≤ rad 0 (d2 (x i) (x j)) -/ linarith
      linarith
  have p : potential nucs x = ∑ i, ∑ j, (if i = j then 0 else 1 / 2) * (1 / ‖x i - x j‖) - ∑ i, ∑ c ∈ range 4, chg (c / 2) / √(d2 (x i) (NC c)) := by
    rw [potential, sum_sub_distrib, half_sum _ fun i j => by rw [norm_sub_rev]]
    --> ⊢ … - ∑ x_1, (List.map (fun n => n.1 / ‖x x_1 - n.2‖) nucs).sum = ∑ i, ∑ j, (if i = j then 0 else 1 / 2) * (1 / ‖x i - x j‖) - …
    refine congrArg _ (sp0 fun i _ => by simp [nucs, sum4, nr, add_assoc])
  have z : rad 1 0 = rc0 1 + ∑ j ∈ range (rn 1), rc 1 j := by simp [rad]
  rw [p, Vtot, V3_eq F, shift]
  simp only [V1, sum_add_distrib, sum_sub_distrib, sum_ite_eq, mem_univ, if_true, sum_const, card_univ, Fintype.card_fin, card_range, nsmul_eq_mul] at a b ⊢
  --> a : ∑ x_1, ∑ x_2 ∈ range 4, chg (x_2 / 2) / √(d2 (x x_1) (NC x_2)) - ↑18 * (↑4 * (ε / 72)) ≤ ∑ x_1, ∑ x_2 ∈ range 4, rad (3 + x_2 / 2) (d2 (x x_1) (NC x_2)) + ∑ x_1, ∑ x_2 ∈ range 4, chg (x_2 / 2) * eta * (d2 (x x_1) (NC x_2) + 1 / (↑n + 1))⁻¹ + ∑ x_1, ∑ x_2 ∈ range 4, rad (9 + x_2 / 2) (d2 (x x_1) (NC x_2))
  --> b : ∑ x_1, ∑ x_2, (if x_1 = x_2 then 0 else 1 / 2) * V2 (x x_1, x x_2) + ∑ x_1, ∑ x_2, (rad 1 (d2 (x x_1) (x x_2)) - rc0 1) / 2 ≤ ∑ x_1, ∑ x_2, (if x_1 = x_2 then 0 else 1 / 2) * (1 / ‖x x_1 - x x_2‖) + (↑18 * (rad 1 0 / 2) - ↑18 * (↑18 * (rc0 1 / 2)))
  --> ⊢ (long)
  push_cast at a b ⊢; /-> a : … - 18 * (4 * (ε / 72)) ≤ …;  b : … ≤ … + (18 * (rad 1 0 / 2) - 18 * (18 * (rc0 1 / 2)))  ⊢ (long) -/ linarith

theorem claim_of (H : ∀ ε, 0 < ε → ∀ Ψ e1 e2 e3, State (V1 ε) V2 V3 Ψ e1 e2 e3 → (econst - zconst) * ip Ψ Ψ ≤ e1 + e2 / 2 + e3)
    {b : ℝ} (h0 : energy ≤ 0) (hb : b ≤ energy + enuc) : Claim b := by
  have e : [(8, !₂[0, 1.3723, 0]), (8, !₂[0, -1.3723, 0]), (1, !₂[1.4882, 1.6879, 0.9944]), (1, !₂[-1.4882, -1.6879, 0.9944])] = nucs := by
    simp only [nucs, chg, if_true, one_ne_zero, if_false, List.cons.injEq, Prod.mk.injEq, true_and, and_true]
    --> ⊢ !₂[0, 1.3723, 0] = NC 0 ∧ !₂[0, -1.3723, 0] = NC 1 ∧ !₂[1.4882, 1.6879, 0.9944] = NC 2 ∧ !₂[-1.4882, -1.6879, 0.9944] = NC 3
    refine ⟨?_, ?_, ?_, ?_⟩ <;> ext k <;> fin_cases k <;> norm_num [NC, vec_apply, nuc, un, ms, sg]
  have r : nuclearRepulsion nucs = enuc := by
    have nr : ∀ a b : Space, ‖a - b‖ = √(d2 a b) := fun a b => by rw [d2_eq, sqrt_sq (norm_nonneg _)]
    have : enuc = ∑ a ∈ range 4, ∑ b ∈ range a, chg (a / 2) * chg (b / 2) / ‖NC b - NC a‖ := by simp only [enuc, nr, NC, d2_vec]
    simp [this, nucs, nuclearRepulsion, sum_range_succ]; /-> ⊢ chg 0 * chg 0 / ‖NC 0 - NC 1‖ + (chg 0 * chg 1 / ‖NC 0 - NC 2‖ + chg 0 * chg 1 / ‖NC 0 - NC 3‖) + (chg 0 * chg 1 / ‖NC 1 - NC 2‖ + chg 0 * chg 1 / ‖NC 1 - NC 3‖ + chg 1 * chg 1 / ‖NC 2 - NC 3‖) = chg 0 * chg 0 / ‖NC 0 - NC 1‖ + (chg 1 * chg 0 / ‖NC 0 - NC 2‖ + chg 1 * chg 0 / ‖NC 1 - NC 2‖) + (chg 1 * chg 0 / ‖NC 0 - NC 3‖ + chg 1 * chg 0 / ‖NC 1 - NC 3‖ + chg 1 * chg 1 / ‖NC 2 - NC 3‖) -/ ring
  rw [Claim, e, TotalEnergyAtLeast, r]; intro ψ d c a
  --> ψ : (Fin 18 → Space) → ℝ;  d : ContDiff ℝ (↑⊤) ψ;  c : HasCompactSupport ψ
  --> a : ∀ (i j : Fin 18), i ≠ j → (↑i < 9 ↔ ↑j < 9) → ∀ (x : Fin 18 → Space), ψ (x ∘ ⇑(Equiv.swap i j)) = -ψ x
  --> ⊢ (b - enuc) * ∫ (x : Fin 18 → Space), ψ x ^ 2 ≤ ∫ (x : Fin 18 → Space), kinetic ψ x + potential nucs x * ψ x ^ 2
  refine le_trans (mul_le_mul_of_nonneg_right (by linarith) (integral_nonneg fun _ => sq_nonneg _))
    (limit_step ⟨d, c⟩ (fun n x => Vtot (V1 (1 / ((n : ℝ) + 1))) V2 V3 x - shift) h0 (fun n => ?_) (fun n => ?_) (fun n x => ?_)
    (ae_ne.mono fun x h ε hε => pot_lim F x h hε))
  --> n : ℕ  ⊢ Continuous fun x => Vtot (V1 (1 / (↑n + 1))) V2 V3 x - shift
  · have := V1_cont (by positivity : (0 : ℝ) < 1 / ((n : ℝ) + 1)); have := V2_cont F; have := V3_cont F
    --> this✝¹ : Continuous (V1 (1 / (↑n + 1)));  this✝ : Continuous V2;  this : Continuous V3
    unfold Vtot; /-> ⊢ Continuous fun x => ∑ i, V1 (1 / (↑n + 1)) (x i) + ∑ i, ∑ j, (if i = j then 0 else 1 / 2) * V2 (x i, x j) + V3 x - shift -/ fun_prop
  --> n : ℕ
  --> ⊢ 0 ≤ ∫ (x : Fin 18 → Space), kinetic ψ x + (Vtot (V1 (1 / (↑n + 1))) V2 V3 x - shift - energy) * ψ x ^ 2
  · have p : (0 : ℝ) < 1 / ((n : ℝ) + 1) := by positivity
    simp only [energy, sub_sub_sub_cancel_right]
    --> ⊢ 0 ≤ ∫ (x : Fin 18 → Space), kinetic ψ x + (Vtot (V1 (1 / (↑n + 1))) V2 V3 x - (econst - zconst)) * ψ x ^ 2
    exact reduce (V1_cont p) (V2_cont F) (V3_cont F) (fun σ x => by
      --> σ : Equiv.Perm (Fin 18);  x : Fin 18 → Space  ⊢ V3 (x ∘ ⇑σ) = V3 x
      simp only [V3, Function.comp_apply, Equiv.sum_comp σ fun i => Ph (x i)]) (H _ p) ⟨d, c⟩ a
  --> n : ℕ;  x : Cf 18
  --> ⊢ Vtot (V1 (1 / (↑n + 1))) V2 V3 x - shift ≤ Vtot (V1 (1 / (↑0 + 1))) V2 V3 x - shift
  · unfold Vtot V1; gcongr with i _ c _
    --> i : Fin 18;  a✝¹ : i ∈ univ;  c : ℕ;  a✝ : c ∈ range 4  ⊢ 0 ≤ chg (c / 2) * eta
    · exact (mul_pos (chg_pos _) (pos_pos _)).le
    --> i : Fin 18;  a✝¹ : i ∈ univ;  c : ℕ;  a✝ : c ∈ range 4  ⊢ 0 < d2 (x i) (NC c) + 1 / (↑n + 1)
    · have := d2_nn (x i) (NC c); /-> this : 0 ≤ d2 (x i) (NC c) -/ positivity
    --> i : Fin 18;  a✝¹ : i ∈ univ;  c : ℕ;  a✝ : c ∈ range 4  ⊢ 0 ≤ n
    · exact n.zero_le
end HP
end

noncomputable section
namespace HP
open MeasureTheory Finset Real
open Numerics hiding dl ov md k1 me ce

theorem kg_nn (j) : 0 ≤ kg j := by unfold kg; split_ifs; /-> h✝ : j < rn 0  ⊢ 0 ≤ rg 0 j -/ exacts [(rg_pos _ _).le, le_rfl]
theorem rad0 (u) : rad 0 u = ∑ j ∈ range nJ, kc j * exp (-kg j * u) := by
  rw [nJ, sum_range_succ, rad, add_comm]; congr 1
  --> ⊢ ∑ j ∈ range (rn 0), rc 0 j * rexp (-rg 0 j * u) = ∑ x ∈ range (rn 0), kc x * rexp (-kg x * u)
  · exact sp0 fun j h => by simp [kc, kg, mem_range.1 h]
  --> ⊢ rc0 0 = kc (rn 0) * rexp (-kg (rn 0) * u)
  · simp [kc, kg]
theorem ker_bd {g : ℝ} (h : 0 ≤ g) : Bd fun p : Space × Space => exp (-g * d2 p.1 p.2) :=
  .of (Continuous.measurable (by fun_prop)) 1 fun p => by
    --> ⊢ |rexp (-g * d2 p.1 p.2)| ≤ 1
    rw [abs_of_pos (exp_pos _), exp_le_one_iff]; /-> ⊢ -g * d2 p.1 p.2 ≤ 0 -/ nlinarith [d2_nn p.1 p.2]
def Rw (p : Space × Space) : ℝ := rad 0 (d2 p.1 p.2)
theorem Rw_bd : Bd Rw := by unfold Rw; simp only [rad0]; /-> ⊢ Bd fun p => ∑ j ∈ range nJ, kc j * rexp (-kg j * d2 p.1 p.2) -/ exact Dom.sum _ fun j => (ker_bd (kg_nn j)).smul _
theorem RC_int (f g : SF) : Integrable fun p : Space × Space => Rw p * (f p.1 * g p.2) := Rw_bd.mul_int (f.integrable.mul_prod g.integrable)
def RC : Bil SF := LinearMap.mk₂ ℝ (fun f g => ∫ p : Space × Space, Rw p * (f p.1 * g p.2))
  (fun f g h => by rw [← integral_add (RC_int ..) (RC_int ..)]; congr 1; funext p; simp; /-> p : Space × Space  ⊢ Rw p * ((f p.1 + g p.1) * h p.2) = Rw p * (f p.1 * h p.2) + Rw p * (g p.1 * h p.2) -/ ring)
  (fun c f g => by rw [smul_eq_mul, ← integral_const_mul]; congr 1; funext p; simp; /-> p : Space × Space  ⊢ Rw p * (c * f p.1 * g p.2) = c * (Rw p * (f p.1 * g p.2)) -/ ring)
  (fun f g h => by rw [← integral_add (RC_int ..) (RC_int ..)]; congr 1; funext p; simp; /-> p : Space × Space  ⊢ Rw p * (f p.1 * (g p.2 + h p.2)) = Rw p * (f p.1 * g p.2) + Rw p * (f p.1 * h p.2) -/ ring)
  (fun c f g => by rw [smul_eq_mul, ← integral_const_mul]; congr 1; funext p; simp; /-> p : Space × Space  ⊢ Rw p * (f p.1 * (c * g p.2)) = c * (Rw p * (f p.1 * g p.2)) -/ ring)
theorem RC_def (f g) : RC f g = ∫ p : Space × Space, Rw p * (f p.1 * g p.2) := rfl
attribute [irreducible] RC

theorem R_sw (A B : Space × Space → ℝ) (c : ℝ) (h : ∀ x y, A (y, x) = c * B (x, y)) : ∫ p, Rw p * A p = c * ∫ p, Rw p * B p := by
  rw [← integral_const_mul, Measure.volume_eq_prod, ← integral_prod_swap]; congr 1; funext ⟨x, y⟩
  --> x y : Space  ⊢ Rw (x, y).swap * A (x, y).swap = c * (Rw (x, y) * B (x, y))
  simp only [Prod.swap, h, Rw, d2_comm y]; /-> ⊢ rad 0 (d2 x y) * (c * B (x, y)) = c * (rad 0 (d2 x y) * B (x, y)) -/ ring
theorem R_mi (A B : Space × Space → ℝ) (c : ℝ) (h : ∀ x y, A (rho x, rho y) = c * B (x, y)) : ∫ p, Rw p * A p = c * ∫ p, Rw p * B p := by
  rw [← integral_const_mul, Measure.volume_eq_prod, ← (rho.measurePreserving.prod rho.measurePreserving).integral_comp
    (rho.toHomeomorph.prodCongr rho.toHomeomorph).measurableEmbedding]; congr 1; funext ⟨x, y⟩
  --> x y : Space
  --> ⊢ Rw (Prod.map ⇑rho ⇑rho (x, y)) * A (Prod.map ⇑rho ⇑rho (x, y)) = c * (Rw (x, y) * B (x, y))
  simp only [Prod.map, h, Rw, d2_eq, ← map_sub, rho.norm_map]; /-> ⊢ rad 0 (‖x - y‖ ^ 2) * (c * B (x, y)) = c * (rad 0 (‖x - y‖ ^ 2) * B (x, y)) -/ ring
theorem RC_symm (f g) : RC f g = RC g f := by rw [RC_def, RC_def, R_sw _ (fun p => g p.1 * f p.2) 1 fun x y => by ring, one_mul]

theorem RC_G {p q} (hp : 0 < p) (hq : 0 < q) (P Q) : RC (G p P) (G q Q) = ∑ j ∈ range nJ, kc j * r3 p q (d2 P Q) (kg j) := by
  have : ∀ g, 0 ≤ g → HasI (fun z : Space × Space => exp (-g * d2 z.1 z.2) * (G p P z.1 * G q Q z.2)) (r3 p q (d2 P Q) g) := fun g hg => by
    --> g : ℝ;  hg : 0 ≤ g
    --> ⊢ HasI (fun z => rexp (-g * d2 z.1 z.2) * ((G p P) z.1 * (G q Q) z.2)) (r3 p q (d2 P Q) g)
    have i := (ker_bd hg).mul_int (μ := volume.prod volume) ((G p P).integrable.mul_prod (G q Q).integrable)
    --> i : Integrable (fun x => rexp (-g * d2 x.1 x.2) * ((G p P) x.1 * (G q Q) x.2)) (volume.prod volume)
    refine ⟨i, (integral_prod _ i).trans ?_⟩
    --> ⊢ ∫ (x : Space) (y : Space), rexp (-g * d2 (x, y).1 (x, y).2) * ((G p P) (x, y).1 * (G q Q) (x, y).2) = r3 p q (d2 P Q) g
    have e : ∀ x, ∫ y, exp (-g * d2 x y) * (G p P x * G q Q y) = √(π / (g + q)) ^ 3 * (exp (-p * d2 x P) * exp (-(g * q / (g + q)) * d2 x Q)) := fun x => by
      --> x : Space
      --> ⊢ ∫ (y : Space), rexp (-g * d2 x y) * ((G p P) x * (G q Q) y) = √(π / (g + q)) ^ 3 * (rexp (-p * d2 x P) * rexp (-(g * q / (g + q)) * d2 x Q))
      simp only [G_apply hp, G_apply hq, mul_left_comm _ (exp (-p * _)), integral_const_mul]; congr 1
      --> ⊢ ∫ (a : Space), rexp (-g * d2 x a) * rexp (-q * d2 a Q) = √(π / (g + q)) ^ 3 * rexp (-(g * q / (g + q)) * d2 x Q)
      conv_lhs => simp only [d2_comm x]
      --> ⊢ ∫ (a : Space), rexp (-g * d2 a x) * rexp (-q * d2 a Q) = …
      rw [int_gg (by positivity), ov, mul_comm]
    simp only [e]; rw [integral_const_mul, int_gg (by positivity), ov, r3, mul_comm (exp _), ← mul_assoc, ← mul_pow]
    --> ⊢ (√(π / (g + q)) * √(π / (p + g * q / (g + q)))) ^ 3 * rexp (-(p * (g * q / (g + q)) / (p + g * q / (g + q))) * d2 P Q) = (π / √(p * q + g * (p + q))) ^ 3 * rexp (-(p * q * g / (p * q + g * (p + q))) * d2 P Q)
    congr 2
    --> ⊢ √(π / (g + q)) * √(π / (p + g * q / (g + q))) = π / √(p * q + g * (p + q))
    · rw [← sqrt_mul (by positivity), sqrt_eq_iff_mul_self_eq (by positivity) (by positivity), div_mul_div_comm π √_, mul_self_sqrt (by positivity)]
      --> ⊢ π / (g + q) * (π / (p + g * q / (g + q))) = π * π / (p * q + g * (p + q))
      field_simp; /-> ⊢ q * p + g * (p + q) = (g + q) * p + g * q -/ ring
    --> ⊢ -(p * (g * q / (g + q)) / (p + g * q / (g + q))) * d2 P Q = -(p * q * g / (p * q + g * (p + q))) * d2 P Q
    · congr 2; field_simp; /-> ⊢ g * (p * q + g * (p + q)) = g * (p * (g + q) + g * q) -/ ring
  rw [RC_def, ← (HasI.sum (range nJ) fun j => (this _ (kg_nn j)).mul (kc j)).2]; /-> ⊢ ∫ (p_1 : Space × Space), Rw p_1 * ((G p P) p_1.1 * (G q Q) p_1.2) = ∫ (x : Space × Space), ∑ i ∈ range nJ, kc i * (rexp (-kg i * d2 x.1 x.2) * ((G p P) x.1 * (G q Q) x.2)) -/ simp only [Rw, rad0, sum_mul, mul_assoc]

def q4 (a : ℝ) (A : ℝ) (b B c C e E g : ℝ) : ℝ := pf a A b B * pf c C e E * e1 (a + b) (Numerics.md a A b B) (c + e) (Numerics.md c C e E) g
theorem RC_4 {a b c e} (ha : 0 < a) (hb : 0 < b) (hc : 0 < c) (he : 0 < e) (A B C E : ℕ → ℝ) :
    RC (sm (G a (vec A)) (G b (vec B))) (sm (G c (vec C)) (G e (vec E))) = ∑ j ∈ range nJ,
      kc j * q4 a (A 0) b (B 0) c (C 0) e (E 0) (kg j) * q4 a (A 1) b (B 1) c (C 1) e (E 1) (kg j) * q4 a (A 2) b (B 2) c (C 2) e (E 2) (kg j) := by
  rw [sm_G ha hb, sm_G hc he]; addl; rw [RC_G (add_pos ha hb) (add_pos hc he), mul_sum, mul_sum]; refine sp0 fun j _ => ?_
  --> j : ℕ;  x✝ : j ∈ range nJ
  --> ⊢ rexp (-(c * e / (c + e)) * d2 (vec C) (vec E)) * (rexp (-(a * b / (a + b)) * d2 (vec A) (vec B)) * (kc j * r3 (a + b) (c + e) (d2 (mid a (vec A) b (vec B)) (mid c (vec C) e (vec E))) (kg j))) = …
  have x : ∀ (k : ℝ) (f g), exp (-k * d2 (vec f) (vec g)) = exp (-k * (f 0 - g 0) ^ 2) * exp (-k * (f 1 - g 1) ^ 2) * exp (-k * (f 2 - g 2) ^ 2) := fun k f g => by
    --> k : ℝ;  f g : ℕ → ℝ
    --> ⊢ rexp (-k * d2 (vec f) (vec g)) = rexp (-k * (f 0 - g 0) ^ 2) * rexp (-k * (f 1 - g 1) ^ 2) * rexp (-k * (f 2 - g 2) ^ 2)
    rw [exp_d2, Fin.prod_univ_three]; /-> ⊢ rexp (-k * ((vec f).ofLp 0 - (vec g).ofLp 0) ^ 2) * rexp (-k * ((vec f).ofLp 1 - (vec g).ofLp 1) ^ 2) * rexp (-k * ((vec f).ofLp 2 - (vec g).ofLp 2) ^ 2) = … -/ rfl
  simp only [r3, q4, pf, e1, mid_vec, x]
  generalize π / √_ = z; generalize (a + b) * (c + e) * kg j / _ = k; /-> z k : ℝ  ⊢ (long) -/ ring

def PP (z t a b : ℕ) : SF := sm (AA a (z + t)) (AA b t)
theorem AA_eq (a s) : AA a s = gp a 0 + sg s • gp a 1 := by simp [AA, sum2]
theorem gp_rho (a x) : gp a 0 (rho x) = gp a 1 x ∧ gp a 1 (rho x) = gp a 0 x :=
  ⟨(G_rho (ex_pos a) _ (by simp) x).symm, (G_rho (ex_pos a) _ (by simp) x).symm⟩
theorem AA_rho (a s x) : AA a s (rho x) = sg s * AA a s x := by rcases sg_cases s with h | h <;> simp [AA_eq, gp_rho, h, add_comm]
theorem sf_sum (s : Finset ℕ) (c : ℕ → ℝ) (f : ℕ → SF) (x) : (∑ i ∈ s, c i • f i) x = ∑ i ∈ s, c i * f i x := by simp
theorem bb_rho (k x) : bb k (rho x) = sg (sy k) * bb k x := by simp only [bb, sf_sum, AA_rho]; /-> ⊢ ∑ x_1 ∈ range mL, CO k x_1 * (sg (sy k) * (AA x_1 (sy k)) x) = sg (sy k) * ∑ i ∈ range mL, CO k i * (AA i (sy k)) x -/ sum_calc
theorem sum_lower {M : Type*} [AddCommGroup M] [Module ℝ M] (f : ℕ → ℕ → M) (m) :
    ∑ a ∈ range m, ∑ b ∈ range m, f a b = ∑ a ∈ range m, ∑ b ∈ range (a + 1), hw a b • (f a b + f b a) := by
  induction m with
  --> ⊢ ∑ a ∈ range 0, ∑ b ∈ range 0, f a b = ∑ a ∈ range 0, ∑ b ∈ range (a + 1), hw a b • (f a b + f b a)
  | zero => rfl
  | succ m ih =>
    --> ih : ∑ a ∈ range m, ∑ b ∈ range m, f a b = ∑ a ∈ range m, ∑ b ∈ range (a + 1), hw a b • (f a b + f b a)
    --> ⊢ ∑ a ∈ range (m + 1), ∑ b ∈ range (m + 1), f a b = ∑ a ∈ range (m + 1), …
    conv_rhs => rw [sum_range_succ, ← ih, sum_range_succ]
    --> ⊢ … = ∑ a ∈ range m, ∑ b ∈ range m, f a b + (∑ x ∈ range m, hw m x • (f m x + f x m) + hw m m • (f m m + f m m))
    rw [sp0 (f := fun b => hw m b • (f m b + f b m)) (g := fun b => f m b + f b m) fun b h => by simp [hw, (mem_range.1 h).ne']]
    --> ⊢ … = ∑ a ∈ range m, ∑ b ∈ range m, f a b + (∑ a ∈ range m, (f m a + f a m) + hw m m • (f m m + f m m))
    simp only [sum_range_succ, sum_add_distrib, hw, if_true]; /-> ⊢ ∑ x ∈ range m, ∑ b ∈ range m, f x b + ∑ b ∈ range m, f m b + (∑ x ∈ range m, f x m + f m m) = ∑ x ∈ range m, ∑ b ∈ range m, f x b + (∑ b ∈ range m, f m b + ∑ x ∈ range m, f x m + (1 / 2) • (f m m + f m m)) -/ module
def Dn (z p q a : ℕ) : SF := ∑ b ∈ range (a + 1), hw a b • ((CO p a * CO q b) • PP z (sy q) a b + (CO q a * CO p b) • PP z (sy p) a b)

variable (F : Facts)
include F
theorem pint_eq {a b c d v u w} (ha : a < mK) (hb : b < mK) (hc : c < mK) (hd : d < mK) (hv : v < 2) (hu : u < 2) (hx : w < 2) :
    pint a b v c u d w = 2 * hw a b * hw c d * hw a c * RC (sm (gp a 0) (gp b v)) (sm (gp c u) (gp d w)) := by
  have p : ∀ {a u b v}, a < mK → u < 2 → b < mK → v < 2 → ∀ d, d < 3 → P1 d (px a u b v d) 0 = ex a + ex b ∧
      P1 d (px a u b v d) 1 = Numerics.md (ex a) (cen a u d) (ex b) (cen b v d) ∧ P1 d (px a u b v d) 2 = pf (ex a) (cen a u d) (ex b) (cen b v d) := by
    intro a u b v ha hu hb hv d hd
    --> ha✝ : a✝ < mK;  hb✝ : b✝ < mK;  hd✝ : d✝ < mK;  hv✝ : v✝ < 2;  hu✝ : u✝ < 2;  hd : d < 3
    rcases F.px_ a ha u hu b hb v hv d hd with ⟨p, q, r, s⟩ | ⟨p, q, r, s⟩ <;> simp only [P1, p, q, r, s]
    --> p : p1 d (px a u b v d) 0 = aex a;  q : p1 d (px a u b v d) 1 = ms u d * acen a d
    --> r : p1 d (px a u b v d) 2 = aex b;  s : p1 d (px a u b v d) 3 = ms v d * acen b d  ⊢ (long)
    · exact ⟨rfl, rfl, rfl⟩
    --> p : p1 d (px a u b v d) 2 = aex a;  q : p1 d (px a u b v d) 3 = ms u d * acen a d
    --> r : p1 d (px a u b v d) 0 = aex b;  s : p1 d (px a u b v d) 1 = ms v d * acen b d  ⊢ (long)
    show ex b + ex a = _ ∧ Numerics.md (ex b) (cen b v d) (ex a) (cen a u d) = _ ∧ pf (ex b) (cen b v d) (ex a) (cen a u d) = _
    --> ⊢ ex b + ex a = ex a + ex b ∧ Numerics.md (ex b) (cen b v d) (ex a) (cen a u d) = … ∧ pf (ex b) (cen b v d) (ex a) (cen a u d) = …
    simp only [Numerics.md, pf, add_comm (ex b), mul_comm (ex b) (ex a), sub_sq_comm (cen b v d), add_comm (ex b * _), and_self]
  rw [pint]; congr 1; unfold gp; rw [RC_4 (ex_pos _) (ex_pos _) (ex_pos _) (ex_pos _)]; refine sp0 fun j _ => ?_
  --> j : ℕ;  x✝ : j ∈ range nJ
  --> ⊢ EX (px a 0 b v 0) (px c u d w 0) j * EY (px a 0 b v 1) (px c u d w 1) j * EZ (px a 0 b v 2) (px c u d w 2) j = kc j * q4 (ex a) (cen a 0 0) (ex b) (cen b v 0) (ex c) (cen c u 0) (ex d) (cen d w 0) (kg j) * q4 (ex a) (cen a 0 1) (ex b) (cen b v 1) (ex c) (cen c u 1) (ex d) (cen d w 1) (kg j) * q4 (ex a) (cen a 0 2) (ex b) (cen b v 2) (ex c) (cen c u 2) (ex d) (cen d w 2) (kg j)
  simp (disch := decide) only [EX, EY, EZ, ee, q4, p ha (by omega : 0 < 2) hb hv, p hc hu hd hx]

theorem PJ_eq (z t s) {a b c d} (ha : a < mK) (hb : b < a + 1) (hc : c < a + 1) (hd : d < c + 1) :
    PJ z t s (qoff (tri a b) + tri c d) = hw a b * hw c d * hw a c * RC (PP z t a b) (PP z s c d) := by
  obtain ⟨e1, e2, e3⟩ := F.tri_ a ha b hb
  --> e1 : tA (tri a b) = a;  e2 : tB (tri a b) = b
  --> e3 : ∀ c < a + 1, ∀ d < c + 1, qX (qoff (tri a b) + tri c d) = tri a b
  obtain ⟨e4, e5, _⟩ := F.tri_ c (by omega) d hd
  --> e4 : tA (tri c d) = c;  e5 : tB (tri c d) = d
  --> right✝ : ∀ c_1 < c + 1, ∀ d_1 < c_1 + 1, qX (qoff (tri c d) + tri c_1 d_1) = tri c d
  have m : RC (sm (gp a 1) (AA b t)) (PP z s c d) = sg (z + t) * RC (sm (gp a 0) (AA b t)) (PP z s c d) := by
    rw [RC_def, RC_def]; refine R_mi _ _ _ fun x y => ?_
    --> x y : Space
    --> ⊢ ((sm (gp a 1)) (AA b t)) (rho x, rho y).1 * (PP z s c d) (rho x, rho y).2 = sg (z + t) * (((sm (gp a 0)) (AA b t)) (x, y).1 * (PP z s c d) (x, y).2)
    simp only [PP, sm_apply, AA_rho, gp_rho, sg_add]; /-> ⊢ (gp a 0) x * (sg t * (AA b t) x) * (sg z * sg s * (AA c (z + s)) y * (sg s * (AA d s) y)) = sg z * sg t * ((gp a 0) x * (AA b t) x * ((AA c (z + s)) y * (AA d s) y)) -/ rcases sg_cases s with h | h <;> rw [h] <;> ring
  have : RC (PP z t a b) (PP z s c d) = 2 * RC (sm (gp a 0) (AA b t)) (PP z s c d) := by
    rw [PP, AA_eq a]; addl; rw [m, ← mul_assoc, sg_sq]; /-> ⊢ … + 1 * (RC ((sm (gp a 0)) (AA b t))) (PP z s c d) = 2 * (RC ((sm (gp a 0)) (AA b t))) (PP z s c d) -/ ring
  rw [this]; simp only [PJ, PI, e3 c hc d hd, Nat.add_sub_cancel_left, e1, e2, e4, e5, pm_eq, PP, AA_eq]
  --> ⊢ pint a b 0 c 0 d 0 + sg s * pint a b 0 c 0 d 1 + sg (z + s) * (pint a b 0 c 1 d 0 + sg s * pint a b 0 c 1 d 1) + sg t * (pint a b 1 c 0 d 0 + sg s * pint a b 1 c 0 d 1 + sg (z + s) * (pint a b 1 c 1 d 0 + sg s * pint a b 1 c 1 d 1)) = hw a b * hw c d * hw a c * (2 * (RC ((sm (gp a 0)) (gp b 0 + sg t • gp b 1))) ((sm (gp c 0 + sg (z + s) • gp c 1)) (gp d 0 + sg s • gp d 1)))
  simp (disch := omega) only [pint_eq F]; addl; ring

theorem Dn_sum {p q} (hp : p < nK) (hq : q < nK) : sm (bb p) (bb q) = ∑ a ∈ range mK, Dn (par p q) p q a := by
  have e1 : ∀ a, AA a (par p q + sy q) = AA a (sy p) := fun a => by rw [AA_eq, AA_eq, sg_congr (b := sy p) (by unfold par; /-> a : ℕ  ⊢ ((sy p + sy q) % 2 + sy q) % 2 = sy p % 2 -/ omega)]
  have e2 : ∀ a, AA a (par p q + sy p) = AA a (sy q) := fun a => by rw [AA_eq, AA_eq, sg_congr (b := sy q) (by unfold par; /-> a : ℕ  ⊢ ((sy p + sy q) % 2 + sy p) % 2 = sy q % 2 -/ omega)]
  rw [bb_act F hp, bb_act F hq, LinearMap.map_sum₂]; simp only [map_sum]; rw [sum_lower]
  --> ⊢ ∑ a ∈ range mK, ∑ b ∈ range (a + 1), hw a b • ((sm (CO p a • AA a (sy p))) (CO q b • AA b (sy q)) + (sm (CO p b • AA b (sy p))) (CO q a • AA a (sy q))) = ∑ a ∈ range mK, Dn (par p q) p q a
  refine sp0 fun a _ => sp0 fun b _ => ?_
  --> a : ℕ;  x✝¹ : a ∈ range mK;  b : ℕ;  x✝ : b ∈ range (a + 1)
  --> ⊢ … = hw a b • ((CO p a * CO q b) • PP (par p q) (sy q) a b + (CO q a * CO p b) • PP (par p q) (sy p) a b)
  simp only [PP, e1, e2]; addl; rw [sm_comm (AA b _)]; /-> ⊢ hw a b • (CO q b • CO p a • (sm (AA a (sy p))) (AA b (sy q)) + CO q a • CO p b • (sm (AA a (sy q))) (AA b (sy p))) = hw a b • ((CO p a * CO q b) • (sm (AA a (sy p))) (AA b (sy q)) + (CO q a * CO p b) • (sm (AA a (sy q))) (AA b (sy p))) -/ module

theorem H4_eq (z k l) : H4 z k l = ∑ a ∈ range mK, ∑ c ∈ range (a + 1), hw a c * RC (Dn z (pp z l) (pq z l) a) (Dn z (pp z k) (pq z k) c) := by
  refine sp0 fun a ha => ?_
  --> a : ℕ;  ha : a ∈ range mK
  --> ⊢ CO (pp z l) a * H3 z k a (pq z l) + CO (pq z l) a * H3 z k a (pp z l) = …
  have ha := mem_range.1 ha
  --> ha : a < mK
  have h2 : ∀ t, ∀ b ∈ range (a + 1), H2 z t (tri a b) k = ∑ c ∈ range (a + 1), hw a b * hw a c * RC (PP z t a b) (Dn z (pp z k) (pq z k) c) := fun t b hb => by
    --> t b : ℕ;  hb : b ∈ range (a + 1)
    --> ⊢ H2 z t (tri a b) k = ∑ c ∈ range (a + 1), hw a b * hw a c * (RC (PP z t a b)) (Dn z (pp z k) (pq z k) c)
    have hb := mem_range.1 hb
    --> hb : b < a + 1
    simp only [H2, H1, (F.tri_ a ha b hb).1]; refine sp0 fun c hc => ?_
    --> c : ℕ;  hc : c ∈ range (a + 1)
    --> ⊢ ((CO (pp z k) c * if c ≤ a then ∑ d ∈ range (c + 1), CO (pq z k) d * PJ z t (sy (pq z k)) (qoff (tri a b) + tri c d) else 0) + CO (pq z k) c * if c ≤ a then ∑ d ∈ range (c + 1), CO (pp z k) d * PJ z t (sy (pp z k)) (qoff (tri a b) + tri c d) else 0) = …
    have hc := mem_range.1 hc
    --> hc : c < a + 1
    simp only [if_pos (Nat.le_of_lt_succ hc), Dn, map_sum, mul_sum, ← sum_add_distrib]; refine sp0 fun d hd => ?_
    --> d : ℕ;  hd : d ∈ range (c + 1)
    --> ⊢ CO (pp z k) c * (CO (pq z k) d * …) + CO (pq z k) c * (CO (pp z k) d * …) = hw a b * hw a c * (RC (PP z t a b)) (hw c d • ((CO (pp z k) c * CO (pq z k) d) • PP z (sy (pq z k)) c d + (CO (pq z k) c * CO (pp z k) d) • PP z (sy (pp z k)) c d))
    simp only [PJ_eq F _ _ _ ha hb hc (mem_range.1 hd)]; addl; /-> ⊢ CO (pp z k) c * (CO (pq z k) d * (hw a b * hw c d * hw a c * (RC (PP z t a b)) (PP z (sy (pq z k)) c d))) + CO (pq z k) c * (CO (pp z k) d * (hw a b * hw c d * hw a c * (RC (PP z t a b)) (PP z (sy (pp z k)) c d))) = hw a b * hw a c * (hw c d * (CO (pp z k) c * CO (pq z k) d * (RC (PP z t a b)) (PP z (sy (pq z k)) c d) + CO (pq z k) c * CO (pp z k) d * (RC (PP z t a b)) (PP z (sy (pp z k)) c d))) -/ ring
  generalize Dn z (pp z k) (pq z k) = X at h2
  --> X : ℕ → SF
  --> h2 : ∀ (t b : ℕ), b ∈ range (a + 1) → H2 z t (tri a b) k = ∑ c ∈ range (a + 1), hw a b * hw a c * (RC (PP z t a b)) (X c)
  --> ⊢ … = ∑ c ∈ range (a + 1), hw a c * (RC (Dn z (pp z l) (pq z l) a)) (X c)
  simp only [H3, Dn, LinearMap.map_sum₂, mul_sum, ← sum_add_distrib]; rw [sum_comm]; refine sp0 fun b hb => ?_
  --> b : ℕ;  hb : b ∈ range (a + 1)
  --> ⊢ CO (pp z l) a * (CO (pq z l) b * H2 z (sy (pq z l)) (tri a b) k) + CO (pq z l) a * (CO (pp z l) b * H2 z (sy (pp z l)) (tri a b) k) = ∑ x ∈ range (a + 1), hw a x * (RC (hw a b • ((CO (pp z l) a * CO (pq z l) b) • PP z (sy (pq z l)) a b + (CO (pq z l) a * CO (pp z l) b) • PP z (sy (pp z l)) a b))) (X x)
  rw [h2 _ b hb, h2 _ b hb]; addl; /-> ⊢ CO (pp z l) a * (CO (pq z l) b * ∑ c ∈ range (a + 1), hw a b * hw a c * (RC (PP z (sy (pq z l)) a b)) (X c)) + CO (pq z l) a * (CO (pp z l) b * ∑ c ∈ range (a + 1), hw a b * hw a c * (RC (PP z (sy (pp z l)) a b)) (X c)) = ∑ x ∈ range (a + 1), hw a x * (hw a b * (CO (pp z l) a * CO (pq z l) b * (RC (PP z (sy (pq z l)) a b)) (X x) + CO (pq z l) a * CO (pp z l) b * (RC (PP z (sy (pp z l)) a b)) (X x))) -/ sum_calc

theorem ER_eq {p q r s} (hp : p < nK) (hq : q < nK) (hr : r < nK) (hs : s < nK) (e : par r s = par p q) :
    ER p q r s = RC (sm (bb p) (bb q)) (sm (bb r) (bb s)) := by
  have d : ∀ {p q}, p < nK → q < nK → sm (bb p) (bb q) = ∑ a ∈ range mK, Dn (par p q) (pp (par p q) (ps p q)) (pq (par p q) (ps p q)) a := by
    intro p q hp hq
    --> hp✝ : p✝ < nK;  hq✝ : q✝ < nK;  e : par r s = par p✝ q✝
    rcases F.ps_ p hp q hq with ⟨a, b⟩ | ⟨a, b⟩ <;> rw [a, b]
    --> a : pp (par p q) (ps p q) = p;  b : pq (par p q) (ps p q) = q
    --> ⊢ (sm (bb p)) (bb q) = ∑ a ∈ range mK, Dn (par p q) p q a
    · exact Dn_sum F hp hq
    --> a : pp (par p q) (ps p q) = q;  b : pq (par p q) (ps p q) = p
    --> ⊢ (sm (bb p)) (bb q) = ∑ a ∈ range mK, Dn (par p q) q p a
    · rw [sm_comm, Dn_sum F hq hp, par, par, add_comm]
  rw [d hp hq, d hr hs, e, ER, H4_eq F, H4_eq F, LinearMap.map_sum₂]; simp only [map_sum]; rw [sum_lower]
  simp only [← sum_add_distrib]; refine sp0 fun a _ => sp0 fun c _ => ?_
  --> a : ℕ;  x✝¹ : a ∈ range mK;  c : ℕ;  x✝ : c ∈ range (a + 1)  ⊢ (long)
  rw [RC_symm, smul_eq_mul]; ring

theorem TM_eq {e p q} (he : e < nE) (hp : p < nK) (hq : q < nK) : TM e p q = RC (sm (gl (tf e 0)) (bb p)) (sm (gl (tf e 1)) (bb q)) := by
  have t : ∀ {a u}, a < mK → u < 2 → ∀ s d, s < 2 → d < 3 → T1 d (t1 d (tx e d) s) (ax a u d) 0 = ga (tf e s) + ex a ∧
      T1 d (t1 d (tx e d) s) (ax a u d) 1 = Numerics.md (ga (tf e s)) (gc (tf e s) d) (ex a) (cen a u d) ∧
      T1 d (t1 d (tx e d) s) (ax a u d) 2 = pf (ga (tf e s)) (gc (tf e s) d) (ex a) (cen a u d) := by
    intro a u ha hu s d hs hd
    --> a u : ℕ;  ha : a < mK;  hu : u < 2;  s d : ℕ;  hs : s < 2;  hd : d < 3
    obtain ⟨l, x⟩ := F.tx_ e he s hs d hd
    --> l : tf e s < nT;  x : t1 d (tx e d) s = gi (tf e s) d
    simp only [T1, x, gi_eq F (by omega : tf e s < nT + nP) d hd, F.ax_ a ha u hu d hd]; exact ⟨rfl, rfl, rfl⟩
  have tp : ∀ {a b u v}, a < mK → b < mK → u < 2 → v < 2 → Numerics.TP e a b u v = RC (sm (gl (tf e 0)) (gp a u)) (sm (gl (tf e 1)) (gp b v)) := by
    intro a b u v ha hb hu hv
    --> a b u v : ℕ;  ha : a < mK;  hb : b < mK;  hu : u < 2;  hv : v < 2
    unfold gp gl Numerics.TP t9; rw [RC_4 (ga_pos _) (ex_pos _) (ga_pos _) (ex_pos _)]; refine sp0 fun j _ => ?_
    --> j : ℕ;  x✝ : j ∈ range nJ  ⊢ (long)
    simp (disch := decide) only [TX, TY, TZ, te, q4, t ha hu, t hb hv]
  rw [bb_act F hp, bb_act F hq]; simp only [map_sum (sm _), map_smul (sm _), bil_sum, TM, TQ, mul_sum]
  --> ⊢ ∑ a ∈ range mK, ∑ i ∈ range mK, CO p a * (CO q i * TS e (sy p) a (sy q) i) = ∑ i ∈ range mK, ∑ j ∈ range mK, CO p i * (RC ((sm (gl (tf e 0))) (AA i (sy p)))) ((sm (gl (tf e 1))) (AA j (sy q))) * CO q j
  refine sp0 fun a ha => sp0 fun b hb => ?_
  --> a : ℕ;  ha : a ∈ range mK;  b : ℕ;  hb : b ∈ range mK
  --> ⊢ CO p a * (CO q b * TS e (sy p) a (sy q) b) = CO p a * (RC ((sm (gl (tf e 0))) (AA a (sy p)))) ((sm (gl (tf e 1))) (AA b (sy q))) * CO q b
  have ha := mem_range.1 ha; have hb := mem_range.1 hb
  --> ha : a < mK;  hb : b < mK
  simp (disch := omega) only [TS, tp, pm_eq, AA_eq]; addl; ring

omit F in
theorem g4_eq (a b c e) : g4 a b c e = RC (sm (gl a) (gl b)) (sm (gl c) (gl e)) := by
  simp only [gl, sm_G (ga_pos _) (ga_pos _)]; addl
  --> ⊢ g4 a b c e = rexp (-(ga c * ga e / (ga c + ga e)) * d2 (vec (gc c)) (vec (gc e))) * (rexp (-(ga a * ga b / (ga a + ga b)) * d2 (vec (gc a)) (vec (gc b))) * (RC (G (ga a + ga b) (mid (ga a) (vec (gc a)) (ga b) (vec (gc b))))) (G (ga c + ga e) (mid (ga c) (vec (gc c)) (ga e) (vec (gc e)))))
  simp only [RC_G (add_pos (ga_pos _) (ga_pos _)) (add_pos (ga_pos _) (ga_pos _)), mid_vec, d2_vec, g4, gpf]
  rw [mul_assoc, mul_left_comm]

omit F
def Uf (b i l : ℕ) : ℝ := if l ≤ i then UR b l i else 0
theorem Uf_sum (b l n) (f : ℕ → ℝ) : ∑ i ∈ range n, Uf b i l * f i = ∑ j ∈ range (n - l), UR b l (l + j) * f (l + j) := by
  rw [← sum_Ico_eq_sum_range fun i => UR b l i * f i]; simp only [Uf, ite_mul, zero_mul, ← sum_filter]; congr 1; ext i; simp; /-> i : ℕ  ⊢ i < n ∧ l ≤ i ↔ l ≤ i ∧ i < n -/ omega
theorem UU_eq {b k l} (hk : k < np (b / 2)) (hl : l < np (b / 2)) : UU b k l = ∑ j ∈ range (np (b / 2)), Uf b k j * Uf b l j := by
  have : ∀ k l, l ≤ k → l < np (b / 2) → UUL b k l = ∑ j ∈ range (np (b / 2)), Uf b k j * Uf b l j := fun k l h hl => by
    --> hk : k✝ < np (b / 2);  hl✝ : l✝ < np (b / 2);  h : l ≤ k
    --> ⊢ UUL b k l = ∑ j ∈ range (np (b / 2)), Uf b k j * Uf b l j
    trans ∑ j ∈ range (l + 1), UR b j k * UR b j l
    --> ⊢ UUL b k l = ∑ j ∈ range (l + 1), UR b j k * UR b j l
    · simp only [UUL, if_pos h, URS, UR, UNT]; push_cast; /-> ⊢ ustep * ustep * (∑ x ∈ range (l + 1), ↑(UN b k x) * ↑(UN b l x) - ↑uoff * ∑ x ∈ range (l + 1), ↑(UN b k x) - ↑uoff * ∑ j ∈ range (l + 1), (↑(UN b l j) - ↑uoff)) = ∑ j ∈ range (l + 1), (↑(UN b k j) - ↑uoff) * ustep * ((↑(UN b l j) - ↑uoff) * ustep) -/ sum_calc
    --> ⊢ ∑ j ∈ range (l + 1), UR b j k * UR b j l = ∑ j ∈ range (np (b / 2)), Uf b k j * Uf b l j
    rw [← sum_cut (Nat.succ_le_of_lt hl)]; refine sp0 fun j _ => ?_
    --> j : ℕ;  x✝ : j ∈ range (np (b / 2))
    --> ⊢ (if j < l.succ then UR b j k * UR b j l else 0) = Uf b k j * Uf b l j
    unfold Uf; /-> ⊢ … = (if j ≤ k then UR b j k else 0) * if j ≤ l then UR b j l else 0 -/ split_ifs <;> first | omega | simp
  unfold UU; split_ifs with h
  --> h : l ≤ k  ⊢ UUL b k l = ∑ j ∈ range (np (b / 2)), Uf b k j * Uf b l j
  · exact this _ _ h hl
  --> h : ¬l ≤ k  ⊢ UUL b l k = ∑ j ∈ range (np (b / 2)), Uf b k j * Uf b l j
  · rw [this _ _ (by omega) hk]; /-> ⊢ ∑ j ∈ range (np (b / 2)), Uf b l j * Uf b k j = ∑ j ∈ range (np (b / 2)), Uf b k j * Uf b l j -/ sum_swap
theorem URU (F : Facts) {b} (hb : b < 4) : PSD (np (b / 2)) fun k l => dl k l - qf (np (b / 2)) (RR b) (fun i => Uf b i k) fun i => Uf b i l := by
  refine psd_lower (F.uru_ b hb) (fun k l h => ?_) fun k l => by unfold qf; /-> k l : ℕ  ⊢ ∑ i ∈ range (np (b / 2)), ∑ j ∈ range (np (b / 2)), (fun i => Uf b i k) i * RR b i j * (fun i => Uf b i l) j = ∑ i ∈ range (np (b / 2)), ∑ j ∈ range (np (b / 2)), (fun i => Uf b i l) i * RR b i j * (fun i => Uf b i k) j -/ exact sp1 fun i _ => sp0 fun j _ => by simp only [RR, RN, max_comm j, min_comm j]; /-> i : ℕ;  x✝¹ : i ∈ range (np (b / 2));  j : ℕ;  x✝ : j ∈ range (np (b / 2))  ⊢ Uf b j k * ((↑(RL b (max i j) (min i j)) - ↑roff) * rstep) * Uf b i l = Uf b i l * ((↑(RL b (max i j) (min i j)) - ↑roff) * rstep) * Uf b j k -/ ring
  --> k l : ℕ;  h : l ≤ k  ⊢ uru b k l = qf (np (b / 2)) (RR b) (fun i => Uf b i k) fun i => Uf b i l
  trans ∑ i ∈ range (np (b / 2)), Uf b i k * ∑ j ∈ range (np (b / 2)), Uf b j l * RR b i j
  swap; /-> ⊢ ∑ i ∈ range (np (b / 2)), Uf b i k * ∑ j ∈ range (np (b / 2)), Uf b j l * RR b i j = … -/ · unfold qf; /-> ⊢ … = ∑ i ∈ range (np (b / 2)), ∑ j ∈ range (np (b / 2)), (fun i => Uf b i k) i * RR b i j * (fun i => Uf b i l) j -/ sum_calc
  --> ⊢ uru b k l = ∑ i ∈ range (np (b / 2)), Uf b i k * ∑ j ∈ range (np (b / 2)), Uf b j l * RR b i j
  have cn : ∀ (n : ℕ) (c : ℝ), n * c = ∑ _ ∈ range n, c := by simp
  --> cn : ∀ (n : ℕ) (c : ℝ), ↑n * c = ∑ x ∈ range n, c
  simp only [Uf_sum]
  --> ⊢ uru b k l = ∑ j ∈ range (np (b / 2) - k), UR b k (k + j) * ∑ j_1 ∈ range (np (b / 2) - l), UR b l (l + j_1) * RR b (k + j) (l + j_1)
  trans ∑ i ∈ range (np (b / 2) - k), UR b k (k + i) * (rstep * ustep * ((RU b l (k + i) : ℝ) - woff))
  --> ⊢ uru b k l = ∑ i ∈ range (np (b / 2) - k), UR b k (k + i) * (rstep * ustep * (↑(RU b l (k + i)) - ↑woff))
  · have d : ∀ i, (RU b l i : ℝ) = wbase * RUH b l i + RUL b l i := fun i => mod_cast (Nat.div_add_mod _ _).symm
    simp only [uru, UCS, UR]; rw [cn (_ - _)]; push_cast; simp only [d]; sum_calc
  --> ⊢ ∑ i ∈ range (np (b / 2) - k), UR b k (k + i) * (rstep * ustep * (↑(RU b l (k + i)) - ↑woff)) = …
  refine sp0 fun i hi => congrArg _ ?_
  --> i : ℕ;  hi : i ∈ range (np (b / 2) - k)
  --> ⊢ rstep * ustep * (↑(RU b l (k + i)) - ↑woff) = ∑ j ∈ range (np (b / 2) - l), UR b l (l + j) * RR b (k + i) (l + j)
  have hi := mem_range.1 hi
  --> hi : i < np (b / 2) - k
  have le : np (b / 2) ≤ nN := by unfold nN; /-> ⊢ np (b / 2) ≤ max (np 0) (np 1) -/ rcases (by omega : b / 2 = 0 ∨ b / 2 = 1) with e | e <;> simp [e]
  have p := F.ru_ (k + i) (by omega) l (by omega) b hb
  --> p : 0 < RU b l (k + i)
  simp only [RU, if_pos (show l ≤ k + i ∧ k + i < np (b / 2) by omega)] at p ⊢
  --> p : 0 < ∑ j ∈ range (np (b / 2) - l), RN b (k + i) (l + j) * UNT b l (l + j) + (np (b / 2) - l) * (roff * uoff) + woff - (uoff * ∑ j ∈ range (np (b / 2) - l), RN b (k + i) (l + j) + roff * UCS b l)
  --> ⊢ rstep * ustep * (↑(∑ j ∈ range (np (b / 2) - l), RN b (k + i) (l + j) * UNT b l (l + j) + (np (b / 2) - l) * (roff * uoff) + woff - (uoff * ∑ j ∈ range (np (b / 2) - l), RN b (k + i) (l + j) + roff * UCS b l)) - ↑woff) = …
  rw [Nat.cast_sub (Nat.lt_of_sub_pos p).le]; simp only [UCS, UR, RR]; generalize np (b / 2) - l = n
  --> n : ℕ
  --> ⊢ rstep * ustep * (↑(∑ j ∈ range n, … + n * (roff * uoff) + woff) - ↑(uoff * ∑ j ∈ range n, RN b (k + i) (l + j) + roff * ∑ j ∈ range n, UNT b l (l + j)) - ↑woff) = ∑ j ∈ range n, (↑(UNT b l (l + j)) - ↑uoff) * ustep * ((↑(RN b (k + i) (l + j)) - ↑roff) * rstep)
  push_cast; rw [cn n, add_sub_right_comm, add_sub_cancel_right]; /-> ⊢ rstep * ustep * (∑ x ∈ range n, ↑(RN b (k + i) (l + x)) * ↑(UNT b l (l + x)) + ∑ x ∈ range n, ↑roff * ↑uoff - (↑uoff * ∑ x ∈ range n, ↑(RN b (k + i) (l + x)) + ↑roff * ∑ x ∈ range n, ↑(UNT b l (l + x)))) = … -/ sum_calc
end HP
end

noncomputable section
namespace HP
open MeasureTheory Finset Real
open Numerics hiding dl ov md k1 me ce

def P2S : Submodule ℝ (Space × Space → ℝ) where
  carrier := {f | MemLp f 2 volume}
  add_mem' h k := MemLp.add h k
  zero_mem' := MemLp.zero
  smul_mem' c _ h := h.const_smul c
/-- Square-integrable functions of two electrons. -/
def P2 : Type := P2S
instance : AddCommGroup P2 := inferInstanceAs (AddCommGroup P2S)
instance : Module ℝ P2 := inferInstanceAs (Module ℝ P2S)
def at2 (p : Space × Space) : P2 →ₗ[ℝ] ℝ := ⟨⟨fun u => (show P2S from u).1 p, fun _ _ => rfl⟩, fun _ _ => rfl⟩
theorem P2.mem (u : P2) : MemLp (fun p => at2 p u) 2 := (show P2S from u).2
theorem P2.ext {u v : P2} (h : ∀ p, at2 p u = at2 p v) : u = v := Subtype.ext (funext h)
def P2.mk (f : Space × Space → ℝ) (h : MemLp f 2) : P2 := (⟨f, h⟩ : P2S)
theorem at2_mk (f h p) : at2 p (P2.mk f h) = f p := rfl
attribute [irreducible] at2 P2.mk
theorem P2.int (u v : P2) : Integrable fun p => at2 p u * at2 p v := u.mem.integrable_mul v.mem
theorem tens_mem (f g : SF) : MemLp (fun p : Space × Space => f p.1 * g p.2) 2 :=
  (memLp_two_iff_integrable_sq (Continuous.aestronglyMeasurable (by fun_prop))).2
    (((S_has f f).1.mul_prod (S_has g g).1).congr (.of_forall fun p => by ring))
def tens : SF →ₗ[ℝ] SF →ₗ[ℝ] P2 := LinearMap.mk₂ ℝ (fun f g => P2.mk _ (tens_mem f g))
  (fun _ _ _ => P2.ext fun p => by simp [at2_mk]; ring) (fun _ _ _ => P2.ext fun p => by simp [at2_mk]; /-> ⊢ x✝² * x✝¹ p.1 * x✝ p.2 = x✝² * (x✝¹ p.1 * x✝ p.2) -/ ring)
  (fun _ _ _ => P2.ext fun p => by simp [at2_mk]; ring) (fun _ _ _ => P2.ext fun p => by simp [at2_mk]; /-> ⊢ x✝¹ p.1 * (x✝² * x✝ p.2) = x✝² * (x✝¹ p.1 * x✝ p.2) -/ ring)
theorem at2_tens (f g p) : at2 p (tens f g) = f p.1 * g p.2 := at2_mk ..
def wB {w : Space × Space → ℝ} (b : Bd w) : Bil P2 := LinearMap.mk₂ ℝ (fun u v => ∫ p, w p * (at2 p u * at2 p v))
  (fun f g h => by rw [← integral_add (b.mul_int (P2.int ..)) (b.mul_int (P2.int ..))]; congr 1; funext p; addl; /-> p : Space × Space  ⊢ w p * (((at2 p) f + (at2 p) g) * (at2 p) h) = w p * ((at2 p) f * (at2 p) h) + w p * ((at2 p) g * (at2 p) h) -/ ring)
  (fun c f g => by rw [smul_eq_mul, ← integral_const_mul]; congr 1; funext p; addl; /-> p : Space × Space  ⊢ w p * (c * (at2 p) f * (at2 p) g) = c * (w p * ((at2 p) f * (at2 p) g)) -/ ring)
  (fun f g h => by rw [← integral_add (b.mul_int (P2.int ..)) (b.mul_int (P2.int ..))]; congr 1; funext p; addl; /-> p : Space × Space  ⊢ w p * ((at2 p) f * ((at2 p) g + (at2 p) h)) = w p * ((at2 p) f * (at2 p) g) + w p * ((at2 p) f * (at2 p) h) -/ ring)
  (fun c f g => by rw [smul_eq_mul, ← integral_const_mul]; congr 1; funext p; addl; /-> p : Space × Space  ⊢ w p * ((at2 p) f * (c * (at2 p) g)) = c * (w p * ((at2 p) f * (at2 p) g)) -/ ring)
theorem wB_has {w} (b : Bd w) (u v) : HasI (fun p => w p * (at2 p u * at2 p v)) (wB b u v) := ⟨b.mul_int (P2.int ..), rfl⟩
attribute [irreducible] tens wB
def RF : Bil P2 := wB Rw_bd
def S2 : Bil P2 := wB (.const 1)
theorem RF_def (u v) : RF u v = ∫ p, Rw p * (at2 p u * at2 p v) := (wB_has ..).2.symm
theorem RF_symm (u v) : RF u v = RF v u := by simp only [RF_def, mul_comm (at2 _ u)]
theorem RF_tens (f g h k) : RF (tens f g) (tens h k) = RC (sm f h) (sm g k) := by
  simp only [RF_def, RC_def, at2_tens, sm_apply]; congr 1; funext p; /-> p : Space × Space  ⊢ Rw p * (f p.1 * g p.2 * (h p.1 * k p.2)) = Rw p * (f p.1 * h p.1 * (g p.2 * k p.2)) -/ ring

/-- The symmetry sectors. -/
def Sec (b : ℕ) : Submodule ℝ P2 where
  carrier := {u | ∀ x y, at2 (y, x) u = sg b * at2 (x, y) u ∧ at2 (rho x, rho y) u = sg (b / 2) * at2 (x, y) u}
  add_mem' h k x y := by simp only [map_add, (h x y).1, (h x y).2, (k x y).1, (k x y).2, mul_add, and_self]
  zero_mem' := by simp
  smul_mem' c u h x y := by simp only [map_smul, (h x y).1, (h x y).2, smul_eq_mul, mul_left_comm c, and_self]
theorem RF_sw {b u v w} (s : v ∈ Sec b) (c : ℝ) (h : ∀ x y, at2 (y, x) w = c * at2 (x, y) u) : RF w v = c * sg b * RF u v := by
  rw [RF_def, RF_def]; /-> ⊢ ∫ (p : Space × Space), Rw p * ((at2 p) w * (at2 p) v) = c * sg b * ∫ (p : Space × Space), Rw p * ((at2 p) u * (at2 p) v) -/ exact R_sw _ _ _ fun x y => by rw [h, (s x y).1]; /-> x y : Space  ⊢ c * (at2 (x, y)) u * (sg b * (at2 (x, y)) v) = c * sg b * ((at2 (x, y)) u * (at2 (x, y)) v) -/ ring
theorem RF_mi {b u v w} (s : v ∈ Sec b) (c : ℝ) (h : ∀ x y, at2 (rho x, rho y) w = c * at2 (x, y) u) : RF w v = c * sg (b / 2) * RF u v := by
  rw [RF_def, RF_def]; /-> ⊢ ∫ (p : Space × Space), Rw p * ((at2 p) w * (at2 p) v) = c * sg (b / 2) * ∫ (p : Space × Space), Rw p * ((at2 p) u * (at2 p) v) -/ exact R_mi _ _ _ fun x y => by rw [h, (s x y).2]; /-> x y : Space  ⊢ c * (at2 (x, y)) u * (sg (b / 2) * (at2 (x, y)) v) = c * sg (b / 2) * ((at2 (x, y)) u * (at2 (x, y)) v) -/ ring
theorem RF_orth {b c u v} (hb : b < 4) (hc : c < 4) (n : c ≠ b) (s : u ∈ Sec b) (t : v ∈ Sec c) : RF u v = 0 := by
  have p := RF_sw t _ fun x y => (s x y).1
  --> p : (RF u) v = sg b * sg c * (RF u) v
  have q := RF_mi t _ fun x y => (s x y).2
  --> q : (RF u) v = sg (b / 2) * sg (c / 2) * (RF u) v
  generalize RF u v = r at p q
  --> r : ℝ;  p : r = sg b * sg c * r;  q : r = sg (b / 2) * sg (c / 2) * r  ⊢ r = 0
  unfold sg at p q; /-> p : r = ((if b % 2 = 0 then 1 else -1) * if c % 2 = 0 then 1 else -1) * r;  q : r = ((if b / 2 % 2 = 0 then 1 else -1) * if c / 2 % 2 = 0 then 1 else -1) * r -/ split_ifs at p q <;> first | omega | linarith

def Eb (b k : ℕ) : P2 := tens (bb (pp (b / 2) k)) (bb (pq (b / 2) k)) + sg b • tens (bb (pq (b / 2) k)) (bb (pp (b / 2) k))
def PE (f : ℕ → SF) (b e : ℕ) : P2 := ∑ g ∈ range 4, chi b g • tens (f (fng e g 0)) (f (fng e g 1))
theorem chi_eq (b) : chi b 0 = 1 ∧ chi b 1 = sg b ∧ chi b 2 = sg (b / 2) ∧ chi b 3 = sg b * sg (b / 2) :=
  ⟨by simp [chi], by simp [chi], sg_congr (by omega), (sg_congr (by omega)).trans (sg_add ..)⟩
theorem fng_eq (e) : (fng e 0 0 = tf e 0 ∧ fng e 0 1 = tf e 1) ∧ (fng e 1 0 = tf e 1 ∧ fng e 1 1 = tf e 0) ∧
    (fng e 2 0 = flp (tf e 0) ∧ fng e 2 1 = flp (tf e 1)) ∧ fng e 3 0 = flp (tf e 1) ∧ fng e 3 1 = flp (tf e 0) := by
  simp [fng, flp, Nat.div_add_mod]
theorem PE_sec (b e) : PE gl b e ∈ Sec b := fun x y => by
  --> ⊢ (at2 (y, x)) (PE gl b e) = sg b * (at2 (x, y)) (PE gl b e) ∧ (at2 (rho x, rho y)) (PE gl b e) = sg (b / 2) * (at2 (x, y)) (PE gl b e)
  simp only [PE, sum4, chi_eq, fng_eq]; addl; simp only [at2_tens, gl_flp, rho_rho]
  rcases sg_cases b with h | h <;> rcases sg_cases (b / 2) with k | k <;> rw [h, k] <;> constructor <;> ring
theorem PE_RF {b v} (s : v ∈ Sec b) (e) : RF (PE gl b e) v = 4 * RF (tens (gl (tf e 0)) (gl (tf e 1))) v := by
  have m : ∀ i j, RF (tens (gl (flp i)) (gl (flp j))) v = 1 * sg (b / 2) * RF (tens (gl i) (gl j)) v := fun i j =>
    RF_mi s 1 fun x y => by simp only [at2_tens, gl_flp, rho_rho, one_mul]
  simp only [PE, sum4, chi_eq, fng_eq]; addl
  --> ⊢ 1 * … + sg b * (RF ((tens (gl (tf e 1))) (gl (tf e 0)))) v + sg (b / 2) * (RF ((tens (gl (flp (tf e 0)))) (gl (flp (tf e 1))))) v + sg b * sg (b / 2) * (RF ((tens (gl (flp (tf e 1)))) (gl (flp (tf e 0))))) v = 4 * (RF ((tens (gl (tf e 0))) (gl (tf e 1)))) v
  rw [m, m, RF_sw (w := tens (gl (tf e 1)) (gl (tf e 0))) (u := tens (gl (tf e 0)) (gl (tf e 1))) s 1 fun x y => by simp only [at2_tens]; /-> x y : Space  ⊢ (gl (tf e 1)) y * (gl (tf e 0)) x = 1 * ((gl (tf e 0)) x * (gl (tf e 1)) y) -/ ring]
  --> ⊢ … + sg b * (1 * sg b * …) + sg (b / 2) * (1 * sg (b / 2) * (RF ((tens (gl (tf e 0))) (gl (tf e 1)))) v) + sg b * sg (b / 2) * (1 * sg (b / 2) * (1 * sg b * (RF ((tens (gl (tf e 0))) (gl (tf e 1)))) v)) = 4 * (RF ((tens (gl (tf e 0))) (gl (tf e 1)))) v
  rcases sg_cases b with h | h <;> rcases sg_cases (b / 2) with k | k <;> rw [h, k] <;> ring
theorem TE_eq (b e f) : TE b e f = RF (PE gl b e) (PE gl b f) := by
  have : ∀ e f, f ≤ e → tgb b e f = RF (PE gl b e) (PE gl b f) := fun e f h => by
    --> h : f ≤ e  ⊢ tgb b e f = (RF (PE gl b e)) (PE gl b f)
    rw [PE_RF (PE_sec b f)]; /-> ⊢ tgb b e f = 4 * (RF ((tens (gl (tf e 0))) (gl (tf e 1)))) (PE gl b f) -/ simp only [tgb, TG, if_pos h, g4_eq, PE, map_sum, map_smul, RF_tens, smul_eq_mul]
  unfold TE; split_ifs with h
  --> h : f ≤ e  ⊢ tgb b e f = (RF (PE gl b e)) (PE gl b f)
  · exact this _ _ h
  --> h : ¬f ≤ e  ⊢ tgb b f e = (RF (PE gl b e)) (PE gl b f)
  · rw [RF_symm]; /-> ⊢ tgb b f e = (RF (PE gl b f)) (PE gl b e) -/ exact this _ _ (by omega)
def eb (f : ℕ → SF) (b m : ℕ) : P2 := ∑ e ∈ range nE, tc b m e • PE f b e
theorem SA_flp (a p) : SA (flp a) p = sg (sy p) * SA a p := by
  simp only [SA, mul_sum]; refine sp0 fun k _ => ?_
  --> k : ℕ;  x✝ : k ∈ range nL  ⊢ OG (flp a) k * XR p k = sg (sy p) * (OG a k * XR p k)
  unfold XR; split_ifs with h; swap; /-> h : ¬sy k = sy p  ⊢ OG (flp a) k * 0 = sg (sy p) * (OG a k * 0) -/ · simp
  --> h : sy k = sy p  ⊢ OG (flp a) k * xd p k = sg (sy p) * (OG a k * xd p k)
  have b : flp a / 2 = a / 2 := by unfold flp; /-> ⊢ (2 * (a / 2) + (a + 1) % 2) / 2 = a / 2 -/ omega
  have c : flp a % 2 = (a + 1) % 2 := by unfold flp; /-> ⊢ (2 * (a / 2) + (a + 1) % 2) % 2 = (a + 1) % 2 -/ omega
  rw [OG, OG, b, h, sg_congr (b := sy p * (a + 1)) (by rw [Nat.mul_mod, c, ← Nat.mul_mod]), mul_add, sg_add, mul_one]; /-> ⊢ sg (sy p * a) * sg (sy p) * O0 (a / 2) k * xd p k = sg (sy p) * (sg (sy p * a) * O0 (a / 2) k * xd p k) -/ ring

variable (F : Facts)
include F
theorem pair_sum {z} (hz : z < 2) (f : ℕ → ℕ → ℝ) : ∑ p ∈ range nK, ∑ q ∈ range nK, dl (par p q) z * f p q =
    ∑ k ∈ range (np z), wt z k / 2 * (f (pp z k) (pq z k) + f (pq z k) (pp z k)) := by
  trans ∑ p ∈ range nK, ∑ q ∈ range nK, ∑ k ∈ range (np z), (wt z k / 2 : ℝ) * (dl (pp z k) p * (dl (pq z k) q * f p q) + dl (pq z k) p * (dl (pp z k) q * f p q))
  --> ⊢ … = ∑ p ∈ range nK, ∑ q ∈ range nK, ∑ k ∈ range (np z), ↑(wt z k) / 2 * (dl (pp z k) p * (dl (pq z k) q * f p q) + dl (pq z k) p * (dl (pp z k) q * f p q))
  · refine sp0 fun p hp => sp0 fun q hq => ?_
    --> p : ℕ;  hp : p ∈ range nK;  q : ℕ;  hq : q ∈ range nK  ⊢ dl (par p q) z * f p q = …
    have h := congrArg (Nat.cast (R := ℝ)) (F.pcov_ z hz p (mem_range.1 hp) q (mem_range.1 hq))
    --> h : ↑(∑ k ∈ range (np z), wt z k * ((if pp z k = p ∧ pq z k = q then 1 else 0) + if pq z k = p ∧ pp z k = q then 1 else 0)) = ↑(if par p q = z then 2 else 0)
    have d : ∀ a b c d : ℕ, (if a = b ∧ c = d then 1 else 0 : ℝ) = dl a b * dl c d := fun a b c d => by unfold dl; /-> a b c d : ℕ  ⊢ (if a = b ∧ c = d then 1 else 0) = (if a = b then 1 else 0) * if c = d then 1 else 0 -/ split_ifs <;> simp_all
    push_cast at h; simp only [d] at h
    --> h : ∑ x ∈ range (np z), ↑(wt z x) * (dl (pp z x) p * dl (pq z x) q + dl (pq z x) p * dl (pp z x) q) = if par p q = z then 2 else 0
    rw [show dl (par p q) z = (if par p q = z then 2 else 0) / 2 by unfold dl; split_ifs <;> simp, ← h]; /-> ⊢ (∑ x ∈ range (np z), ↑(wt z x) * (dl (pp z x) p * dl (pq z x) q + dl (pq z x) p * dl (pp z x) q)) / 2 * f p q = … -/ sum_calc
  --> ⊢ ∑ p ∈ range nK, ∑ q ∈ range nK, ∑ k ∈ range (np z), ↑(wt z k) / 2 * (dl (pp z k) p * (dl (pq z k) q * f p q) + dl (pq z k) p * (dl (pp z k) q * f p q)) = …
  refine sp2 fun k hk => ?_
  --> k : ℕ;  hk : k ∈ range (np z)
  --> ⊢ ∑ c ∈ range nK, ∑ b ∈ range nK, ↑(wt z k) / 2 * (dl (pp z k) c * (dl (pq z k) b * f c b) + dl (pq z k) c * (dl (pp z k) b * f c b)) = …
  obtain ⟨a, b, _⟩ := F.pp_ z hz k (mem_range.1 hk)
  --> a : pp z k < nK;  b : pq z k < nK;  right✝ : par (pp z k) (pq z k) = z
  simp only [← mul_sum, sum_add_distrib, sum_dl a, sum_dl b]

theorem Eb_sec {b k} (hb : b < 4) (hk : k < np (b / 2)) : Eb b k ∈ Sec b := fun x y => by
  --> ⊢ (at2 (y, x)) (Eb b k) = sg b * (at2 (x, y)) (Eb b k) ∧ (at2 (rho x, rho y)) (Eb b k) = sg (b / 2) * (at2 (x, y)) (Eb b k)
  have e : sg (b / 2) = sg (sy (pp (b / 2) k)) * sg (sy (pq (b / 2) k)) :=
    (sg_congr (by have := (F.pp_ _ (by omega) k hk).2.2; unfold par at this; omega)).trans (sg_add ..)
  rw [e, Eb]; addl; simp only [at2_tens, bb_rho]
  rcases sg_cases b with h | h <;> rw [h] <;> constructor <;> ring
theorem RB_eq {b k l} (hb : b < 4) (hk : k < np (b / 2)) (hl : l < np (b / 2)) : RB b k l = RF (Eb b k) (Eb b l) := by
  obtain ⟨p, q, e⟩ := F.pp_ _ (by omega) k hk; obtain ⟨r, s, f⟩ := F.pp_ _ (by omega) l hl
  --> p : pp (b / 2) k < nK;  q : pq (b / 2) k < nK;  e : par (pp (b / 2) k) (pq (b / 2) k) = b / 2
  --> r : pp (b / 2) l < nK;  s : pq (b / 2) l < nK;  f : par (pp (b / 2) l) (pq (b / 2) l) = b / 2
  simp only [RB, Eb]; rw [ER_eq F p r q s (by unfold par at *; omega), ER_eq F p s q r (by unfold par at *; /-> e : (sy (pp (b / 2) k) + sy (pq (b / 2) k)) % 2 = b / 2;  f : (sy (pp (b / 2) l) + sy (pq (b / 2) l)) % 2 = b / 2  ⊢ (sy (pq (b / 2) k) + sy (pp (b / 2) l)) % 2 = (sy (pp (b / 2) k) + sy (pq (b / 2) l)) % 2 -/ omega)]
  addl; simp only [RF_tens, RC_symm (sm (bb (pq _ k)) _)]
  rcases sg_cases b with h | h <;> rw [h] <;> ring
theorem TR_eq {b k} (hb : b < 4) (hk : k < np (b / 2)) (m) : TR b k m = RF (eb gl b m) (Eb b k) := by
  obtain ⟨p, q, _⟩ := F.pp_ _ (by omega) k hk
  --> p : pp (b / 2) k < nK;  q : pq (b / 2) k < nK;  right✝ : par (pp (b / 2) k) (pq (b / 2) k) = b / 2
  simp only [TR, TRE, eb]; lin; refine sp0 fun e he => ?_
  --> e : ℕ;  he : e ∈ range nE
  --> ⊢ 4 * (tc b m e * pm b (TM e (pp (b / 2) k) (pq (b / 2) k)) (TM e (pq (b / 2) k) (pp (b / 2) k))) = tc b m e * (RF (PE gl b e)) (Eb b k)
  rw [PE_RF (Eb_sec F hb hk), Eb, pm_eq, TM_eq F (mem_range.1 he) p q, TM_eq F (mem_range.1 he) q p]; addl; simp only [RF_tens]; /-> ⊢ 4 * (tc b m e * ((RC ((sm (gl (tf e 0))) (bb (pp (b / 2) k)))) ((sm (gl (tf e 1))) (bb (pq (b / 2) k))) + sg b * (RC ((sm (gl (tf e 0))) (bb (pq (b / 2) k)))) ((sm (gl (tf e 1))) (bb (pp (b / 2) k))))) = tc b m e * (4 * ((RC ((sm (gl (tf e 0))) (bb (pp (b / 2) k)))) ((sm (gl (tf e 1))) (bb (pq (b / 2) k))) + sg b * (RC ((sm (gl (tf e 0))) (bb (pq (b / 2) k)))) ((sm (gl (tf e 1))) (bb (pp (b / 2) k))))) -/ ring
theorem TO_eq {b} (hb : b < 4) (l : P2 →ₗ[ℝ] ℝ) (m) : l (eb pj b m) = ∑ k ∈ range (np (b / 2)), TO b k m * l (Eb b k) := by
  simp only [eb, TO, TOE]; lin; rw [sum_comm]; refine sp0 fun e _ => ?_
  --> e : ℕ;  x✝ : e ∈ range nE
  --> ⊢ tc b m e * l (PE pj b e) = ∑ x ∈ range (np (b / 2)), ↑(wt (b / 2) x) * (tc b m e * pm b (SA (tf e 0) (pp (b / 2) x) * SA (tf e 1) (pq (b / 2) x)) (SA (tf e 0) (pq (b / 2) x) * SA (tf e 1) (pp (b / 2) x))) * l (Eb b x)
  have t : ∀ i j, l (tens (pj i) (pj j)) = ∑ p ∈ range nK, ∑ q ∈ range nK, SA i p * l (tens (bb p) (bb q)) * SA j q := fun i j => bil_sum (tens.compr₂ l) ..
  trans ∑ p ∈ range nK, ∑ q ∈ range nK, dl (par p q) (b / 2) * (2 * tc b m e * (SA (tf e 0) p * SA (tf e 1) q + sg b * (SA (tf e 0) q * SA (tf e 1) p)) * l (tens (bb p) (bb q)))
  --> ⊢ tc b m e * l (PE pj b e) = ∑ p ∈ range nK, ∑ q ∈ range nK, dl (par p q) (b / 2) * (2 * tc b m e * (SA (tf e 0) p * SA (tf e 1) q + sg b * (SA (tf e 0) q * SA (tf e 1) p)) * l ((tens (bb p)) (bb q)))
  · simp only [PE, sum4, chi_eq, fng_eq]; addl; simp only [t, SA_flp]; sum_join; refine sp0 fun p _ => sp0 fun q _ => ?_
    --> p : ℕ;  x✝¹ : p ∈ range nK;  q : ℕ;  x✝ : q ∈ range nK
    --> ⊢ tc b m e * (1 * (SA (tf e 0) p * l ((tens (bb p)) (bb q)) * SA (tf e 1) q) + sg b * (SA (tf e 1) p * l ((tens (bb p)) (bb q)) * SA (tf e 0) q) + sg (b / 2) * (sg (sy p) * SA (tf e 0) p * l ((tens (bb p)) (bb q)) * (sg (sy q) * SA (tf e 1) q)) + sg b * sg (b / 2) * (sg (sy p) * SA (tf e 1) p * l ((tens (bb p)) (bb q)) * (sg (sy q) * SA (tf e 0) q))) = …
    rw [show dl (par p q) (b / 2) = (1 + sg (b / 2) * sg (sy p) * sg (sy q)) / 2 by unfold dl par sg; split_ifs <;> first | omega | norm_num]; /-> ⊢ … = (1 + sg (b / 2) * sg (sy p) * sg (sy q)) / 2 * … -/ ring
  --> ⊢ ∑ p ∈ range nK, ∑ q ∈ range nK, dl (par p q) (b / 2) * (2 * tc b m e * (SA (tf e 0) p * SA (tf e 1) q + sg b * (SA (tf e 0) q * SA (tf e 1) p)) * l ((tens (bb p)) (bb q))) = …
  rw [pair_sum F (by omega)]; refine sp0 fun k _ => ?_
  --> k : ℕ;  x✝ : k ∈ range (np (b / 2))  ⊢ (long)
  rw [Eb, pm_eq]; addl; rcases sg_cases b with h | h <;> rw [h] <;> ring

theorem sector {b} (hb : b < 4) (l : P2 →ₗ[ℝ] ℝ) : ∃ g ∈ Sec b,
    qf (np (b / 2)) (Veff b) (fun k => l (Eb b k)) (fun k => l (Eb b k)) + 2 * qf (no (b / 2)) (CostB b) (fun k => l (Eb b k)) (fun k => l (Eb b k))
    + 2 * ∑ m ∈ range (no (b / 2)), l (Eb b m) * (l (eb gl b m) - l (eb pj b m)) ≤ 2 * l g - RF g g := by
  have le := (F.no_ (b / 2) (by omega)).1
  --> le : no (b / 2) ≤ np (b / 2)
  obtain ⟨X, hX⟩ : ∃ X : ℕ → ℝ, ∀ k, l (Eb b k) = X k := ⟨_, fun _ => rfl⟩
  obtain ⟨r, hr⟩ : ∃ r : ℕ → ℝ, ∀ k, r k = ∑ m ∈ range (no (b / 2)), TR b k m * X m := ⟨_, fun _ => rfl⟩
  obtain ⟨y, hy⟩ : ∃ y : ℕ → ℝ, ∀ j, y j = ∑ k ∈ range (np (b / 2)), Uf b k j * (X k - r k) := ⟨_, fun _ => rfl⟩
  obtain ⟨c, hc⟩ : ∃ c : ℕ → ℝ, ∀ k, c k = ∑ j ∈ range (np (b / 2)), Uf b k j * y j := ⟨_, fun _ => rfl⟩
  obtain ⟨u, hu⟩ : ∃ u, u = ∑ k ∈ range (np (b / 2)), c k • Eb b k := ⟨_, rfl⟩
  obtain ⟨v, hv⟩ : ∃ v, v = ∑ m ∈ range (no (b / 2)), X m • eb gl b m := ⟨_, rfl⟩
  refine ⟨u + v, add_mem (hu ▸ sum_mem fun k hk => Submodule.smul_mem _ _ (Eb_sec F hb (mem_range.1 hk)))
    (hv ▸ sum_mem fun m _ => Submodule.smul_mem _ _ (sum_mem fun e _ => Submodule.smul_mem _ _ (PE_sec b e))), ?_⟩
  --> ⊢ … ≤ 2 * l (u + v) - (RF (u + v)) (u + v)
  have h1 : RF u u ≤ ∑ j ∈ range (np (b / 2)), y j * y j := by
    rw [← qf_dl, hu, bil_sum]
    --> ⊢ ∑ i ∈ range (np (b / 2)), ∑ j ∈ range (np (b / 2)), c i * (RF (Eb b i)) (Eb b j) * c j ≤ qf (np (b / 2)) dl y y
    refine le_trans (le_of_eq ?_) ((PSD.le (F.rr_ b hb) c).trans (le_trans (le_of_eq (by simp only [qf, hc]; sum_calc)) ((URU F hb).le y)))
    --> ⊢ … = qf (np (b / 2)) (RB b) c c
    exact sp0 fun k hk => sp0 fun j hj => by rw [RB_eq F hb (mem_range.1 hk) (mem_range.1 hj)]
  have h2 : l u - RF v u = ∑ j ∈ range (np (b / 2)), y j * y j := by
    trans ∑ k ∈ range (np (b / 2)), c k * (X k - r k)
    --> ⊢ l u - (RF v) u = ∑ k ∈ range (np (b / 2)), c k * (X k - r k)
    · rw [hu, map_sum, map_sum, ← sum_sub_distrib]; refine sp0 fun k hk => ?_
      --> k : ℕ;  hk : k ∈ range (np (b / 2))  ⊢ l (c k • Eb b k) - (RF v) (c k • Eb b k) = c k * (X k - r k)
      addl; rw [hX, mul_sub]; congr 2; simp only [hr, hv, TR_eq F hb (mem_range.1 hk)]; /-> ⊢ (RF (∑ m ∈ range (no (b / 2)), X m • eb gl b m)) (Eb b k) = ∑ x ∈ range (no (b / 2)), (RF (eb gl b x)) (Eb b k) * X x -/ sum_calc
    --> ⊢ ∑ k ∈ range (np (b / 2)), c k * (X k - r k) = ∑ j ∈ range (np (b / 2)), y j * y j
    conv_rhs => enter [2, j, 2]; rw [hy]
    --> ⊢ … = ∑ j ∈ range (np (b / 2)), y j * ∑ k ∈ range (np (b / 2)), Uf b k j * (X k - r k)
    simp only [hc]; /-> ⊢ ∑ x ∈ range (np (b / 2)), (∑ j ∈ range (np (b / 2)), Uf b x j * y j) * (X x - r x) = … -/ sum_calc
  have h3 : ∑ j ∈ range (np (b / 2)), y j * y j = qf (np (b / 2)) (UU b) X X - 2 * qf (np (b / 2)) (UU b) X r + qf (np (b / 2)) (UU b) r r := by
    have : ∀ x z, qf (np (b / 2)) (UU b) x z = ∑ j ∈ range (np (b / 2)), (∑ k ∈ range (np (b / 2)), Uf b k j * x k) * ∑ k ∈ range (np (b / 2)), Uf b k j * z k := fun x z => by
      --> x z : ℕ → ℝ
      --> ⊢ qf (np (b / 2)) (UU b) x z = ∑ j ∈ range (np (b / 2)), (∑ k ∈ range (np (b / 2)), Uf b k j * x k) * ∑ k ∈ range (np (b / 2)), Uf b k j * z k
      rw [qf, sp0 fun k hk => sp0 fun j hj => by rw [UU_eq (mem_range.1 hk) (mem_range.1 hj)]]; /-> ⊢ ∑ a ∈ range (np (b / 2)), ∑ a_1 ∈ range (np (b / 2)), (x a * ∑ j ∈ range (np (b / 2)), Uf b a j * Uf b a_1 j) * z a_1 = … -/ sum_calc
    rw [this, this, this, mul_sum, ← sum_sub_distrib, ← sum_add_distrib]; refine sp0 fun j _ => ?_
    --> j : ℕ;  x✝ : j ∈ range (np (b / 2))
    --> ⊢ y j * y j = (∑ k ∈ range (np (b / 2)), Uf b k j * X k) * ∑ k ∈ range (np (b / 2)), Uf b k j * X k - 2 * ((∑ k ∈ range (np (b / 2)), Uf b k j * X k) * ∑ k ∈ range (np (b / 2)), Uf b k j * r k) + (∑ k ∈ range (np (b / 2)), Uf b k j * r k) * ∑ k ∈ range (np (b / 2)), Uf b k j * r k
    simp only [hy, mul_sub (Uf ..), sum_sub_distrib]; /-> ⊢ (∑ x ∈ range (np (b / 2)), Uf b x j * X x - ∑ x ∈ range (np (b / 2)), Uf b x j * r x) * (∑ x ∈ range (np (b / 2)), Uf b x j * X x - ∑ x ∈ range (np (b / 2)), Uf b x j * r x) = … -/ ring
  have h4 : RF v v = qf (no (b / 2)) (TEE b) X X := by
    rw [hv, bil_sum]; refine sp0 fun m _ => sp0 fun n _ => ?_
    --> m : ℕ;  x✝¹ : m ∈ range (no (b / 2));  n : ℕ;  x✝ : n ∈ range (no (b / 2))
    --> ⊢ X m * (RF (eb gl b m)) (eb gl b n) * X n = X m * TEE b m n * X n
    congr 2; simp only [eb, bil_sum, TEE, TEC, TE_eq]; /-> ⊢ ∑ i ∈ range nE, ∑ j ∈ range nE, tc b m i * (RF (PE gl b i)) (PE gl b j) * tc b n j = ∑ x ∈ range nE, tc b m x * ∑ x_1 ∈ range nE, (RF (PE gl b x)) (PE gl b x_1) * tc b n x_1 -/ sum_calc
  have h5 : qf (np (b / 2)) (Veff b) X X = qf (np (b / 2)) (UU b) X X + qr (no (b / 2)) (np (b / 2)) (fun k l => 2 * (TO b l k - TU b l k)) X X
      + qr (no (b / 2)) (no (b / 2)) (fun k l => TUT b k l - TEE b k l - 2 * CostB b k l) X X := by
    rw [← qf_cut le le_rfl, ← qf_cut le le]; simp only [qf, Veff]; sum_calc
  have h6 : qr (no (b / 2)) (np (b / 2)) (fun k l => 2 * (TO b l k - TU b l k)) X X = 2 * ∑ m ∈ range (no (b / 2)), X m * l (eb pj b m) - 2 * qf (np (b / 2)) (UU b) X r := by
    simp only [qr, qf, mul_sub, sub_mul, sum_sub_distrib, TO_eq F hb, hX, hr, TU]; /-> ⊢ ∑ x ∈ range (no (b / 2)), ∑ x_1 ∈ range (np (b / 2)), X x * (2 * TO b x_1 x) * X x_1 - ∑ x ∈ range (no (b / 2)), ∑ x_1 ∈ range (np (b / 2)), X x * (2 * ∑ l ∈ range (np (b / 2)), UU b x_1 l * TR b l x) * X x_1 = 2 * ∑ x ∈ range (no (b / 2)), X x * ∑ x_1 ∈ range (np (b / 2)), TO b x_1 x * X x_1 - 2 * ∑ x ∈ range (np (b / 2)), ∑ x_1 ∈ range (np (b / 2)), X x * UU b x x_1 * ∑ m ∈ range (no (b / 2)), TR b x_1 m * X m -/ congr 1 <;> sum_calc
  have h7 : qr (no (b / 2)) (no (b / 2)) (fun k l => TUT b k l - TEE b k l - 2 * CostB b k l) X X =
      qf (np (b / 2)) (UU b) r r - qf (no (b / 2)) (TEE b) X X - 2 * qf (no (b / 2)) (CostB b) X X := by
    simp only [qr, qf, mul_sub, sub_mul, sum_sub_distrib, hr, TUT, TU]; refine congrArg₂ _ (congrArg₂ _ ?_ rfl) ?_ <;> sum_calc
  have h8 : l v = ∑ m ∈ range (no (b / 2)), X m * l (eb gl b m) := by rw [hv]; /-> ⊢ l (∑ m ∈ range (no (b / 2)), X m • eb gl b m) = ∑ m ∈ range (no (b / 2)), X m * l (eb gl b m) -/ lin
  simp only [hX, mul_sub, sum_sub_distrib]; addl; /-> ⊢ ((qf (np (b / 2)) (Veff b) (fun k => X k) fun k => X k) + 2 * qf (no (b / 2)) (CostB b) (fun k => X k) fun k => X k) + (2 * ∑ x ∈ range (no (b / 2)), X x * l (eb gl b x) - 2 * ∑ x ∈ range (no (b / 2)), X x * l (eb pj b x)) ≤ 2 * (l u + l v) - ((RF u) u + (RF v) u + ((RF u) v + (RF v) v)) -/ linarith [RF_symm u v]

theorem be_sum {b m} (hb : b < 4) (hm : m < no (b / 2)) (f : ℕ → ℕ → ℝ) :
    ∑ i ∈ range 9, ∑ j ∈ range 9, be b m i j * f i j = f (pp (b / 2) m) (pq (b / 2) m) + sg b * f (pq (b / 2) m) (pp (b / 2) m) := by
  obtain ⟨p, q⟩ := (F.no_ (b / 2) (by omega)).2.2 m hm
  --> p : pp (b / 2) m < 9;  q : pq (b / 2) m < 9
  simp only [be, n_dl, add_mul, mul_assoc, sum_add_distrib, ← mul_sum, sum_dl p, sum_dl q]
theorem Rw_pos (p) : 1 / 1000 ≤ Rw p := (radial F (d2_nn _ _)).1

/-- The two-body inequality. -/
theorem twobody (Φ : P2) : ∑ b ∈ range 4, (qf (np (b / 2)) (Veff b) (fun k => S2 Φ (Eb b k)) (fun k => S2 Φ (Eb b k))
      + 2 * qf (no (b / 2)) (CostB b) (fun k => S2 Φ (Eb b k)) fun k => S2 Φ (Eb b k))
    + 2 * ∑ x ∈ range (nE * 4), ∑ i ∈ range 9, ∑ j ∈ range 9, CC x i j * (S2 Φ (tens (bb i) (bb j)) * S2 Φ (tens (gl (fn x 0)) (gl (fn x 1)))
      - S2 Φ (tens (bb i) (bb j)) * S2 Φ (tens (pj (fn x 0)) (pj (fn x 1)))) ≤ ∫ p, (Rw p)⁻¹ * at2 p Φ ^ 2 := by
  choose! g hs hg using fun b hb => sector F (b := b) hb (S2 Φ)
  --> g : ℕ → P2;  hs : ∀ b < 4, g b ∈ Sec b
  --> hg : ∀ b < 4, ((qf (np (b / 2)) (Veff b) (fun k => (S2 Φ) (Eb b k)) fun k => (S2 Φ) (Eb b k)) + 2 * qf (no (b / 2)) (CostB b) (fun k => (S2 Φ) (Eb b k)) fun k => (S2 Φ) (Eb b k)) + 2 * ∑ m ∈ range (no (b / 2)), (S2 Φ) (Eb b m) * ((S2 Φ) (eb gl b m) - (S2 Φ) (eb pj b m)) ≤ 2 * (S2 Φ) (g b) - (RF (g b)) (g b)
  have a : 2 * S2 Φ (∑ b ∈ range 4, g b) - RF (∑ b ∈ range 4, g b) (∑ b ∈ range 4, g b) ≤ ∫ p, (Rw p)⁻¹ * at2 p Φ ^ 2 := by
    generalize ∑ b ∈ range 4, g b = u
    --> u : P2  ⊢ 2 * (S2 Φ) u - (RF u) u ≤ ∫ (p : Space × Space), (Rw p)⁻¹ * (at2 p) Φ ^ 2
    have bd : Bd fun p => (Rw p)⁻¹ := .of Rw_bd.1.inv (1 / 1000)⁻¹ fun p => by
      --> p : Space × Space  ⊢ |(Rw p)⁻¹| ≤ (1 / 1000)⁻¹
      have := Rw_pos F p; rw [abs_of_pos (inv_pos.2 (by linarith))]; /-> this : 1 / 1000 ≤ Rw p  ⊢ (Rw p)⁻¹ ≤ (1 / 1000)⁻¹ -/ gcongr
    simp only [sq]
    --> ⊢ 2 * (S2 Φ) u - (RF u) u ≤ ∫ (p : Space × Space), (Rw p)⁻¹ * ((at2 p) Φ * (at2 p) Φ)
    refine (((wB_has ..).mul 2).sub (wB_has ..)).le ⟨(wB_has bd Φ Φ).1, rfl⟩ fun p => ?_
    --> p : Space × Space
    --> ⊢ 2 * (1 * ((at2 p) Φ * (at2 p) u)) - Rw p * ((at2 p) u * (at2 p) u) ≤ (Rw p)⁻¹ * ((at2 p) Φ * (at2 p) Φ)
    have r : 0 < Rw p := by linarith [Rw_pos F p]
    rw [le_inv_mul_iff₀ r]; /-> ⊢ Rw p * (2 * (1 * ((at2 p) Φ * (at2 p) u)) - Rw p * ((at2 p) u * (at2 p) u)) ≤ (at2 p) Φ * (at2 p) Φ -/ linarith [sq_nonneg (at2 p Φ - Rw p * at2 p u)]
  rw [LinearMap.map_sum₂ RF, sp0 (f := fun b => RF (g b) (∑ b ∈ range 4, g b)) fun b hb => (map_sum ..).trans
    (sum_eq_single_of_mem b hb fun c hc n => RF_orth (mem_range.1 hb) (mem_range.1 hc) n (hs _ (mem_range.1 hb)) (hs _ (mem_range.1 hc))),
    map_sum, mul_sum, ← sum_sub_distrib] at a
  --> a : ∑ x ∈ range 4, (2 * (S2 Φ) (g x) - (RF (g x)) (g x)) ≤ ∫ (p : Space × Space), (Rw p)⁻¹ * (at2 p) Φ ^ 2
  refine le_trans (le_of_eq ?_) ((sum_le_sum fun b hb => hg b (mem_range.1 hb)).trans a)
  --> ⊢ … = ∑ i ∈ range 4, (((qf (np (i / 2)) (Veff i) (fun k => (S2 Φ) (Eb i k)) fun k => (S2 Φ) (Eb i k)) + 2 * qf (no (i / 2)) (CostB i) (fun k => (S2 Φ) (Eb i k)) fun k => (S2 Φ) (Eb i k)) + 2 * ∑ m ∈ range (no (i / 2)), (S2 Φ) (Eb i m) * ((S2 Φ) (eb gl i m) - (S2 Φ) (eb pj i m)))
  conv_rhs => rw [sum_add_distrib, ← mul_sum]
  --> ⊢ … = ∑ x ∈ range 4, ((qf (np (x / 2)) (Veff x) (fun k => (S2 Φ) (Eb x k)) fun k => (S2 Φ) (Eb x k)) + 2 * qf (no (x / 2)) (CostB x) (fun k => (S2 Φ) (Eb x k)) fun k => (S2 Φ) (Eb x k)) + 2 * ∑ i ∈ range 4, …
  refine congrArg _ (congrArg _ ?_)
  --> ⊢ ∑ x ∈ range (nE * 4), ∑ i ∈ range 9, ∑ j ∈ range 9, CC x i j * ((S2 Φ) ((tens (bb i)) (bb j)) * (S2 Φ) ((tens (gl (fn x 0))) (gl (fn x 1))) - (S2 Φ) ((tens (bb i)) (bb j)) * (S2 Φ) ((tens (pj (fn x 0))) (pj (fn x 1)))) = ∑ i ∈ range 4, ∑ m ∈ range (no (i / 2)), (S2 Φ) (Eb i m) * ((S2 Φ) (eb gl i m) - (S2 Φ) (eb pj i m))
  generalize S2 Φ = l
  --> l : P2 →ₗ[ℝ] ℝ
  --> ⊢ ∑ x ∈ range (nE * 4), ∑ i ∈ range 9, ∑ j ∈ range 9, CC x i j * (l ((tens (bb i)) (bb j)) * l … - l ((tens (bb i)) (bb j)) * l …) = ∑ i ∈ range 4, ∑ m ∈ range (no (i / 2)), l (Eb i m) * (l (eb gl i m) - l (eb pj i m))
  simp only [← mul_sub]
  --> ⊢ ∑ x ∈ range (nE * 4), ∑ x_1 ∈ range 9, ∑ x_2 ∈ range 9, CC x x_1 x_2 * (l ((tens (bb x_1)) (bb x_2)) * (… - …)) = …
  trans ∑ b ∈ range 4, ∑ m ∈ range (no (b / 2)), (∑ i ∈ range 9, ∑ j ∈ range 9, be b m i j * l (tens (bb i) (bb j))) *
    ∑ x ∈ range (nE * 4), am b m x * (l (tens (gl (fn x 0)) (gl (fn x 1))) - l (tens (pj (fn x 0)) (pj (fn x 1))))
  --> ⊢ … = ∑ b ∈ range 4, ∑ m ∈ range (no (b / 2)), (∑ i ∈ range 9, ∑ j ∈ range 9, be b m i j * l ((tens (bb i)) (bb j))) * ∑ x ∈ range (nE * 4), am b m x * (l ((tens (gl (fn x 0))) (gl (fn x 1))) - l ((tens (pj (fn x 0))) (pj (fn x 1))))
  · simp only [CC]; /-> ⊢ ∑ x ∈ range (nE * 4), ∑ x_1 ∈ range 9, ∑ x_2 ∈ range 9, (∑ b ∈ range 4, ∑ m ∈ range (no (b / 2)), am b m x * be b m x_1 x_2) * … = … -/ sum_calc
  --> ⊢ ∑ b ∈ range 4, ∑ m ∈ range (no (b / 2)), (∑ i ∈ range 9, ∑ j ∈ range 9, be b m i j * l ((tens (bb i)) (bb j))) * ∑ x ∈ range (nE * 4), am b m x * … = …
  refine sp0 fun b hb => sp0 fun m hm => congrArg₂ _ ?_ ?_
  --> b : ℕ;  hb : b ∈ range 4;  m : ℕ;  hm : m ∈ range (no (b / 2))
  --> ⊢ ∑ i ∈ range 9, ∑ j ∈ range 9, be b m i j * l ((tens (bb i)) (bb j)) = l (Eb b m)
  · rw [be_sum F (mem_range.1 hb) (mem_range.1 hm), Eb]; /-> ⊢ l ((tens (bb (pp (b / 2) m))) (bb (pq (b / 2) m))) + sg b * l ((tens (bb (pq (b / 2) m))) (bb (pp (b / 2) m))) = l ((tens (bb (pp (b / 2) m))) (bb (pq (b / 2) m)) + sg b • (tens (bb (pq (b / 2) m))) (bb (pp (b / 2) m))) -/ addl
  --> b : ℕ;  hb : b ∈ range 4;  m : ℕ;  hm : m ∈ range (no (b / 2))  ⊢ … = l (eb gl b m) - l (eb pj b m)
  refine (sum_blocks nE 4 fun e g => chi b g * tc b m e * (l (tens (gl (fng e g 0)) (gl (fng e g 1))) - l (tens (pj (fng e g 0)) (pj (fng e g 1))))).trans ?_
  --> ⊢ ∑ b_1 ∈ range nE, ∑ i ∈ range 4, chi b i * tc b m b_1 * (l ((tens (gl (fng b_1 i 0))) (gl (fng b_1 i 1))) - l ((tens (pj (fng b_1 i 0))) (pj (fng b_1 i 1)))) = l (eb gl b m) - l (eb pj b m)
  simp only [eb, PE]; /-> ⊢ … = l (∑ e ∈ range nE, tc b m e • ∑ g ∈ range 4, chi b g • (tens (gl (fng e g 0))) (gl (fng e g 1))) - l (∑ e ∈ range nE, tc b m e • ∑ g ∈ range 4, chi b g • (tens (pj (fng e g 0))) (pj (fng e g 1))) -/ sum_calc
end HP
end

noncomputable section
namespace HP
open MeasureTheory Finset Real
open Numerics hiding dl ov md k1 me ce

def T4 (f : ℕ → ℕ → ℕ → ℕ → ℝ) : ℝ := ∑ p ∈ range nK, ∑ q ∈ range nK, ∑ r ∈ range nK, ∑ s ∈ range nK, f p q r s
variable (Ψ : H 18)
def Gm (p q r s : ℕ) : ℝ := Gam Ψ (bb p) (bb q) (bb r) (bb s)
def gm (A : ℕ → ℕ → ℝ) : ℝ := ∑ p ∈ range nK, ∑ q ∈ range nK, A p q * gam Ψ (bb p) (bb q)
def PB (b k c l : ℕ) : ℝ := (Gm Ψ (pp (b / 2) k) (pq (b / 2) k) (pp (c / 2) l) (pq (c / 2) l) + sg c * Gm Ψ (pp (b / 2) k) (pq (b / 2) k) (pq (c / 2) l) (pp (c / 2) l))
  + sg b * (Gm Ψ (pq (b / 2) k) (pp (b / 2) k) (pp (c / 2) l) (pq (c / 2) l) + sg c * Gm Ψ (pq (b / 2) k) (pp (b / 2) k) (pq (c / 2) l) (pp (c / 2) l))
def pb (n : ℕ → ℕ) (A : ℕ → ℕ → ℕ → ℝ) : ℝ := ∑ b ∈ range 4, ∑ k ∈ range (n (b / 2)), ∑ l ∈ range (n (b / 2)), A b k l * PB Ψ b k b l
theorem PB_pos {ι : Type} (s : Finset ι) (A : ι → ι → ℝ) (hA : ∀ x : ι → ℝ, 0 ≤ ∑ i ∈ s, ∑ j ∈ s, x i * A i j * x j) (b k : ι → ℕ) :
    0 ≤ ∑ i ∈ s, ∑ j ∈ s, A i j * PB Ψ (b i) (k i) (b j) (k j) := by
  let X (σ τ : Bool) (b k : ℕ) : H 16 := an τ (bb (pq (b / 2) k)) (an σ (bb (pp (b / 2) k)) Ψ) + sg b • an τ (bb (pp (b / 2) k)) (an σ (bb (pq (b / 2) k)) Ψ)
  have e : ∀ b k c l, PB Ψ b k c l = ∑ σ, ∑ τ, ip (X σ τ b k) (X σ τ c l) := fun b k c l => by simp only [PB, Gm, Gam, X]; addl; /-> b k c l : ℕ  ⊢ (long) -/ sum_calc
  clear_value X
  refine (sum_nonneg fun σ (_ : σ ∈ univ) => sum_nonneg fun τ (_ : τ ∈ univ) => ipP.gram s A hA fun i => X σ τ (b i) (k i)).trans_eq ?_
  --> ⊢ ∑ i, ∑ i_1, ∑ i_2 ∈ s, ∑ j ∈ s, A i_2 j * (ip (X i i_1 (b i_2) (k i_2))) (X i i_1 (b j) (k j)) = …
  simp only [e]; /-> ⊢ … = ∑ x ∈ s, ∑ x_1 ∈ s, A x x_1 * ∑ σ, ∑ τ, (ip (X σ τ (b x) (k x))) (X σ τ (b x_1) (k x_1)) -/ sum_calc

theorem ZD_psd (t) {z} (hz : z < 2) (n) : PSD n (ZD t z) := fun x => by
  have a : ∀ b i j, j ≤ i → zlow b i j = ∑ k ∈ range (zrank b), ((LN b i k : ℝ) - loff) * (LN b j k - loff) + dl i j * zdiag b i ^ 2 := fun b i j h => by
    --> b i j : ℕ;  h : j ≤ i
    --> ⊢ zlow b i j = ∑ k ∈ range (zrank b), (↑(LN b i k) - ↑loff) * (↑(LN b j k) - ↑loff) + dl i j * zdiag b i ^ 2
    simp only [zlow, n_dl]; congr 1
    --> ⊢ ↑(∑ k ∈ range (min (j + 1) (zrank b)), LN b i k * LN b j k) - ↑loff * ↑(∑ k ∈ range (min (j + 1) (zrank b)), LN b i k) - LS b j = …
    trans ∑ k ∈ range (min (j + 1) (zrank b)), ((LN b i k : ℝ) - loff) * (LN b j k - loff)
    --> ⊢ … = ∑ k ∈ range (min (j + 1) (zrank b)), …
    · rw [LS]; push_cast; /-> ⊢ ∑ x ∈ range (min (j + 1) (zrank b)), ↑(LN b i x) * ↑(LN b j x) - ↑loff * ∑ x ∈ range (min (j + 1) (zrank b)), ↑(LN b i x) - ↑loff * ∑ k ∈ range (min (j + 1) (zrank b)), (↑(LN b j k) - ↑loff) = … -/ sum_calc
    --> ⊢ ∑ k ∈ range (min (j + 1) (zrank b)), … = ∑ k ∈ range (zrank b), (↑(LN b i k) - ↑loff) * (↑(LN b j k) - ↑loff)
    rw [← sum_cut (min_le_right (j + 1) (zrank b))]; refine sp0 fun k hk => ?_
    --> k : ℕ;  hk : k ∈ range (zrank b)  ⊢ (if k < min (j + 1) (zrank b) then … else 0) = …
    split_ifs with l; /-> l : k < min (j + 1) (zrank b)  ⊢ (↑(LN b i k) - ↑loff) * (↑(LN b j k) - ↑loff) = (↑(LN b i k) - ↑loff) * (↑(LN b j k) - ↑loff) -/ · rfl
    --> l : ¬k < min (j + 1) (zrank b)  ⊢ 0 = (↑(LN b i k) - ↑loff) * (↑(LN b j k) - ↑loff)
    rw [show LN b j k = loff from if_neg (by have := mem_range.1 hk; omega), sub_self, mul_zero]
  have e : ∀ i j, ZD t z i j = ∑ k ∈ range (zrank (2 * t + z)), ((LN (2 * t + z) i k : ℝ) - loff) * (LN (2 * t + z) j k - loff) + dl i j * zdiag (2 * t + z) i ^ 2 := fun i j => by
    --> i j : ℕ
    --> ⊢ ZD t z i j = ∑ k ∈ range (zrank (2 * t + z)), (↑(LN (2 * t + z) i k) - ↑loff) * (↑(LN (2 * t + z) j k) - ↑loff) + dl i j * zdiag (2 * t + z) i ^ 2
    trans zlow (2 * t + z) (max i j) (min i j)
    --> ⊢ ZD t z i j = zlow (2 * t + z) (max i j) (min i j)
    · unfold ZD ZL; /-> ⊢ (if z = 0 then if min i j < max i j + 1 then zlow (2 * t) (max i j + 1 - 1) (min i j) else zlow (2 * t + 1) (min i j) (max i j + 1) else if max i j < min i j then zlow (2 * t) (min i j - 1) (max i j) else zlow (2 * t + 1) (max i j) (min i j)) = … -/ split_ifs <;> first | omega | (congr 1; omega)
    --> ⊢ zlow (2 * t + z) (max i j) (min i j) = …
    rcases le_or_gt j i with h | h
    --> h : j ≤ i
    · rw [max_eq_left h, min_eq_right h, a _ _ _ h]
    --> h : i < j
    · rw [max_eq_right h.le, min_eq_left h.le, a _ _ _ h.le]; /-> ⊢ ∑ k ∈ range (zrank (2 * t + z)), (↑(LN (2 * t + z) j k) - ↑loff) * (↑(LN (2 * t + z) i k) - ↑loff) + dl j i * zdiag (2 * t + z) j ^ 2 = … -/ simp [dl, h.ne, h.ne', mul_comm]
  simp only [e, mul_add, add_mul, sum_add_distrib]; generalize 2 * t + z = b
  --> b : ℕ
  --> ⊢ 0 ≤ ∑ x_1 ∈ range n, ∑ x_2 ∈ range n, (x x_1 * ∑ k ∈ range (zrank b), (↑(LN b x_1 k) - ↑loff) * (↑(LN b x_2 k) - ↑loff)) * x x_2 + ∑ x_1 ∈ range n, ∑ x_2 ∈ range n, x x_1 * (dl x_1 x_2 * zdiag b x_1 ^ 2) * x x_2
  refine add_nonneg ((sum_nonneg fun k (_ : k ∈ range (zrank b)) => mul_self_nonneg (∑ i ∈ range n, x i * ((LN b i k : ℝ) - loff))).trans_eq (by sum_calc))
    (sum_nonneg fun i _ => sum_nonneg fun j _ => ?_)
  --> i : ℕ;  x✝¹ : i ∈ range n;  j : ℕ;  x✝ : j ∈ range n  ⊢ 0 ≤ x i * (dl i j * zdiag b i ^ 2) * x j
  unfold dl; split_ifs with h
  --> h : i = j  ⊢ 0 ≤ x i * (1 * zdiag b i ^ 2) * x j
  · rw [h]; /-> ⊢ 0 ≤ x j * (1 * zdiag b j ^ 2) * x j -/ linarith [sq_nonneg (x j * zdiag b j)]
  --> h : ¬i = j  ⊢ 0 ≤ x i * (0 * zdiag b i ^ 2) * x j
  · simp

variable (F : Facts)
include F
theorem ZT_psd {t} (ht : t < 4) (x : ℕ × ℕ → ℝ) : 0 ≤ ∑ i ∈ range nK ×ˢ range nK, ∑ j ∈ range nK ×ˢ range nK, x i * ZT t i.1 i.2 j.1 j.2 * x j := by
  have h := fun z hz => PSD.pull (ZD_psd t (z := z) hz _) ((range nK ×ˢ range nK).filter fun i => par i.1 i.2 = z) (fun i => zp t i.1 i.2)
    (fun i hi => Nat.lt_succ_of_le (le_sup (f := fun i : ℕ × ℕ => zp t i.1 i.2) hi)) fun i => x i * zw t i.1 i.2
  --> h : ∀ z < 2, 0 ≤ ∑ i ∈ range nK ×ˢ range nK with par i.1 i.2 = z, ∑ j ∈ range nK ×ˢ range nK with par j.1 j.2 = z, x i * zw t i.1 i.2 * ZD t z (zp t i.1 i.2) (zp t j.1 j.2) * (x j * zw t j.1 j.2)
  refine (add_nonneg (h 0 (by omega)) (h 1 (by omega))).trans_eq ?_
  --> ⊢ ∑ i ∈ range nK ×ˢ range nK with par i.1 i.2 = 0, ∑ j ∈ range nK ×ˢ range nK with par j.1 j.2 = 0, x i * zw t i.1 i.2 * ZD t 0 (zp t i.1 i.2) (zp t j.1 j.2) * (x j * zw t j.1 j.2) + ∑ i ∈ range nK ×ˢ range nK with par i.1 i.2 = 1, ∑ j ∈ range nK ×ˢ range nK with par j.1 j.2 = 1, x i * zw t i.1 i.2 * ZD t 1 (zp t i.1 i.2) (zp t j.1 j.2) * (x j * zw t j.1 j.2) = …
  simp only [sum_filter, ite_sum_zero, ← sum_add_distrib]; refine sp0 fun i _ => sp0 fun j _ => ?_
  --> i : ℕ × ℕ;  x✝¹ : i ∈ range nK ×ˢ range nK;  j : ℕ × ℕ;  x✝ : j ∈ range nK ×ˢ range nK
  --> ⊢ ((if par i.1 i.2 = 0 then if par j.1 j.2 = 0 then … else 0 else 0) + if par i.1 i.2 = 1 then if par j.1 j.2 = 1 then … else 0 else 0) = x i * ZT t i.1 i.2 j.1 j.2 * x j
  have p : ∀ a b, par a b = 0 ∨ par a b = 1 := fun _ _ => Nat.mod_two_eq_zero_or_one _
  rcases p i.1 i.2 with a | a <;> rcases p j.1 j.2 with b | b <;> simp only [ZT, a, b, if_true, if_false, zero_ne_one, one_ne_zero] <;> ring

theorem ZZ_eq : T4 (fun p q r s => ZZ p q r s * Gm Ψ p q r s) = pb Ψ np ZB / 2 := by
  trans ∑ z ∈ range 2, ∑ p ∈ range nK, ∑ q ∈ range nK, dl (par p q) z * ∑ r ∈ range nK, ∑ s ∈ range nK, dl (par r s) z * (ZZ p q r s * Gm Ψ p q r s)
  --> ⊢ … = ∑ z ∈ range 2, ∑ p ∈ range nK, ∑ q ∈ range nK, dl (par p q) z * ∑ r ∈ range nK, ∑ s ∈ range nK, dl (par r s) z * (ZZ p q r s * Gm Ψ p q r s)
  · rw [sum2, T4]; sum_join; refine sp0 fun p _ => sp0 fun q _ => sp0 fun r _ => sp0 fun s _ => ?_
    --> p : ℕ;  x✝³ : p ∈ range nK;  q : ℕ;  x✝² : q ∈ range nK;  r : ℕ;  x✝¹ : r ∈ range nK;  s : ℕ
    --> x✝ : s ∈ range nK
    --> ⊢ ZZ p q r s * Gm Ψ p q r s = dl (par p q) 0 * (dl (par r s) 0 * (ZZ p q r s * Gm Ψ p q r s)) + dl (par p q) 1 * (dl (par r s) 1 * (ZZ p q r s * Gm Ψ p q r s))
    by_cases e : par r s = par p q
    --> e : par r s = par p q
    · rw [e]; /-> ⊢ ZZ p q r s * Gm Ψ p q r s = dl (par p q) 0 * (dl (par p q) 0 * (ZZ p q r s * Gm Ψ p q r s)) + dl (par p q) 1 * (dl (par p q) 1 * (ZZ p q r s * Gm Ψ p q r s)) -/ rcases Nat.mod_two_eq_zero_or_one (sy p + sy q) with h | h <;> simp [par, h, dl]
    --> e : ¬par r s = par p q
    have a : par r p ≠ par q s := by unfold par at *; /-> e : ¬(sy r + sy s) % 2 = (sy p + sy q) % 2  ⊢ (sy r + sy p) % 2 ≠ (sy q + sy s) % 2 -/ omega
    have b : par s p ≠ par q r := by unfold par at *; /-> e : ¬(sy r + sy s) % 2 = (sy p + sy q) % 2;  a : (sy r + sy p) % 2 ≠ (sy q + sy s) % 2  ⊢ (sy s + sy p) % 2 ≠ (sy q + sy r) % 2 -/ omega
    simp [ZZ, ZQ, ZT, ZY, a, b, Ne.symm e]
  --> ⊢ ∑ z ∈ range 2, ∑ p ∈ range nK, ∑ q ∈ range nK, dl (par p q) z * ∑ r ∈ range nK, ∑ s ∈ range nK, dl (par r s) z * (ZZ p q r s * Gm Ψ p q r s) = pb Ψ np ZB / 2
  trans ∑ z ∈ range 2, ∑ k ∈ range (np z), ∑ l ∈ range (np z), (ZB (2 * z) k l * PB Ψ (2 * z) k (2 * z) l + ZB (2 * z + 1) k l * PB Ψ (2 * z + 1) k (2 * z + 1) l) / 2
  --> ⊢ … = ∑ z ∈ range 2, ∑ k ∈ range (np z), ∑ l ∈ range (np z), (ZB (2 * z) k l * PB Ψ (2 * z) k (2 * z) l + ZB (2 * z + 1) k l * PB Ψ (2 * z + 1) k (2 * z + 1) l) / 2
  · refine sp0 fun z hz => ?_
    --> z : ℕ;  hz : z ∈ range 2
    --> ⊢ ∑ p ∈ range nK, ∑ q ∈ range nK, dl (par p q) z * ∑ r ∈ range nK, ∑ s ∈ range nK, dl (par r s) z * (ZZ p q r s * Gm Ψ p q r s) = ∑ k ∈ range (np z), ∑ l ∈ range (np z), (ZB (2 * z) k l * PB Ψ (2 * z) k (2 * z) l + ZB (2 * z + 1) k l * PB Ψ (2 * z + 1) k (2 * z + 1) l) / 2
    simp only [pair_sum F (mem_range.1 hz)]; sum_join; refine sp0 fun k _ => sp0 fun l _ => ?_
    --> k : ℕ;  x✝¹ : k ∈ range (np z);  l : ℕ;  x✝ : l ∈ range (np z)
    --> ⊢ ↑(wt z k) / 2 * (↑(wt z l) / 2 * (ZZ (pp z k) (pq z k) (pp z l) (pq z l) * Gm Ψ (pp z k) (pq z k) (pp z l) (pq z l) + ZZ (pp z k) (pq z k) (pq z l) (pp z l) * Gm Ψ (pp z k) (pq z k) (pq z l) (pp z l)) + ↑(wt z l) / 2 * (ZZ (pq z k) (pp z k) (pp z l) (pq z l) * Gm Ψ (pq z k) (pp z k) (pp z l) (pq z l) + ZZ (pq z k) (pp z k) (pq z l) (pp z l) * Gm Ψ (pq z k) (pp z k) (pq z l) (pp z l))) = …
    have s : ∀ p q r s, Gm Ψ p q r s = Gm Ψ q p s r := fun _ _ _ _ => Gam_swap ..
    simp only [ZB, PB, pm_eq, ZSD, ZSX, ZW, show 2 * z / 2 = z by omega, show (2 * z + 1) / 2 = z by omega, sg_add,
      show sg (2 * z) = sg 0 from sg_congr (by omega), sg_zero, sg_one, s (pq z k) (pp z k)]; ring
  --> ⊢ ∑ z ∈ range 2, ∑ k ∈ range (np z), ∑ l ∈ range (np z), (ZB (2 * z) k l * PB Ψ (2 * z) k (2 * z) l + ZB (2 * z + 1) k l * PB Ψ (2 * z + 1) k (2 * z + 1) l) / 2 = pb Ψ np ZB / 2
  simp only [pb, sum2, sum4, ← sum_div, sum_add_distrib, Nat.reduceMul, Nat.reduceAdd, Nat.reduceDiv]; ring

theorem slack_le : pb Ψ np ZB ≤ pb Ψ np Veff := sum_le_sum fun b hb => by
  --> ⊢ ∑ k ∈ range (np (b / 2)), ∑ l ∈ range (np (b / 2)), ZB b k l * PB Ψ b k b l ≤ ∑ k ∈ range (np (b / 2)), ∑ l ∈ range (np (b / 2)), Veff b k l * PB Ψ b k b l
  refine sub_nonneg.1 ((PB_pos Ψ _ _ (F.slack_ b (mem_range.1 hb)) (fun _ => b) fun k => k).trans_eq ?_)
  --> ⊢ ∑ i ∈ range (np (b / 2)), ∑ j ∈ range (np (b / 2)), (Veff b i j - ZB b i j + if b % 2 = 1 ∧ pp (b / 2) i = pq (b / 2) i then Numerics.dl i j else 0) * PB Ψ b i b j = … - ∑ k ∈ range (np (b / 2)), ∑ l ∈ range (np (b / 2)), ZB b k l * PB Ψ b k b l
  simp only [← sum_sub_distrib]; refine sp0 fun k _ => sp0 fun l _ => ?_
  --> k : ℕ;  x✝¹ : k ∈ range (np (b / 2));  l : ℕ;  x✝ : l ∈ range (np (b / 2))
  --> ⊢ (Veff b k l - ZB b k l + if b % 2 = 1 ∧ pp (b / 2) k = pq (b / 2) k then Numerics.dl k l else 0) * PB Ψ b k b l = Veff b k l * PB Ψ b k b l - ZB b k l * PB Ψ b k b l
  split_ifs with h; swap; /-> h : ¬(b % 2 = 1 ∧ pp (b / 2) k = pq (b / 2) k)  ⊢ (Veff b k l - ZB b k l + 0) * PB Ψ b k b l = Veff b k l * PB Ψ b k b l - ZB b k l * PB Ψ b k b l -/ · ring
  --> h : b % 2 = 1 ∧ pp (b / 2) k = pq (b / 2) k
  --> ⊢ (Veff b k l - ZB b k l + Numerics.dl k l) * PB Ψ b k b l = Veff b k l * PB Ψ b k b l - ZB b k l * PB Ψ b k b l
  simp only [PB, h.2, sg_congr (b := 1) h.1, sg_one]; ring

omit F in
theorem Z_expand : T4 (fun p q r s => ZY p q r s * G0f Ψ (bb p) (bb q) (bb r) (bb s)) + T4 (fun p q r s => ZT 0 p q r s * G0f Ψ (bb p) (bb q) (bb r) (bb s))
    + T4 (fun p q r s => ZT 1 p q r s * G1f Ψ (bb p) (bb q) (bb r) (bb s)) + T4 (fun p q r s => ZQ p q r s * Qf Ψ (bb p) (bb q) (bb r) (bb s))
    = T4 (fun p q r s => ZZ p q r s * Gm Ψ p q r s) + gm Ψ Z1 + zq0 * ip Ψ Ψ := by
  have p1 : ∀ f, T4 f = T4 fun p q r s => f q r p s := fun f => sp2 fun _ _ => rfl
  have p2 : ∀ f, T4 f = T4 fun p q r s => f q r s p := fun f => sp3 fun _ _ => rfl
  have p3 : ∀ f, T4 f = T4 fun p q r s => f q p r s := fun f => sum_comm
  have p4 : ∀ f, T4 f = T4 fun p q r s => f p q s r := fun f => sp0 fun _ _ => sp0 fun _ _ => sum_comm
  have a1 := p1 fun a b c d => (ZT 0 c a b d + ZY c a b d - ZT 1 c a b d) * Gm Ψ a b c d
  --> a1 : (T4 fun a b c d => (ZT 0 c a b d + ZY c a b d - ZT 1 c a b d) * Gm Ψ a b c d) = T4 fun p q r s => (ZT 0 p q r s + ZY p q r s - ZT 1 p q r s) * Gm Ψ q r p s
  have a2 := p2 fun a b c d => -2 * ZT 1 d a b c * Gm Ψ a b c d
  --> a2 : (T4 fun a b c d => -2 * ZT 1 d a b c * Gm Ψ a b c d) = T4 fun p q r s => -2 * ZT 1 p q r s * Gm Ψ q r s p
  have a3 := p3 fun p q r s => MM 0 p r * ZQ q p r s * gam Ψ (bb q) (bb s)
  --> a3 : (T4 fun p q r s => MM 0 p r * ZQ q p r s * ((gam Ψ) (bb q)) (bb s)) = T4 fun p q r s => MM 0 q r * ZQ p q r s * ((gam Ψ) (bb p)) (bb s)
  have a4 := p4 fun p q r s => MM 0 p r * ZQ p q s r * gam Ψ (bb q) (bb s)
  --> a4 : (T4 fun p q r s => MM 0 p r * ZQ p q s r * ((gam Ψ) (bb q)) (bb s)) = T4 fun p q r s => MM 0 p s * ZQ p q r s * ((gam Ψ) (bb q)) (bb r)
  have a5 := (p3 fun p q r s => -2 * MM 0 p r * ZQ q p s r * gam Ψ (bb q) (bb s)).trans (p4 _)
  --> a5 : (T4 fun p q r s => -2 * MM 0 p r * ZQ q p s r * ((gam Ψ) (bb q)) (bb s)) = T4 fun p q r s => -2 * MM 0 q s * ZQ p q r s * ((gam Ψ) (bb p)) (bb r)
  have g : gm Ψ Z1 = T4 fun p q r s => MM 0 p r * ((ZT 0 p q r s + ZY p q r s + 3 * ZT 1 p q r s - 2 * ZQ p q r s) - 2 * ZQ q p s r + ZQ p q s r + ZQ q p r s) * gam Ψ (bb q) (bb s) := by
    simp only [gm, Z1, T4, sum_mul]; refine sp2 fun p _ => sp0 fun q _ => sp1 fun r _ => sp0 fun s _ => ?_
    --> p : ℕ;  x✝³ : p ∈ range nK;  q : ℕ;  x✝² : q ∈ range nK;  r : ℕ;  x✝¹ : r ∈ range nK;  s : ℕ
    --> x✝ : s ∈ range nK
    --> ⊢ (if par p q = par r s then … else 0) * ((gam Ψ) (bb q)) (bb s) = MM 0 p r * (ZT 0 p q r s + ZY p q r s + 3 * ZT 1 p q r s - 2 * ZQ p q r s - 2 * ZQ q p s r + ZQ p q s r + ZQ q p r s) * ((gam Ψ) (bb q)) (bb s)
    split_ifs with e; /-> e : par p q = par r s  ⊢ … = MM 0 p r * (ZT 0 p q r s + ZY p q r s + 3 * ZT 1 p q r s - 2 * ZQ p q r s - 2 * ZQ q p s r + ZQ p q s r + ZQ q p r s) * ((gam Ψ) (bb q)) (bb s) -/ · rfl
    --> e : ¬par p q = par r s  ⊢ 0 * ((gam Ψ) (bb q)) (bb s) = …
    have c : ∀ a b, par a b = par b a := fun a b => by rw [par, par, add_comm]
    simp [ZT, ZY, ZQ, e, c q p, c s r]
  refine add_right_cancel (Eq.trans ?_ (congrArg _ (congrArg₂ (· + ·) (congrArg₂ (· + ·) (congrArg₂ (· + ·) (congrArg₂ (· + ·) a1 a2) a3) a4) a5).symm))
  rw [g, zq0]; simp only [T4]; sum_join; refine sp0 fun p _ => sp0 fun q _ => sp0 fun r _ => sp0 fun s _ => ?_
  --> p : ℕ;  x✝³ : p ∈ range nK;  q : ℕ;  x✝² : q ∈ range nK;  r : ℕ;  x✝¹ : r ∈ range nK;  s : ℕ
  --> x✝ : s ∈ range nK  ⊢ (long)
  simp only [G0f, G1f, Qf, ZZ, Gm, MM0]; ring

/-- The certificate for the active space. -/
theorem cert : T4 (fun p q r s => ZY p q r s * G0f Ψ (bb p) (bb q) (bb r) (bb s)) - zconst * ip Ψ Ψ ≤ pb Ψ np Veff / 2 + gm Ψ heff := by
  have g1 := G1_pos Ψ _ _ (ZT_psd F (t := 1) (by omega)) (fun i => bb i.1) fun i => bb i.2
  --> g1 : 0 ≤ ∑ i ∈ range nK ×ˢ range nK, ∑ j ∈ range nK ×ˢ range nK, ZT 1 i.1 i.2 j.1 j.2 * G1f Ψ (bb i.1) (bb i.2) (bb j.1) (bb j.2)
  have q := fun t ht => Q_pos Ψ _ _ (ZT_psd F (t := t) ht) (fun i => bb i.1) fun i => bb i.2
  --> q : ∀ t < 4, 0 ≤ ∑ i ∈ range nK ×ˢ range nK, ∑ j ∈ range nK ×ˢ range nK, ZT t i.1 i.2 j.1 j.2 * Qf Ψ (bb i.1) (bb i.2) (bb j.1) (bb j.2)
  have g0 := ipP.gram _ _ (ZT_psd F (t := 0) (by omega)) fun i => EE Ψ (bb i.1) (bb i.2) - cq i.1 i.2 • Ψ
  --> g0 : 0 ≤ ∑ i ∈ range nK ×ˢ range nK, ∑ j ∈ range nK ×ˢ range nK, ZT 0 i.1 i.2 j.1 j.2 * (ip (EE Ψ (bb i.1) (bb i.2) - cq i.1 i.2 • Ψ)) (EE Ψ (bb j.1) (bb j.2) - cq j.1 j.2 • Ψ)
  simp only [sum_product] at g1 q g0
  --> g1 : 0 ≤ ∑ x ∈ range nK, ∑ x_1 ∈ range nK, ∑ x_2 ∈ range nK, ∑ x_3 ∈ range nK, ZT 1 x x_1 x_2 x_3 * G1f Ψ (bb x) (bb x_1) (bb x_2) (bb x_3)
  --> q : ∀ t < 4, 0 ≤ ∑ x ∈ range nK, ∑ x_1 ∈ range nK, ∑ x_2 ∈ range nK, ∑ x_3 ∈ range nK, ZT t x x_1 x_2 x_3 * Qf Ψ (bb x) (bb x_1) (bb x_2) (bb x_3)
  --> g0 : 0 ≤ ∑ x ∈ range nK, ∑ x_1 ∈ range nK, ∑ x_2 ∈ range nK, ∑ x_3 ∈ range nK, ZT 0 x x_1 x_2 x_3 * (ip (EE Ψ (bb x) (bb x_1) - cq x x_1 • Ψ)) (EE Ψ (bb x_2) (bb x_3) - cq x_2 x_3 • Ψ)
  have qq : 0 ≤ T4 fun p q r s => ZQ p q r s * Qf Ψ (bb p) (bb q) (bb r) (bb s) :=
    (add_nonneg (q 2 (by omega)) (q 3 (by omega))).trans_eq (by simp only [T4, ZQ]; /-> ⊢ ∑ x ∈ range nK, ∑ x_1 ∈ range nK, ∑ x_2 ∈ range nK, ∑ x_3 ∈ range nK, ZT 2 x x_1 x_2 x_3 * Qf Ψ (bb x) (bb x_1) (bb x_2) (bb x_3) + ∑ x ∈ range nK, ∑ x_1 ∈ range nK, ∑ x_2 ∈ range nK, ∑ x_3 ∈ range nK, ZT 3 x x_1 x_2 x_3 * Qf Ψ (bb x) (bb x_1) (bb x_2) (bb x_3) = ∑ p ∈ range nK, ∑ q ∈ range nK, ∑ r ∈ range nK, ∑ s ∈ range nK, (ZT 2 p q r s + ZT 3 p q r s) * Qf Ψ (bb p) (bb q) (bb r) (bb s) -/ sum_calc)
  have e : ∀ p q, ip (EE Ψ p q) Ψ = gam Ψ p q := fun p q => by rw [(gamP Ψ).symm, EE, LinearMap.map_sum₂, gam_def]; /-> p q : SF  ⊢ ∑ i, (ip (((cr i) p) (((an i) q) Ψ))) Ψ = ∑ σ, (ip (((an σ) q) Ψ)) (((an σ) p) Ψ) -/ simp only [cr_adj]
  have g : 0 ≤ T4 (fun p q r s => ZT 0 p q r s * G0f Ψ (bb p) (bb q) (bb r) (bb s)) - gm Ψ ZC
      + (∑ p ∈ range nK, ∑ q ∈ range nK, ZC p q * cq p q) / 2 * ip Ψ Ψ := by
    refine g0.trans_eq ?_
    --> ⊢ ∑ x ∈ range nK, ∑ x_1 ∈ range nK, ∑ x_2 ∈ range nK, ∑ x_3 ∈ range nK, ZT 0 x x_1 x_2 x_3 * (ip (EE Ψ (bb x) (bb x_1) - cq x x_1 • Ψ)) (EE Ψ (bb x_2) (bb x_3) - cq x_2 x_3 • Ψ) = …
    have p1 : ∀ f, T4 f = T4 fun p q r s => f r s p q := fun f => sp2 fun _ _ => sp2 fun _ _ => rfl
    refine add_right_cancel (Eq.trans ?_ (congrArg _ (p1 fun p q r s => ZT 0 r s p q * cq r s * (cq p q / 2 * ip Ψ Ψ - gam Ψ (bb p) (bb q))).symm))
    --> ⊢ (… + T4 fun p q r s => ZT 0 r s p q * cq r s * (cq p q / 2 * (ip Ψ) Ψ - ((gam Ψ) (bb p)) (bb q))) = … + T4 fun p q r s => ZT 0 p q r s * cq p q * (cq r s / 2 * (ip Ψ) Ψ - ((gam Ψ) (bb r)) (bb s))
    simp only [T4, gm, ZC]; sum_join; refine sp0 fun p _ => sp0 fun q _ => sp0 fun r _ => sp0 fun s _ => ?_
    --> p : ℕ;  x✝³ : p ∈ range nK;  q : ℕ;  x✝² : q ∈ range nK;  r : ℕ;  x✝¹ : r ∈ range nK;  s : ℕ
    --> x✝ : s ∈ range nK
    --> ⊢ ZT 0 p q r s * (ip (EE Ψ (bb p) (bb q) - cq p q • Ψ)) (EE Ψ (bb r) (bb s) - cq r s • Ψ) + … = … - (ZT 0 p q r s + ZT 0 r s p q) * cq r s * ((gam Ψ) (bb p)) (bb q) + (ZT 0 p q r s + ZT 0 r s p q) * cq r s * cq p q / 2 * (ip Ψ) Ψ + …
    addl; rw [ipP.symm Ψ (EE ..), e, e, G0f_eq]; /-> ⊢ ZT 0 p q r s * ((ip (EE Ψ (bb p) (bb q))) (EE Ψ (bb r) (bb s)) - cq p q * ((gam Ψ) (bb r)) (bb s) - cq r s * (((gam Ψ) (bb p)) (bb q) - cq p q * (ip Ψ) Ψ)) + … = ZT 0 p q r s * (ip (EE Ψ (bb p) (bb q))) (EE Ψ (bb r) (bb s)) - … + … + … -/ ring
  have h1 := (gamP Ψ).gram _ _ F.hres_ bb
  --> h1 : 0 ≤ ∑ i ∈ range nK, ∑ j ∈ range nK, (heff i j - Z1 i j + ZC i j + zh i j) * ((gam Ψ) (bb i)) (bb j)
  have h2 := (holP Ψ).gram _ _ F.zh_ bb
  --> h2 : 0 ≤ ∑ i ∈ range nK, ∑ j ∈ range nK, zh i j * ((hol Ψ) (bb i)) (bb j)
  have h : 0 ≤ gm Ψ heff - gm Ψ Z1 + gm Ψ ZC + 2 * (∑ p ∈ range nK, ∑ q ∈ range nK, zh p q * MM 0 p q) * ip Ψ Ψ :=
    (add_nonneg h1 h2).trans_eq (by simp only [gm, hol_eq, MM0]; sum_calc)
  replace g1 : 0 ≤ T4 fun p q r s => ZT 1 p q r s * G1f Ψ (bb p) (bb q) (bb r) (bb s) := g1
  rw [zconst]; /-> ⊢ … - (zq0 + (∑ p ∈ range nK, ∑ q ∈ range nK, ZC p q * cq p q) / 2 + 2 * ∑ p ∈ range nK, ∑ q ∈ range nK, zh p q * MM 0 p q) * (ip Ψ) Ψ ≤ pb Ψ np Veff / 2 + gm Ψ heff -/ linarith only [g, g1, qq, h, Z_expand Ψ, ZZ_eq Ψ F, slack_le Ψ F]

omit F in
theorem am_sum (b m) (f : ℕ → ℝ) : ∑ x ∈ range (nE * 4), am b m x * f x = ∑ e ∈ range nE, tc b m e * pm4 b (f (4 * e)) (f (4 * e + 1)) (f (4 * e + 2)) (f (4 * e + 3)) := by
  have := sum_blocks nE 4 fun e g => chi b g * tc b m e * f (4 * e + g)
  --> this : ∑ i ∈ range (nE * 4), chi b (i % 4) * tc b m (i / 4) * f (4 * (i / 4) + i % 4) = ∑ b_1 ∈ range nE, ∑ i ∈ range 4, chi b i * tc b m b_1 * f (4 * b_1 + i)
  simp only [Nat.div_add_mod] at this
  --> this : ∑ x ∈ range (nE * 4), chi b (x % 4) * tc b m (x / 4) * f x = …
  exact this.trans (sp0 fun e _ => by simp only [sum4, chi_eq, pm4, pm_eq, add_zero]; /-> e : ℕ;  x✝ : e ∈ range nE  ⊢ 1 * tc b m e * f (4 * e) + sg b * tc b m e * f (4 * e + 1) + sg (b / 2) * tc b m e * f (4 * e + 2) + sg b * sg (b / 2) * tc b m e * f (4 * e + 3) = tc b m e * (f (4 * e) + sg b * f (4 * e + 1) + sg (b / 2) * (f (4 * e + 2) + sg b * f (4 * e + 3))) -/ ring)
omit F in
theorem cost_eq (t) (B : ℕ → ℕ → ℕ → ℕ → ℝ) (h : ∀ b < 4, ∀ m < no (b / 2), ∀ c < 4, ∀ n < no (c / 2), mix t b (if t = 0 then c / 2 else c % 2) = c ∨ B b m c n = 0) :
    ∑ x ∈ range (nE * 4), ∑ y ∈ range (nE * 4), GT (fn x 0) (fn y 0) * (Numerics.ST t (fn x 1) (fn y 1) *
    ∑ b ∈ range 4, ∑ m ∈ range (no (b / 2)), am b m x * ∑ c ∈ range 4, ∑ n ∈ range (no (c / 2)), am c n y * B b m c n) =
    ∑ b ∈ range 4, ∑ m ∈ range (no (b / 2)), ∑ c ∈ range 4, ∑ n ∈ range (no (c / 2)), Cost t b m c n * B b m c n := by
  lin; refine sp2 fun b hb => sp2 fun m hm => sp2 fun c hc => sp2 fun n hn => ?_
  --> b : ℕ;  hb : b ∈ range 4;  m : ℕ;  hm : m ∈ range (no (b / 2));  c : ℕ;  hc : c ∈ range 4;  n : ℕ
  --> hn : n ∈ range (no (c / 2))
  --> ⊢ ∑ c_1 ∈ range (nE * 4), ∑ b_1 ∈ range (nE * 4), GT (fn c_1 0) (fn b_1 0) * (Numerics.ST t (fn c_1 1) (fn b_1 1) * (am b m c_1 * (am c n b_1 * B b m c n))) = Cost t b m c n * B b m c n
  rw [mem_range] at hb hm hc hn
  --> hb : b < 4;  hm : m < no (b / 2);  hc : c < 4;  hn : n < no (c / 2)
  rcases h b hb m hm c hc n hn with e | e; swap; /-> e : B b m c n = 0 -/ · simp [e]
  --> e : mix t b (if t = 0 then c / 2 else c % 2) = c
  have : Cost t b m c n = ∑ x ∈ range (nE * 4), am b m x * ∑ y ∈ range (nE * 4), am c n y * gst t x y := by
    simp only [am_sum, Cost, DC, DBB, e, ← DB.eq_1]; refine sp0 fun _ _ => congrArg _ ?_
    --> x✝ : x✝¹ ∈ range nE
    --> ⊢ ∑ x ∈ range nE, tc c n x * pm4 b (DB t (4 * x✝¹) c x) (DB t (4 * x✝¹ + 1) c x) (DB t (4 * x✝¹ + 2) c x) (DB t (4 * x✝¹ + 3) c x) = pm4 b (∑ x ∈ range nE, tc c n x * DB t (4 * x✝¹) c x) (∑ x ∈ range nE, tc c n x * DB t (4 * x✝¹ + 1) c x) (∑ x ∈ range nE, tc c n x * DB t (4 * x✝¹ + 2) c x) (∑ x ∈ range nE, tc c n x * DB t (4 * x✝¹ + 3) c x)
    simp only [pm4, pm_eq]; /-> ⊢ ∑ x ∈ range nE, tc c n x * (DB t (4 * x✝¹) c x + sg b * DB t (4 * x✝¹ + 1) c x + sg (b / 2) * (DB t (4 * x✝¹ + 2) c x + sg b * DB t (4 * x✝¹ + 3) c x)) = ∑ x ∈ range nE, tc c n x * DB t (4 * x✝¹) c x + sg b * ∑ x ∈ range nE, tc c n x * DB t (4 * x✝¹ + 1) c x + sg (b / 2) * (∑ x ∈ range nE, tc c n x * DB t (4 * x✝¹ + 2) c x + sg b * ∑ x ∈ range nE, tc c n x * DB t (4 * x✝¹ + 3) c x) -/ sum_calc
  simp only [this, gst]; /-> ⊢ … = (∑ x ∈ range (nE * 4), am b m x * ∑ y ∈ range (nE * 4), am c n y * (GT (fn x 0) (fn y 0) * Numerics.ST t (fn x 1) (fn y 1))) * B b m c n -/ sum_calc

theorem cost_le : ∑ x ∈ range (nE * 4), ∑ y ∈ range (nE * 4), GT (fn x 0) (fn y 0) *
    (S (tV (fn x 1) + tO (fn x 1)) (tV (fn y 1) + tO (fn y 1)) * GG Ψ bb (CC x) (CC y)) ≤ pb Ψ no CostB := by
  have st : ∀ a b, S (tV a + tO a) (tV b + tO b) = Numerics.ST 0 a b := fun a b => by
    --> a b : ℕ  ⊢ (S (tV a + tO a)) (tV b + tO b) = Numerics.ST 0 a b
    have : ∀ a b, STH a b = 2 * S (gl b) (pj a) + S (pj a) (pj b) := fun a b => by
      --> ⊢ STH a b = 2 * (S (gl b)) (pj a) + (S (pj a)) (pj b)
      simp only [STH, SSA, if_true, mul_add, sum_add_distrib, pj, OG_eq, MM0]; /-> ⊢ ∑ x ∈ range nK, SA a x * (2 * (S (gl b)) (bb x)) + ∑ x ∈ range nK, SA a x * ∑ x_1 ∈ range nK, SA b x_1 * (S (bb x)) (bb x_1) = 2 * (S (gl b)) (∑ p ∈ range nK, SA a p • bb p) + (S (∑ p ∈ range nK, SA a p • bb p)) (∑ p ∈ range nK, SA b p • bb p) -/ congr 1 <;> sum_calc
    simp only [Numerics.ST, if_true, this, tV, sub_add_cancel, gov_eq]; addl; rw [SP.symm (pj b), SP.symm (gl b)]; /-> ⊢ 1 / 2 * (1 / 2 * ((S (gl a)) (gl b) + (S (pj a)) (gl b)) + 1 / 2 * ((S (gl a)) (pj b) + (S (pj a)) (pj b))) = (S (gl a)) (gl b) / 4 + (2 * (S (pj a)) (gl b) + (S (pj a)) (pj b) + (2 * (S (gl a)) (pj b) + (S (pj a)) (pj b))) / 8 -/ ring
  have l : ∀ x d, GG Ψ bb (CC x) d = ∑ b ∈ range 4, ∑ m ∈ range (no (b / 2)), am b m x * GG Ψ bb (be b m) d := fun x d => by simp only [GG, CC]; /-> x : ℕ;  d : ℕ → ℕ → ℝ  ⊢ ∑ i ∈ range 9, ∑ j ∈ range 9, ∑ k ∈ range 9, ∑ l ∈ range 9, (∑ b ∈ range 4, ∑ m ∈ range (no (b / 2)), am b m x * be b m i j) * d k l * Gam Ψ (bb i) (bb j) (bb k) (bb l) = ∑ b ∈ range 4, ∑ m ∈ range (no (b / 2)), am b m x * ∑ i ∈ range 9, ∑ j ∈ range 9, ∑ k ∈ range 9, ∑ l ∈ range 9, be b m i j * d k l * Gam Ψ (bb i) (bb j) (bb k) (bb l) -/ sum_calc
  have r : ∀ x d, GG Ψ bb d (CC x) = ∑ b ∈ range 4, ∑ m ∈ range (no (b / 2)), am b m x * GG Ψ bb d (be b m) := fun x d => by simp only [GG, CC]; /-> x : ℕ;  d : ℕ → ℕ → ℝ  ⊢ ∑ i ∈ range 9, ∑ j ∈ range 9, ∑ k ∈ range 9, ∑ l ∈ range 9, (d i j * ∑ b ∈ range 4, ∑ m ∈ range (no (b / 2)), am b m x * be b m k l) * Gam Ψ (bb i) (bb j) (bb k) (bb l) = ∑ b ∈ range 4, ∑ m ∈ range (no (b / 2)), am b m x * ∑ i ∈ range 9, ∑ j ∈ range 9, ∑ k ∈ range 9, ∑ l ∈ range 9, d i j * be b m k l * Gam Ψ (bb i) (bb j) (bb k) (bb l) -/ sum_calc
  have g : ∀ {b m c k}, b < 4 → m < no (b / 2) → c < 4 → k < no (c / 2) → GG Ψ bb (be b m) (be c k) = PB Ψ b m c k := fun hb hm hc hk => by
    --> b✝ m✝ c✝ k✝ : ℕ;  hb : b✝ < 4;  hm : m✝ < no (b✝ / 2);  hc : c✝ < 4;  hk : k✝ < no (c✝ / 2)
    --> ⊢ GG Ψ bb (be b✝ m✝) (be c✝ k✝) = PB Ψ b✝ m✝ c✝ k✝
    simp only [GG, mul_assoc, ← mul_sum, be_sum F hb hm, be_sum F hc hk]; rfl
  have z : ∀ {b c} m k, b % 2 ≠ c % 2 → PB Ψ b m c k = 0 := fun {b c} m k e => by
    --> b c m k : ℕ;  e : b % 2 ≠ c % 2  ⊢ PB Ψ b m c k = 0
    simp only [PB, Gm, Gam_swap Ψ (bb (pq (b / 2) m)) (bb (pp (b / 2) m)), sg]; split_ifs <;> first | omega | ring1
  simp only [st, l]; simp only [r]
  --> ⊢ ∑ x ∈ range (nE * 4), ∑ x_1 ∈ range (nE * 4), GT (fn x 0) (fn x_1 0) * (Numerics.ST 0 (fn x 1) (fn x_1 1) * ∑ x_2 ∈ range 4, ∑ x_3 ∈ range (no (x_2 / 2)), am x_2 x_3 x * ∑ b ∈ range 4, ∑ m ∈ range (no (b / 2)), am b m x_1 * GG Ψ bb (be x_2 x_3) (be b m)) ≤ pb Ψ no CostB
  rw [cost_eq _ _ fun b hb m hm c hc n hn => (em (b % 2 = c % 2)).imp (by simp only [mix, if_true]; omega) fun e => (g hb hm hc hn).trans (z _ _ e)]
  --> ⊢ ∑ b ∈ range 4, ∑ m ∈ range (no (b / 2)), ∑ c ∈ range 4, ∑ n ∈ range (no (c / 2)), Cost 0 b m c n * GG Ψ bb (be b m) (be c n) ≤ pb Ψ no CostB
  have n : ∀ b ∈ range 4, ∀ m ∈ range (no (b / 2)), b < 4 ∧ m < 25 := fun b hb m hm => by
    --> b : ℕ;  hb : b ∈ range 4;  m : ℕ;  hm : m ∈ range (no (b / 2))  ⊢ b < 4 ∧ m < 25
    rw [mem_range] at hb hm; have := (F.no_ (b / 2) (by omega)).2.1; /-> hb : b < 4;  hm : m < no (b / 2);  this : no (b / 2) ≤ 25 -/ omega
  have h := PB_pos Ψ _ _ (PSD.pull F.cost_ ((range 4).sigma fun b => range (no (b / 2))) (fun i => i.1 * 25 + i.2)
    fun i hi => by have := n _ (mem_sigma.1 hi).1 _ (mem_sigma.1 hi).2; omega) (fun i => i.1) fun i => i.2
  refine sub_nonneg.1 (h.trans_eq ?_)
  simp only [sum_sigma, pb, ← sum_sub_distrib]; refine sp0 fun b hb => sp0 fun m hm => ?_
  --> b : ℕ;  hb : b ∈ range 4;  m : ℕ;  hm : m ∈ range (no (b / 2))
  --> ⊢ ∑ x ∈ range 4, ∑ x_1 ∈ range (no (x / 2)), (Numerics.dl ((b * 25 + m) / 25) ((x * 25 + x_1) / 25) * CostB ((b * 25 + m) / 25) ((b * 25 + m) % 25) ((x * 25 + x_1) % 25) - Numerics.dl ((b * 25 + m) / 25 % 2) ((x * 25 + x_1) / 25 % 2) * Cost 0 ((b * 25 + m) / 25) ((b * 25 + m) % 25) ((x * 25 + x_1) / 25) ((x * 25 + x_1) % 25)) * PB Ψ b m x x_1 = ∑ l ∈ range (no (b / 2)), CostB b m l * PB Ψ b m b l - …
  have := n b hb m hm
  --> this : b < 4 ∧ m < 25
  rw [← sum_dl this.1 fun c => ∑ l ∈ range (no (c / 2)), CostB b m l * PB Ψ b m c l]; sum_join
  --> ⊢ … = ∑ x ∈ range 4, ∑ x_1 ∈ range (no (x / 2)), (dl b x * (CostB b m x_1 * PB Ψ b m x x_1) - Cost 0 b m x x_1 * GG Ψ bb (be b m) (be x x_1))
  refine sp0 fun c hc => sp0 fun k hk => ?_
  --> c : ℕ;  hc : c ∈ range 4;  k : ℕ;  hk : k ∈ range (no (c / 2))
  --> ⊢ (Numerics.dl ((b * 25 + m) / 25) ((c * 25 + k) / 25) * CostB ((b * 25 + m) / 25) ((b * 25 + m) % 25) ((c * 25 + k) % 25) - Numerics.dl ((b * 25 + m) / 25 % 2) ((c * 25 + k) / 25 % 2) * Cost 0 ((b * 25 + m) / 25) ((b * 25 + m) % 25) ((c * 25 + k) / 25) ((c * 25 + k) % 25)) * PB Ψ b m c k = dl b c * (CostB b m k * PB Ψ b m c k) - Cost 0 b m c k * GG Ψ bb (be b m) (be c k)
  have that := n c hc k hk
  --> that : c < 4 ∧ k < 25
  rw [g this.1 (mem_range.1 hm) that.1 (mem_range.1 hk), show (b * 25 + m) / 25 = b by omega, show (c * 25 + k) / 25 = c by omega, show (b * 25 + m) % 25 = m by omega, show (c * 25 + k) % 25 = k by omega, n_dl]
  --> ⊢ (dl b c * CostB b m k - dl (b % 2) (c % 2) * Cost 0 b m c k) * PB Ψ b m c k = … - Cost 0 b m c k * PB Ψ b m c k
  by_cases e : b % 2 = c % 2
  --> e : b % 2 = c % 2
  · rw [show dl (b % 2) (c % 2) = 1 from if_pos e]; /-> ⊢ (dl b c * CostB b m k - 1 * Cost 0 b m c k) * PB Ψ b m c k = … -/ ring
  --> e : ¬b % 2 = c % 2
  rw [z _ _ e]; /-> ⊢ … * 0 = dl b c * (CostB b m k * 0) - Cost 0 b m c k * 0 -/ ring

theorem hole_eq (h : ℕ → ℝ) : ∑ x ∈ range (nE * 4), ∑ y ∈ range (nE * 4), GT (fn x 0) (fn y 0) *
    (∑ i ∈ range 9, ∑ j ∈ range 9, omj (CC x) (CC y) i j * (h j * S (tO (fn x 1)) (tO (fn y 1)))) = ∑ j ∈ range 9, WH j * h j := by
  have st : ∀ a b, S (tO a) (tO b) = Numerics.ST 1 a b := fun a b => by simp only [Numerics.ST, SSA, one_ne_zero, if_false, tO, MM0]; /-> a b : ℕ  ⊢ (S (∑ p ∈ range 9, SA a p • bb p)) (∑ p ∈ range 9, SA b p • bb p) = ∑ x ∈ range 9, SA a x * ∑ x_1 ∈ range 9, SA b x_1 * (S (bb x)) (bb x_1) -/ sum_calc
  have l : ∀ j x d, ∑ i ∈ range 9, omj (CC x) d i j = ∑ b ∈ range 4, ∑ m ∈ range (no (b / 2)), am b m x * ∑ i ∈ range 9, omj (be b m) d i j := fun j x d => by
    --> j x : ℕ;  d : ℕ → ℕ → ℝ
    --> ⊢ ∑ i ∈ range 9, omj (CC x) d i j = ∑ b ∈ range 4, ∑ m ∈ range (no (b / 2)), am b m x * ∑ i ∈ range 9, omj (be b m) d i j
    simp only [omj, CC]; sum_calc
  have r : ∀ j x d, ∑ i ∈ range 9, omj d (CC x) i j = ∑ b ∈ range 4, ∑ m ∈ range (no (b / 2)), am b m x * ∑ i ∈ range 9, omj d (be b m) i j := fun j x d => by
    --> j x : ℕ;  d : ℕ → ℕ → ℝ
    --> ⊢ ∑ i ∈ range 9, omj d (CC x) i j = ∑ b ∈ range 4, ∑ m ∈ range (no (b / 2)), am b m x * ∑ i ∈ range 9, omj d (be b m) i j
    simp only [omj, CC]; sum_calc
  trans ∑ j ∈ range 9, (∑ x ∈ range (nE * 4), ∑ y ∈ range (nE * 4), GT (fn x 0) (fn y 0) * (Numerics.ST 1 (fn x 1) (fn y 1) * ∑ i ∈ range 9, omj (CC x) (CC y) i j)) * h j
  --> ⊢ … = ∑ j ∈ range 9, (∑ x ∈ range (nE * 4), ∑ y ∈ range (nE * 4), GT (fn x 0) (fn y 0) * (Numerics.ST 1 (fn x 1) (fn y 1) * ∑ i ∈ range 9, omj (CC x) (CC y) i j)) * h j
  · simp only [st]; /-> ⊢ ∑ x ∈ range (nE * 4), ∑ x_1 ∈ range (nE * 4), GT (fn x 0) (fn x_1 0) * ∑ x_2 ∈ range 9, ∑ x_3 ∈ range 9, omj (CC x) (CC x_1) x_2 x_3 * (h x_3 * Numerics.ST 1 (fn x 1) (fn x_1 1)) = … -/ sum_calc
  --> ⊢ ∑ j ∈ range 9, (∑ x ∈ range (nE * 4), ∑ y ∈ range (nE * 4), GT (fn x 0) (fn y 0) * (Numerics.ST 1 (fn x 1) (fn y 1) * ∑ i ∈ range 9, omj (CC x) (CC y) i j)) * h j = ∑ j ∈ range 9, WH j * h j
  simp only [l]; simp only [r]; refine sp0 fun j hj => ?_
  --> j : ℕ;  hj : j ∈ range 9
  --> ⊢ (∑ x ∈ range (nE * 4), ∑ x_1 ∈ range (nE * 4), GT (fn x 0) (fn x_1 0) * (Numerics.ST 1 (fn x 1) (fn x_1 1) * ∑ x_2 ∈ range 4, ∑ x_3 ∈ range (no (x_2 / 2)), am x_2 x_3 x * ∑ b ∈ range 4, ∑ m ∈ range (no (b / 2)), am b m x_1 * ∑ i ∈ range 9, omj (be x_2 x_3) (be b m) i j)) * h j = WH j * h j
  exact congrArg (· * h j) (cost_eq 1 (fun b m c n => OM b m c n j) fun b hb m hm c hc n hn =>
    ((F.om_ b hb m hm c hc n hn).2 j (mem_range.1 hj)).imp_left (by simp only [mix, one_ne_zero, if_false]; /-> b : ℕ;  hb : b < 4;  m : ℕ;  hm : m < no (b / 2);  c : ℕ;  hc : c < 4;  n : ℕ;  hn : n < no (c / 2)  ⊢ b / 2 = c / 2 → 2 * (b / 2) + c % 2 = c -/ omega))

omit F in
theorem GT_symm (a b) : GT a b = GT b a := by unfold GT G0T; /-> ⊢ ((if b ≤ a then G0L a b else G0L b a) / eps2 + if b ≤ a then GYL a b else GYL b a) = (if a ≤ b then G0L b a else G0L a b) / eps2 + if a ≤ b then GYL b a else GYL a b -/ split_ifs with h k <;> first | omega | rfl | rw [le_antisymm h k]
theorem by_second (f : ℕ → ℕ → ℝ) : ∑ x ∈ range (nE * 4), f x (fn x 1) = ∑ a ∈ range nT, ∑ k ∈ range (tdeg a), f (tadj a k) a := by
  rw [cover (fun x h => (F.tcov_ x h).2) fun a ha k hk => (F.tadj_ a ha k hk).1]
  --> ⊢ ∑ a ∈ range nT, ∑ k ∈ range (tdeg a), f (tadj a k) (fn (tadj a k) 1) = …
  exact sp0 fun a ha => sp0 fun k hk => by rw [(F.tadj_ a (mem_range.1 ha) k (mem_range.1 hk)).2]

theorem sw_le : ∑ x ∈ range (nE * 4), ∑ y ∈ range (nE * 4), GT (fn x 0) (fn y 0) *
    (∑ i ∈ range 9, ∑ j ∈ range 9, omj (CC x) (CC y) i j * gam Ψ (tV (fn x 1)) (tV (fn y 1))) ≤ ∑ a ∈ range nT, ∑ b ∈ range nT, SW a b * gam Ψ (tV a) (tV b) := by
  have e : ∀ x y, sw1 x y = GT (fn x 0) (fn y 0) * ∑ i ∈ range 9, ∑ j ∈ range 9, omj (CC x) (CC y) i j := fun x y => by
    --> x y : ℕ  ⊢ sw1 x y = GT (fn x 0) (fn y 0) * ∑ i ∈ range 9, ∑ j ∈ range 9, omj (CC x) (CC y) i j
    have l : ∀ d, ∑ i ∈ range 9, ∑ j ∈ range 9, omj (CC x) d i j = ∑ b ∈ range 4, ∑ m ∈ range (no (b / 2)), am b m x * ∑ i ∈ range 9, ∑ j ∈ range 9, omj (be b m) d i j := fun d => by
      --> d : ℕ → ℕ → ℝ
      --> ⊢ ∑ i ∈ range 9, ∑ j ∈ range 9, omj (CC x) d i j = ∑ b ∈ range 4, ∑ m ∈ range (no (b / 2)), am b m x * ∑ i ∈ range 9, ∑ j ∈ range 9, omj (be b m) d i j
      simp only [omj, CC]; sum_calc
    have r : ∀ b m, ∑ i ∈ range 9, ∑ j ∈ range 9, omj (be b m) (CC y) i j = ∑ c ∈ range 4, ∑ n ∈ range (no (c / 2)), (∑ j ∈ range 9, OM b m c n j) * am c n y := fun b m => by
      --> b m : ℕ
      --> ⊢ ∑ i ∈ range 9, ∑ j ∈ range 9, omj (be b m) (CC y) i j = ∑ c ∈ range 4, ∑ n ∈ range (no (c / 2)), (∑ j ∈ range 9, OM b m c n j) * am c n y
      simp only [omj, CC, OM]; sum_calc
    rw [sw1, l]; refine congrArg _ (sp0 fun b hb => ?_)
    --> b : ℕ;  hb : b ∈ range 4
    --> ⊢ CH b (x % 4) (y % 4) * OW (x / 4) (y / 4) b = ∑ m ∈ range (no (b / 2)), am b m x * ∑ i ∈ range 9, ∑ j ∈ range 9, omj (be b m) (CC y) i j
    rw [OW, mul_sum]; refine sp0 fun m hm => ?_
    --> m : ℕ;  hm : m ∈ range (no (b / 2))  ⊢ CH b (x % 4) (y % 4) * (TCW (y / 4) b m * tc b m (x / 4)) = …
    rw [mem_range] at hb hm
    --> hb : b < 4;  hm : m < no (b / 2)
    rw [r, sp0 fun c hc => sp0 fun n hn => by rw [(F.om_ b hb m hm c (mem_range.1 hc) n (mem_range.1 hn)).1]]
    --> ⊢ … = am b m x * ∑ a ∈ range 4, ∑ a_1 ∈ range (no (a / 2)), Numerics.dl b a * (Numerics.dl m a_1 * OMD b m) * am a a_1 y
    simp only [n_dl, mul_assoc, ← mul_sum, sum_dl hb, sum_dl hm, CH, TCW, am]; /-> ⊢ chi b (x % 4) * (chi b (y % 4) * (OMD b m * (tc b m (y / 4) * tc b m (x / 4)))) = chi b (x % 4) * (tc b m (x / 4) * (OMD b m * (chi b (y % 4) * tc b m (y / 4)))) -/ ring
  have s : ∀ x y, sw1 x y = sw1 y x := fun x y => by rw [e, e, GT_symm]; simp only [omj]; /-> x y : ℕ  ⊢ GT (fn y 0) (fn x 0) * ∑ i ∈ range 9, ∑ j ∈ range 9, (12 * (CC x i j * CC y i j) + 9 * (CC x j i * CC y j i) + 36 * ((CC x i j - CC x j i) * (CC y i j - CC y j i))) = GT (fn y 0) (fn x 0) * ∑ i ∈ range 9, ∑ j ∈ range 9, (12 * (CC y i j * CC x i j) + 9 * (CC y j i * CC x j i) + 36 * ((CC y i j - CC y j i) * (CC x i j - CC x j i))) -/ sum_calc
  have w : ∀ a b, SW a b = ∑ k ∈ range (tdeg a), ∑ l ∈ range (tdeg b), sw1 (tadj a k) (tadj b l) + dl a b / 1000000 := fun a b => by
    --> a b : ℕ
    --> ⊢ SW a b = ∑ k ∈ range (tdeg a), ∑ l ∈ range (tdeg b), sw1 (tadj a k) (tadj b l) + dl a b / 1000000
    unfold SW SWL; split_ifs; /-> h✝ : b ≤ a  ⊢ … + Numerics.dl a b / 1000000 = ∑ k ∈ range (tdeg a), ∑ l ∈ range (tdeg b), sw1 (tadj a k) (tadj b l) + dl a b / 1000000 -/ · rfl
    --> h✝¹ : ¬b ≤ a;  h✝ : a ≤ b
    --> ⊢ ∑ k ∈ range (tdeg b), ∑ l ∈ range (tdeg a), sw1 (tadj b k) (tadj a l) + Numerics.dl a b / 1000000 = …
    · rw [sum_comm]; /-> ⊢ ∑ y ∈ range (tdeg a), ∑ x ∈ range (tdeg b), sw1 (tadj b x) (tadj a y) + Numerics.dl a b / 1000000 = … -/ simp only [s (tadj b _), n_dl]
    --> h✝¹ : ¬b ≤ a;  h✝ : ¬a ≤ b  ⊢ 0 + Numerics.dl a b / 1000000 = …
    · omega
  simp only [← sum_mul, ← mul_assoc, ← e]
  --> ⊢ ∑ x ∈ range (nE * 4), ∑ x_1 ∈ range (nE * 4), sw1 x x_1 * ((gam Ψ) (tV (fn x 1))) (tV (fn x_1 1)) ≤ …
  simp only [fun x => by_second F fun y b => sw1 x y * gam Ψ (tV (fn x 1)) (tV b)]
  --> ⊢ ∑ x ∈ range (nE * 4), ∑ a ∈ range nT, ∑ k ∈ range (tdeg a), sw1 x (tadj a k) * ((gam Ψ) (tV (fn x 1))) (tV a) ≤ …
  rw [by_second F fun x a => ∑ b ∈ range nT, ∑ l ∈ range (tdeg b), sw1 x (tadj b l) * gam Ψ (tV a) (tV b)]
  --> ⊢ ∑ a ∈ range nT, ∑ k ∈ range (tdeg a), ∑ b ∈ range nT, ∑ l ∈ range (tdeg b), sw1 (tadj a k) (tadj b l) * ((gam Ψ) (tV a)) (tV b) ≤ …
  refine sum_le_sum fun a _ => ?_
  --> a : ℕ;  x✝ : a ∈ range nT
  --> ⊢ ∑ k ∈ range (tdeg a), ∑ b ∈ range nT, ∑ l ∈ range (tdeg b), sw1 (tadj a k) (tadj b l) * ((gam Ψ) (tV a)) (tV b) ≤ ∑ b ∈ range nT, SW a b * ((gam Ψ) (tV a)) (tV b)
  rw [sum_comm]; refine sum_le_sum fun b _ => ?_
  --> b : ℕ;  x✝ : b ∈ range nT
  --> ⊢ ∑ x ∈ range (tdeg a), ∑ l ∈ range (tdeg b), sw1 (tadj a x) (tadj b l) * ((gam Ψ) (tV a)) (tV b) ≤ SW a b * ((gam Ψ) (tV a)) (tV b)
  simp only [← sum_mul, w, add_mul, le_add_iff_nonneg_right, dl]; split_ifs with h
  --> h : a = b  ⊢ 0 ≤ 1 / 1000000 * ((gam Ψ) (tV a)) (tV b)
  · rw [h]; /-> ⊢ 0 ≤ 1 / 1000000 * ((gam Ψ) (tV b)) (tV b) -/ linarith [(gamP Ψ).nn (tV b)]
  --> h : ¬a = b  ⊢ 0 ≤ 0 / 1000000 * ((gam Ψ) (tV a)) (tV b)
  · simp

omit F in
theorem NU_eq (x i) : nu' bb S (CC x) (tO (fn x 1)) i = NU i x := sp0 fun j _ => congrArg _ (by
  --> ⊢ (S (tO (fn x 1))) (bb j) = SSA 1 (fn x 1) j
  rw [SP.symm]; simp only [SSA, one_ne_zero, if_false, tO, MM0]; /-> ⊢ (S (bb j)) (∑ p ∈ range 9, SA (fn x 1) p • bb p) = ∑ x_1 ∈ range 9, SA (fn x 1) x_1 * (S (bb j)) (bb x_1) -/ lin)
theorem xc_eq (t : ℕ → SF) : 2 * ∑ x ∈ range (nE * 4), ∑ y ∈ range (nE * 4), GT (fn x 0) (fn y 0) * ∑ i ∈ range 9, nu' bb (gam Ψ) (CC x) (t (fn x 1)) i * NU i y =
    ∑ j ∈ range 9, ∑ a ∈ range nT, XC j a * gam Ψ (bb j) (t a) := by
  refine Eq.trans ?_ ((by_second F fun x a => ∑ j ∈ range 9, ∑ i ∈ range 9, 2 * AN i x * (2 * CC x i j - CC x j i) * gam Ψ (bb j) (t a)).trans ?_)
  --> ⊢ … = ∑ x ∈ range (nE * 4), ∑ j ∈ range 9, ∑ i ∈ range 9, 2 * AN i x * (2 * CC x i j - CC x j i) * ((gam Ψ) (bb j)) (t (fn x 1))
  · simp only [nu', AN, (gamP Ψ).symm (t _)]; /-> ⊢ 2 * ∑ x ∈ range (nE * 4), ∑ x_1 ∈ range (nE * 4), GT (fn x 0) (fn x_1 0) * ∑ x_2 ∈ range 9, (∑ x_3 ∈ range 9, (2 * CC x x_2 x_3 - CC x x_3 x_2) * ((gam Ψ) (bb x_3)) (t (fn x 1))) * NU x_2 x_1 = ∑ x ∈ range (nE * 4), ∑ j ∈ range 9, ∑ i ∈ range 9, (2 * ∑ x_1 ∈ range (nE * 4), GT (fn x 0) (fn x_1 0) * NU i x_1) * (2 * CC x i j - CC x j i) * ((gam Ψ) (bb j)) (t (fn x 1)) -/ sum_calc
  --> ⊢ ∑ a ∈ range nT, ∑ k ∈ range (tdeg a), ∑ j ∈ range 9, ∑ i ∈ range 9, 2 * AN i (tadj a k) * (2 * CC (tadj a k) i j - CC (tadj a k) j i) * ((gam Ψ) (bb j)) (t a) = …
  · symm; rw [sum_comm]; simp only [XC]; /-> ⊢ ∑ y ∈ range nT, ∑ x ∈ range 9, (∑ k ∈ range (tdeg y), ∑ i ∈ range 9, 2 * AN i (tadj y k) * (2 * CC (tadj y k) i x - CC (tadj y k) x i)) * ((gam Ψ) (bb x)) (t y) = … -/ sum_calc

def th (x : ℕ) (σ : Bool) : H 17 := TH Ψ bb (fun i j => CC x i j • (tV (fn x 1) + tO (fn x 1))) σ
theorem theta_le (hG : PSD nT GT) : ∑ x ∈ range (nE * 4), ∑ y ∈ range (nE * 4), GT (fn x 0) (fn y 0) * ∑ σ, ip (th Ψ x σ) (th Ψ y σ) ≤
    pb Ψ no CostB + (3 / 2 * ∑ a ∈ range nT, ∑ b ∈ range nT, SW a b * gam Ψ (tV a) (tV b) + ∑ j ∈ range 9, ∑ a ∈ range nT, XC j a * gam Ψ (bb j) (tV a))
    + gm Ψ hM - gm Ψ heff - econst * ip Ψ Ψ := by
  refine (T2 Ψ bb ((bb_sub F).mono (F.sizes_.1.trans F.sizes_.2.1)) _ _ (hG.pull _ (fn · 0) fun x h => (F.tcov_ x (mem_range.1 h)).1)
    CC (fun x => tV (fn x 1)) fun x => tO (fn x 1)).trans ?_
  have a := xc_eq Ψ F fun a => tV a + tO a
  --> a : 2 * ∑ x ∈ range (nE * 4), ∑ y ∈ range (nE * 4), GT (fn x 0) (fn y 0) * ∑ i ∈ range 9, nu' bb (gam Ψ) (CC x) (tV (fn x 1) + tO (fn x 1)) i * NU i y = ∑ j ∈ range 9, ∑ a ∈ range nT, XC j a * ((gam Ψ) (bb j)) (tV a + tO a)
  --> ⊢ (long)
  have b : ∑ x ∈ range (nE * 4), ∑ y ∈ range (nE * 4), GT (fn x 0) (fn y 0) * ∑ i ∈ range 9, NU i x * nu' bb (gam Ψ) (CC y) (tV (fn y 1) + tO (fn y 1)) i =
      ∑ x ∈ range (nE * 4), ∑ y ∈ range (nE * 4), GT (fn x 0) (fn y 0) * ∑ i ∈ range 9, nu' bb (gam Ψ) (CC x) (tV (fn x 1) + tO (fn x 1)) i * NU i y :=
    sp1 fun x _ => sp0 fun y _ => by rw [GT_symm]; /-> x : ℕ;  x✝¹ : x ∈ range (nE * 4);  y : ℕ;  x✝ : y ∈ range (nE * 4)  ⊢ GT (fn x 0) (fn y 0) * ∑ i ∈ range 9, NU i y * nu' bb (gam Ψ) (CC x) (tV (fn x 1) + tO (fn x 1)) i = GT (fn x 0) (fn y 0) * ∑ i ∈ range 9, nu' bb (gam Ψ) (CC x) (tV (fn x 1) + tO (fn x 1)) i * NU i y -/ simp only [mul_comm (NU _ _)]
  have c : ∑ x ∈ range (nE * 4), ∑ y ∈ range (nE * 4), GT (fn x 0) (fn y 0) * ∑ i ∈ range 9, NU i x * NU i y = nuSq := by simp only [nuSq, AN]; /-> ⊢ … = ∑ i ∈ range 9, ∑ y ∈ range (nE * 4), NU i y * ∑ x ∈ range (nE * 4), GT (fn y 0) (fn x 0) * NU i x -/ sum_calc
  have d : gm Ψ heff = gm Ψ hM + (3 * ∑ j ∈ range 9, WH j * gam Ψ (bb j) (bb j) - ∑ j ∈ range 9, ∑ a ∈ range nT, XC j a * gam Ψ (bb j) (tO a)) := by
    simp only [gm, heff, add_mul, sum_add_distrib]; congr 1
    --> ⊢ ∑ x ∈ range nK, ∑ x_1 ∈ range nK, (if x < 9 ∧ x_1 < 9 then 3 * Numerics.dl x x_1 * WH x - ∑ a ∈ range nT, XC x a * SA a x_1 else 0) * ((gam Ψ) (bb x)) (bb x_1) = … - …
    have := qf_cut F.sizes_.1 F.sizes_.1 (fun p q => (3 * dl p q * WH p - ∑ a ∈ range nT, XC p a * SA a q) * gam Ψ (bb p) (bb q)) 1 1
    --> this : qf nK (fun i j => if i < 9 ∧ j < 9 then (3 * dl i j * WH i - ∑ a ∈ range nT, XC i a * SA a j) * ((gam Ψ) (bb i)) (bb j) else 0) 1 1 = qr 9 9 (fun p q => (3 * dl p q * WH p - ∑ a ∈ range nT, XC p a * SA a q) * ((gam Ψ) (bb p)) (bb q)) 1 1
    simp only [qf, qr, Pi.one_apply, one_mul, mul_one] at this
    --> this : (∑ x ∈ range nK, ∑ x_1 ∈ range nK, if x < 9 ∧ x_1 < 9 then (3 * dl x x_1 * WH x - ∑ a ∈ range nT, XC x a * SA a x_1) * ((gam Ψ) (bb x)) (bb x_1) else 0) = ∑ x ∈ range 9, ∑ x_1 ∈ range 9, (3 * dl x x_1 * WH x - ∑ a ∈ range nT, XC x a * SA a x_1) * ((gam Ψ) (bb x)) (bb x_1)
    simp only [ite_mul, zero_mul, n_dl]; rw [this, ← sum_dl2 9 fun p q => WH p * gam Ψ (bb p) (bb q)]
    --> ⊢ ∑ x ∈ range 9, ∑ x_1 ∈ range 9, (3 * dl x x_1 * WH x - ∑ a ∈ range nT, XC x a * SA a x_1) * ((gam Ψ) (bb x)) (bb x_1) = 3 * ∑ i ∈ range 9, ∑ j ∈ range 9, dl i j * (WH i * ((gam Ψ) (bb i)) (bb j)) - …
    simp only [sub_mul, sum_sub_distrib, tO]; /-> ⊢ ∑ x ∈ range 9, ∑ x_1 ∈ range 9, 3 * dl x x_1 * WH x * ((gam Ψ) (bb x)) (bb x_1) - ∑ x ∈ range 9, ∑ x_1 ∈ range 9, (∑ a ∈ range nT, XC x a * SA a x_1) * ((gam Ψ) (bb x)) (bb x_1) = … - ∑ j ∈ range 9, ∑ a ∈ range nT, XC j a * ((gam Ψ) (bb j)) (∑ p ∈ range 9, SA a p • bb p) -/ refine congrArg₂ _ ?_ ?_ <;> sum_calc
  have e : ∑ j ∈ range 9, WH j * hol Ψ (bb j) (bb j) = 2 * (∑ j ∈ range 9, WH j * MM 0 j j) * ip Ψ Ψ - ∑ j ∈ range 9, WH j * gam Ψ (bb j) (bb j) := by
    simp only [hol_eq, MM0]; /-> ⊢ ∑ j ∈ range 9, WH j * (2 * (ip Ψ) Ψ * (S (bb j)) (bb j) - ((gam Ψ) (bb j)) (bb j)) = (2 * ∑ x ∈ range 9, WH x * (S (bb x)) (bb x)) * (ip Ψ) Ψ - … -/ sum_calc
  conv_rhs at a => simp only [map_add, mul_add, sum_add_distrib]
  --> a : … = ∑ x ∈ range 9, ∑ x_1 ∈ range nT, XC x x_1 * ((gam Ψ) (bb x)) (tV x_1) + ∑ x ∈ range 9, ∑ x_1 ∈ range nT, XC x x_1 * ((gam Ψ) (bb x)) (tO x_1)
  --> ⊢ (long)
  simp only [NU_eq, mul_add (GT _ _), mul_sub (GT _ _), sum_add_distrib, sum_sub_distrib, mul_left_comm (GT _ _) (3 / 2), mul_left_comm (GT _ _) 3,
    mul_left_comm (GT _ _) (2 * ip Ψ Ψ), ← mul_sum (range (nE * 4))]
  rw [b, c, hole_eq F, e, d, econst]; linarith only [a, cost_le Ψ F, sw_le Ψ F]
end HP
end

noncomputable section
namespace HP
open MeasureTheory Finset Real
open Numerics hiding dl ov md k1 me ce

/-- The average over the other electrons' coordinates. -/
structure Ex {ι : Type} [Fintype ι] {n : ℕ} (f : ι → (Fin n → Y) → ℝ) (v : ℝ) : Prop where
  h : HasI (fun r => ∑ σ, f σ r) (n.factorial * v)
section
variable {ι : Type} [Fintype ι] {n : ℕ} {f g : ι → (Fin n → Y) → ℝ} {a b : ℝ}
theorem Ex.add (h : Ex f a) (k : Ex g b) : Ex (fun σ r => f σ r + g σ r) (a + b) := ⟨(h.1.add k.1).cg (fun _ => sum_add_distrib.symm) (by ring)⟩
theorem Ex.sub (h : Ex f a) (k : Ex g b) : Ex (fun σ r => f σ r - g σ r) (a - b) := ⟨(h.1.sub k.1).cg (fun _ => (sum_sub_distrib ..).symm) (by ring)⟩
theorem Ex.mul (c : ℝ) (h : Ex f a) : Ex (fun σ r => c * f σ r) (c * a) := ⟨(h.1.mul c).cg (fun _ => mul_sum ..) (by ring)⟩
theorem Ex.sum (m : ℕ) {f : ℕ → ι → (Fin n → Y) → ℝ} {a : ℕ → ℝ} (h : ∀ i, Ex (f i) (a i)) : Ex (fun σ r => ∑ i ∈ range m, f i σ r) (∑ i ∈ range m, a i) :=
  ⟨(HasI.sum (range m) fun i => (h i).1).cg (fun _ => sum_comm) (mul_sum ..).symm⟩
theorem Ex.le (h : Ex f a) (k : Ex g b) (l : ∀ σ r, f σ r ≤ g σ r) : a ≤ b :=
  le_of_mul_le_mul_left (h.1.le k.1 fun r => sum_le_sum fun σ _ => l σ r) (by positivity)
theorem Ex.cg (h : Ex f a) (e : ∀ σ r, f σ r = g σ r) : Ex g a := funext₂ e ▸ h
theorem Ex.qr (p q : ℕ) (A : ℕ → ℕ → ℝ) {u v : ℕ → ι → (Fin n → Y) → ℝ} {a : ℕ → ℕ → ℝ} (h : ∀ i j, Ex (fun σ r => u i σ r * v j σ r) (a i j)) :
    Ex (fun σ r => qr p q A (fun i => u i σ r) fun j => v j σ r) (∑ i ∈ range p, ∑ j ∈ range q, A i j * a i j) :=
  (Ex.sum p fun i => Ex.sum q fun j => (h i j).mul (A i j)).cg fun _ _ => by unfold HP.qr; /-> ⊢ ∑ i ∈ range p, ∑ i_1 ∈ range q, A i i_1 * (u i x✝¹ x✝ * v i_1 x✝¹ x✝) = ∑ i ∈ range p, ∑ j ∈ range q, (fun i => u i x✝¹ x✝) i * A i j * (fun j => v j x✝¹ x✝) j -/ sum_swap
theorem Ex.ip (u v : ι → H n) : Ex (fun σ r => ev r (u σ) * ev r (v σ)) (∑ σ, ip (u σ) (v σ)) :=
  ⟨(HasI.sum univ fun σ => ip_has (u σ) (v σ)).cg (fun _ => rfl) (mul_sum ..).symm⟩
end

theorem yy_anti (m p q) : yy m p q = -yy m q p := by
  rw [yy, yy, show par q p = par p q by rw [par, par, add_comm]]; /-> ⊢ (if par p q = m / nM then YA p q (m % nM) else 0) = -if par p q = m / nM then YA q p (m % nM) else 0 -/ split_ifs <;> simp [YA]

variable (F : Facts) {ε e1 e2 e3 : ℝ} {Ψ : H 18} (st : State (V1 ε) V2 V3 Ψ e1 e2 e3)
include F
theorem GT_psd : PSD nT GT := fun x => by simpa [qr, qf] using onebody F 0 x

include st
theorem lift1 (hε : 0 < ε) (θ : ℕ → Bool → H 17) : gm Ψ hM + (-2 * ∑ x ∈ range (nE * 4), ∑ σ, ip (θ x σ) (an σ (qq (fn x 0)) Ψ)
    - ∑ x ∈ range (nE * 4), ∑ y ∈ range (nE * 4), GT (fn x 0) (fn y 0) * ∑ σ, ip (θ x σ) (θ y σ))
    + (3 / 2 * ∑ a ∈ range nT, ∑ b ∈ range nT, SW a b * gam Ψ (tV a) (tV b) + ∑ j ∈ range 9, ∑ a ∈ range nT, XC j a * gam Ψ (bb j) (tV a))
    ≤ e1 + ∑ q ∈ range nK, gam Ψ (bb q) (rr q) := by
  have g : ∀ f g, Ex (fun σ r => ev r (an σ f Ψ) * ev r (an σ g Ψ)) (gam Ψ f g) := fun f g => gam_def Ψ f g ▸ Ex.ip _ _
  have L := ((Ex.qr nK nK hM fun i j => g (bb i) (bb j)).add (((Ex.sum (nE * 4) fun x => Ex.ip (θ x) fun σ => an σ (qq (fn x 0)) Ψ).mul (-2)).sub
    (Ex.qr (nE * 4) (nE * 4) (fun x y => GT (fn x 0) (fn y 0)) fun x y => Ex.ip (θ x) (θ y)))).add
    (((Ex.qr nT nT SW fun i j => g (tV i) (tV j)).mul (3 / 2)).add (Ex.qr 9 nT XC fun i j => g (bb i) (tV j)))
  refine L.le ((Ex.mk st.h1).add (Ex.sum nK fun q => g (bb q) (rr q))) fun σ r => ?_
  --> σ : Bool;  r : Fin 17 → Y  ⊢ (long)
  obtain ⟨ψ, e⟩ := st.s1 σ r
  --> ψ : SF;  e : sl1 Ψ σ r = ⇑ψ  ⊢ (long)
  have a : ∀ f, ev r (an σ f Ψ) = S f ψ := fun f => by rw [ev_an', S_def, ← e]; /-> f : SF  ⊢ ∫ (x : Space), f x * (ev (cs (x, σ) r)) Ψ = ∫ (x : Space), f x * sl1 Ψ σ r x -/ rfl
  have p : ∀ v : ℕ → ℝ, ∑ a ∈ range nT, (∑ x ∈ range (nE * 4), dl (fn x 0) a * -ev r (θ x σ)) * v a = -∑ x ∈ range (nE * 4), ev r (θ x σ) * v (fn x 0) := fun v => by
    --> v : ℕ → ℝ
    --> ⊢ ∑ a ∈ range nT, (∑ x ∈ range (nE * 4), dl (fn x 0) a * -(ev r) (θ x σ)) * v a = -∑ x ∈ range (nE * 4), (ev r) (θ x σ) * v (fn x 0)
    simp only [sum_mul, ← sum_neg_distrib, mul_assoc]
    --> ⊢ ∑ x ∈ range nT, ∑ x_1 ∈ range (nE * 4), dl (fn x_1 0) x * (-(ev r) (θ x_1 σ) * v x) = ∑ x ∈ range (nE * 4), -((ev r) (θ x σ) * v (fn x 0))
    exact sp1 fun x h => by rw [sum_dl (F.tcov_ x (mem_range.1 h)).1, neg_mul]
  have h := onebody F ψ fun a => ∑ x ∈ range (nE * 4), dl (fn x 0) a * -ev r (θ x σ)
  have q : ∀ n A (x : ℕ → ℝ), qr n n A x x = ∑ i ∈ range n, x i * ∑ j ∈ range n, x j * A i j := fun n A x => by unfold qr; /-> n : ℕ;  A : ℕ → ℕ → ℝ;  x : ℕ → ℝ  ⊢ ∑ i ∈ range n, ∑ j ∈ range n, x i * A i j * x j = ∑ i ∈ range n, x i * ∑ j ∈ range n, x j * A i j -/ sum_calc
  rw [show qf nT = qr nT nT from rfl, q nT GT] at h; simp only [p, mul_neg _ (∑ _ ∈ _, _), sum_neg_distrib] at h
  simp only [a, e]; rw [q (nE * 4)]; linarith [V1_low hε ψ]

theorem lift2 : pb Ψ np Veff + 2 * pb Ψ no CostB + 2 * ∑ x ∈ range (nE * 4), ∑ i ∈ range 9, ∑ j ∈ range 9,
    CC x i j * (Gam Ψ (bb i) (bb j) (gl (fn x 0)) (gl (fn x 1)) - Gam Ψ (bb i) (bb j) (pj (fn x 0)) (pj (fn x 1))) ≤ e2 := by
  obtain ⟨Φ, hΦ⟩ : ∃ Φ : Bool × Bool → (Fin 16 → Y) → P2, ∀ σ r p, at2 p (Φ σ r) = sl2 Ψ σ.1 σ.2 r p :=
    ⟨fun σ r => P2.mk _ (st.s2 σ.1 σ.2 r), fun _ _ _ => at2_mk ..⟩
  have a : ∀ σ r f g, S2 (Φ σ r) (tens f g) = ev r (an σ.2 g (an σ.1 f Ψ)) := fun σ r f g => by
    --> σ : Bool × Bool;  r : Fin 16 → Y;  f g : SF
    --> ⊢ (S2 (Φ σ r)) ((tens f) g) = (ev r) (((an σ.2) g) (((an σ.1) f) Ψ))
    have h := wB_has (.const 1) (Φ σ r) (tens f g)
    --> h : HasI (fun p => 1 * ((at2 p) (Φ σ r) * (at2 p) ((tens f) g))) (((wB ⋯) (Φ σ r)) ((tens f) g))
    refine h.2.symm.trans ((integral_prod_symm _ h.1).trans ?_)
    --> ⊢ ∫ (y : Space) (x : Space), 1 * ((at2 (x, y)) (Φ σ r) * (at2 (x, y)) ((tens f) g)) = …
    simp only [ev_an', hΦ, at2_tens, sl2, ← integral_const_mul]; congr 1; funext y; congr 1; funext x; /-> y x : Space  ⊢ 1 * ((ev (cs (x, σ.1) (cs (y, σ.2) r))) Ψ * (f x * g y)) = g y * (f x * (ev (cs (x, σ.1) (cs (y, σ.2) r))) Ψ) -/ ring
  have g : ∀ f g h k, Ex (fun σ r => S2 (Φ σ r) (tens f g) * S2 (Φ σ r) (tens h k)) (Gam Ψ f g h k) := fun f g h k => by
    --> f g h k : SF  ⊢ Ex (fun σ r => (S2 (Φ σ r)) ((tens f) g) * (S2 (Φ σ r)) ((tens h) k)) (Gam Ψ f g h k)
    simp only [a]; rw [Gam, ← Fintype.sum_prod_type']; /-> ⊢ Ex (fun σ r => (ev r) (((an σ.2) g) (((an σ.1) f) Ψ)) * (ev r) (((an σ.2) k) (((an σ.1) h) Ψ))) (∑ x, (ip (((an x.2) g) (((an x.1) f) Ψ))) (((an x.2) k) (((an x.1) h) Ψ))) -/ exact Ex.ip _ _
  have e : ∀ b k l, Ex (fun σ r => S2 (Φ σ r) (Eb b k) * S2 (Φ σ r) (Eb b l)) (PB Ψ b k b l) := fun b k l => by
    --> b k l : ℕ  ⊢ Ex (fun σ r => (S2 (Φ σ r)) (Eb b k) * (S2 (Φ σ r)) (Eb b l)) (PB Ψ b k b l)
    unfold PB Gm
    --> ⊢ Ex … (Gam Ψ (bb (pp (b / 2) k)) (bb (pq (b / 2) k)) (bb (pp (b / 2) l)) (bb (pq (b / 2) l)) + sg b * Gam Ψ (bb (pp (b / 2) k)) (bb (pq (b / 2) k)) (bb (pq (b / 2) l)) (bb (pp (b / 2) l)) + sg b * (Gam Ψ (bb (pq (b / 2) k)) (bb (pp (b / 2) k)) (bb (pp (b / 2) l)) (bb (pq (b / 2) l)) + sg b * Gam Ψ (bb (pq (b / 2) k)) (bb (pp (b / 2) k)) (bb (pq (b / 2) l)) (bb (pp (b / 2) l))))
    exact (((g ..).add ((g ..).mul _)).add (((g ..).add ((g ..).mul _)).mul _)).cg fun σ r => by simp only [Eb]; addl; /-> σ : Bool × Bool;  r : Fin 16 → Y  ⊢ (long) -/ ring
  have L := (Ex.sum 4 fun b => (Ex.qr (np (b / 2)) (np (b / 2)) (Veff b) (e b)).add ((Ex.qr (no (b / 2)) (no (b / 2)) (CostB b) (e b)).mul 2)).add
    ((Ex.sum (nE * 4) fun x => Ex.sum 9 fun i => Ex.sum 9 fun j =>
      ((g (bb i) (bb j) (gl (fn x 0)) (gl (fn x 1))).sub (g (bb i) (bb j) (pj (fn x 0)) (pj (fn x 1)))).mul (CC x i j)).mul 2)
  have R : Ex (fun σ r => ∫ p, (Rw p)⁻¹ * at2 p (Φ σ r) ^ 2) e2 := ⟨st.h2.cg (fun r => by simp only [Fintype.sum_prod_type, hΦ, V2, Rw]) rfl⟩
  have := L.le R fun σ r => twobody F (Φ σ r)
  --> this : ∑ i ∈ range 4, (∑ i_1 ∈ range (np (i / 2)), ∑ j ∈ range (np (i / 2)), Veff i i_1 j * PB Ψ i i_1 i j + 2 * ∑ i_1 ∈ range (no (i / 2)), ∑ j ∈ range (no (i / 2)), CostB i i_1 j * PB Ψ i i_1 i j) + 2 * ∑ i ∈ range (nE * 4), ∑ i_1 ∈ range 9, ∑ i_2 ∈ range 9, CC i i_1 i_2 * (Gam Ψ (bb i_1) (bb i_2) (gl (fn i 0)) (gl (fn i 1)) - Gam Ψ (bb i_1) (bb i_2) (pj (fn i 0)) (pj (fn i 1))) ≤ e2
  rwa [sum_add_distrib, ← mul_sum] at this

omit F st in
theorem couple : ∑ x ∈ range (nE * 4), ∑ i ∈ range 9, ∑ j ∈ range 9,
    CC x i j * (Gam Ψ (bb i) (bb j) (gl (fn x 0)) (gl (fn x 1)) - Gam Ψ (bb i) (bb j) (pj (fn x 0)) (pj (fn x 1))) =
    2 * ∑ x ∈ range (nE * 4), ∑ σ, ip (th Ψ x σ) (an σ (qq (fn x 0)) Ψ) := by
  have a : ∀ x, ∑ σ, ip (th Ψ x σ) (an σ (qq (fn x 0)) Ψ) = ∑ i ∈ range 9, ∑ j ∈ range 9, CC x i j * Gam Ψ (bb i) (bb j) (qq (fn x 0)) (tV (fn x 1) + tO (fn x 1)) := fun x => by
    --> x : ℕ
    --> ⊢ … = ∑ i ∈ range 9, ∑ j ∈ range 9, CC x i j * Gam Ψ (bb i) (bb j) (qq (fn x 0)) (tV (fn x 1) + tO (fn x 1))
    simp only [th, TH, Gam]; lin; simp only [cr_adj]; /-> ⊢ ∑ x_1, ∑ x_2, ∑ x_3 ∈ range 9, ∑ x_4 ∈ range 9, CC x x_3 x_4 * (ip (((an x_2) (bb x_4)) (((an x_1) (bb x_3)) Ψ))) (((an x_2) (tV (fn x 1) + tO (fn x 1))) (((an x_1) (qq (fn x 0))) Ψ)) = ∑ x_1 ∈ range 9, ∑ x_2 ∈ range 9, ∑ x_3, ∑ i, CC x x_1 x_2 * (ip (((an i) (bb x_2)) (((an x_3) (bb x_1)) Ψ))) (((an i) (tV (fn x 1) + tO (fn x 1))) (((an x_3) (qq (fn x 0))) Ψ)) -/ exact sp2 fun _ _ => sp2 fun _ _ => rfl
  have b : ∀ f g u v, Gam Ψ f g (gl u) (gl v) - Gam Ψ f g (pj u) (pj v) = Gam Ψ f g (qq u) (tV v + tO v) + Gam Ψ g f (qq v) (tV u + tO u) := fun f g u v => by
    --> f g : SF;  u v : ℕ
    --> ⊢ Gam Ψ f g (gl u) (gl v) - Gam Ψ f g (pj u) (pj v) = Gam Ψ f g (qq u) (tV v + tO v) + Gam Ψ g f (qq v) (tV u + tO u)
    rw [Gam_swap Ψ g f]; simp only [Gam, tV, sub_add_cancel, qq]; addl; sum_calc
  simp only [a, b, mul_add, sum_add_distrib, two_mul]; refine congrArg _ ?_
  --> ⊢ ∑ x ∈ range (nE * 4), ∑ x_1 ∈ range 9, ∑ x_2 ∈ range 9, CC x x_1 x_2 * Gam Ψ (bb x_2) (bb x_1) (qq (fn x 1)) (tV (fn x 0) + tO (fn x 0)) = ∑ x ∈ range (nE * 4), ∑ x_1 ∈ range 9, ∑ x_2 ∈ range 9, CC x x_1 x_2 * Gam Ψ (bb x_1) (bb x_2) (qq (fn x 0)) (tV (fn x 1) + tO (fn x 1))
  have l : ∀ k ∈ range (nE * 4), flp k ∈ range (nE * 4) := fun k => by simp only [mem_range, flp]; /-> k : ℕ  ⊢ k < nE * 4 → 2 * (k / 2) + (k + 1) % 2 < nE * 4 -/ omega
  refine sum_nbij' flp flp l l (fun k _ => by unfold flp; omega) (fun k _ => by unfold flp; omega) fun x _ => sp1 fun i _ => sp0 fun j _ => ?_
  --> x : ℕ;  x✝² : x ∈ range (nE * 4);  i : ℕ;  x✝¹ : i ∈ range 9;  j : ℕ;  x✝ : j ∈ range 9
  --> ⊢ CC x j i * Gam Ψ (bb i) (bb j) (qq (fn x 1)) (tV (fn x 0) + tO (fn x 0)) = CC (flp x) i j * Gam Ψ (bb i) (bb j) (qq (fn (flp x) 0)) (tV (fn (flp x) 1) + tO (fn (flp x) 1))
  have d : flp x / 4 = x / 4 := by unfold flp; /-> ⊢ (2 * (x / 2) + (x + 1) % 2) / 4 = x / 4 -/ omega
  have m : flp x % 4 / 2 = x % 4 / 2 := by unfold flp; /-> ⊢ (2 * (x / 2) + (x + 1) % 2) % 4 / 2 = x % 4 / 2 -/ omega
  have f0 : fn (flp x) 0 = fn x 1 := by simp only [fn, fng, d, m, show (0 + flp x % 4) % 2 = (1 + x % 4) % 2 by unfold flp; /-> ⊢ (0 + (2 * (x / 2) + (x + 1) % 2) % 4) % 2 = (1 + x % 4) % 2 -/ omega]
  have f1 : fn (flp x) 1 = fn x 0 := by simp only [fn, fng, d, m, show (1 + flp x % 4) % 2 = (0 + x % 4) % 2 by unfold flp; /-> ⊢ (1 + (2 * (x / 2) + (x + 1) % 2) % 4) % 2 = (0 + x % 4) % 2 -/ omega]
  rw [f0, f1]; refine congrArg₂ _ (sp0 fun b _ => sp0 fun k _ => ?_) rfl
  --> b : ℕ;  x✝¹ : b ∈ range 4;  k : ℕ;  x✝ : k ∈ range (no (b / 2))
  --> ⊢ am b k x * be b k j i = am b k (flp x) * be b k i j
  have c : sg (b * (flp x % 4)) = sg (b * (x % 4 + 1)) := sg_congr (by
    --> ⊢ b * (flp x % 4) % 2 = b * (x % 4 + 1) % 2
    rw [Nat.mul_mod, show flp x % 4 % 2 = (x % 4 + 1) % 2 by unfold flp; omega, ← Nat.mul_mod])
  simp only [am, be, chi, d, m, c, sg_add, mul_add b, mul_one]; /-> ⊢ sg (b * (x % 4)) * sg (b / 2 * (x % 4 / 2)) * tc b k (x / 4) * (Numerics.dl (pp (b / 2) k) j * Numerics.dl (pq (b / 2) k) i + sg b * (Numerics.dl (pq (b / 2) k) j * Numerics.dl (pp (b / 2) k) i)) = sg (b * (x % 4)) * sg b * sg (b / 2 * (x % 4 / 2)) * tc b k (x / 4) * (Numerics.dl (pp (b / 2) k) i * Numerics.dl (pq (b / 2) k) j + sg b * (Numerics.dl (pq (b / 2) k) i * Numerics.dl (pp (b / 2) k) j)) -/ rcases sg_cases b with h | h <;> rw [h] <;> ring

theorem lift3 : ∑ q ∈ range nK, gam Ψ (bb q) (rr q) ≤ e3 + T4 fun p q r s => ZY p q r s * G0f Ψ (bb p) (bb q) (bb r) (bb s) := by
  obtain ⟨Z, hZ⟩ : ∃ Z : ℕ → H 18, ∀ m, Z m = ∑ p ∈ range nK, ∑ q ∈ range nK, yy m p q • EE Ψ (bb p) (bb q) := ⟨_, fun _ => rfl⟩
  have h := (st.h3.mul 2).add (((HasI.sum (range (2 * nM)) fun m => ip_has (mulF (fD m) Ψ - FB (hD m) hS • Ψ) (Z m)).mul 2).add
    (HasI.sum (range (2 * nM)) fun m => ip_has (Z m) (Z m)))
  --> h : HasI (fun x => 2 * ((V3 fun i => (x i).1) * (ev x) Ψ ^ 2) + (2 * ∑ i ∈ range (2 * nM), (ev x) (mulF (fD i) Ψ - (FB (hD i)) hS • Ψ) * (ev x) (Z i) + ∑ i ∈ range (2 * nM), (ev x) (Z i) * (ev x) (Z i))) (2 * (↑(Nat.factorial 18) * e3) + (2 * ∑ i ∈ range (2 * nM), ↑(Nat.factorial 18) * (ip (mulF (fD i) Ψ - (FB (hD i)) hS • Ψ)) (Z i) + ∑ i ∈ range (2 * nM), ↑(Nat.factorial 18) * (ip (Z i)) (Z i)))
  replace h := le_of_le_of_eq (integral_nonneg fun y => ?_) h.2
  swap
  --> y : Fin 18 → Y
  --> ⊢ 0 y ≤ 2 * ((V3 fun i => (y i).1) * (ev y) Ψ ^ 2) + (2 * ∑ i ∈ range (2 * nM), (ev y) (mulF (fD i) Ψ - (FB (hD i)) hS • Ψ) * (ev y) (Z i) + ∑ i ∈ range (2 * nM), (ev y) (Z i) * (ev y) (Z i))
  · have a := sub_one (hD_sub F) fun m => ev y (Z m)
    --> a : (FB (∑ k ∈ range (2 * nM), (ev y) (Z k) • hD k)) (∑ k ∈ range (2 * nM), (ev y) (Z k) • hD k) ≤ ∑ k ∈ range (2 * nM), (ev y) (Z k) * (ev y) (Z k)
    have b := FB_nn F (ev y Ψ • (∑ i, Ph (y i).1 - hS) + ∑ m ∈ range (2 * nM), ev y (Z m) • hD m)
    --> b : 0 ≤ (FB ((ev y) Ψ • (∑ i, Ph (y i).1 - hS) + ∑ m ∈ range (2 * nM), (ev y) (Z m) • hD m)) ((ev y) Ψ • (∑ i, Ph (y i).1 - hS) + ∑ m ∈ range (2 * nM), (ev y) (Z m) • hD m)
    have c : ev y Ψ * FB (∑ m ∈ range (2 * nM), ev y (Z m) • hD m) (∑ i, Ph (y i).1 - hS) =
        ∑ m ∈ range (2 * nM), ev y (mulF (fD m) Ψ - FB (hD m) hS • Ψ) * ev y (Z m) := by
      rw [LinearMap.map_sum₂, mul_sum]; refine sp0 fun m _ => ?_
      --> m : ℕ;  x✝ : m ∈ range (2 * nM)  ⊢ (ev y) Ψ * (FB ((ev y) (Z m) • hD m)) (∑ i, Ph (y i).1 - hS) = …
      addl; simp only [map_sum, hD_P F, ev_mulF]; /-> ⊢ (ev y) Ψ * ((ev y) (Z m) * ∑ x, (fD m) (y x).1 - (ev y) (Z m) * (FB (hD m)) hS) = ((∑ x, (fD m) (y x).1) * (ev y) Ψ - (FB (hD m)) hS * (ev y) Ψ) * (ev y) (Z m) -/ ring
    simp only [V3, Pi.zero_apply]; rw [← c]; generalize ∑ i, Ph (y i).1 - hS = u at b ⊢
    --> u : ℕ → SF;  b : 0 ≤ (FB ((ev y) Ψ • u + …)) ((ev y) Ψ • u + …)
    --> ⊢ 0 ≤ 2 * ((FB u) u / 2 * (ev y) Ψ ^ 2) + (2 * ((ev y) Ψ * (FB (∑ m ∈ range (2 * nM), (ev y) (Z m) • hD m)) u) + …)
    addl at b; rw [FB_symm u (∑ _ ∈ _, _)] at b; /-> b : 0 ≤ (ev y) Ψ * ((ev y) Ψ * (FB u) u + (FB (∑ m ∈ range (2 * nM), (ev y) (Z m) • hD m)) u) + ((ev y) Ψ * (FB (∑ x ∈ range (2 * nM), (ev y) (Z x) • hD x)) u + (FB (∑ m ∈ range (2 * nM), (ev y) (Z m) • hD m)) (∑ m ∈ range (2 * nM), (ev y) (Z m) • hD m)) -/ linarith
  --> h : 0 ≤ 2 * (↑(Nat.factorial 18) * e3) + …
  have a : ∑ m ∈ range (2 * nM), ip (mulF (fD m) Ψ - FB (hD m) hS • Ψ) (Z m) = -∑ q ∈ range nK, gam Ψ (bb q) (rr q) := by
    rw [sp0 fun m _ => by rw [hZ, comm_eq _ _ _ _ _ _ fun p _ q _ => yy_anti m p q]]
    --> ⊢ ∑ a ∈ range (2 * nM), ∑ p ∈ range nK, ∑ q ∈ range nK, yy a p q * ((gam Ψ) ((sm (fD a)) (bb p))) (bb q) = …
    simp only [(gamP Ψ).symm (bb _) (rr _)]; simp only [fD, rr, YH]; /-> ⊢ ∑ a ∈ range (2 * nM), ∑ p ∈ range nK, ∑ q ∈ range nK, yy a p q * ((gam Ψ) ((sm (∑ f ∈ range nF, fT a f • gf f)) (bb p))) (bb q) = -∑ x ∈ range nK, ((gam Ψ) (∑ f ∈ range nF, ∑ p ∈ range nK, (-∑ m ∈ range (2 * nM), fT m f * yy m p x) • (sm (gf f)) (bb p))) (bb x) -/ sum_calc
  have b : ∑ m ∈ range (2 * nM), ip (Z m) (Z m) = 2 * T4 fun p q r s => ZY p q r s * G0f Ψ (bb p) (bb q) (bb r) (bb s) := by
    have : ∀ p q r s, ZY p q r s = (∑ m ∈ range (2 * nM), yy m p q * yy m r s) / 2 := fun p q r s => by
      --> p q r s : ℕ  ⊢ ZY p q r s = (∑ m ∈ range (2 * nM), yy m p q * yy m r s) / 2
      have := sum_blocks 2 nM fun z m => (if par p q = z then YA p q m else 0) * if par r s = z then YA r s m else 0
      --> this : (∑ i ∈ range (2 * nM), (if par p q = i / nM then YA p q (i % nM) else 0) * if par r s = i / nM then YA r s (i % nM) else 0) = ∑ b ∈ range 2, ∑ i ∈ range nM, (if par p q = b then YA p q i else 0) * if par r s = b then YA r s i else 0
      unfold yy; rw [this, sum2]
      --> ⊢ ZY p q r s = ((∑ i ∈ range nM, (if par p q = 0 then YA p q i else 0) * if par r s = 0 then YA r s i else 0) + ∑ i ∈ range nM, (if par p q = 1 then YA p q i else 0) * if par r s = 1 then YA r s i else 0) / 2
      have e : ∀ a b, par a b = 0 ∨ par a b = 1 := fun _ _ => Nat.mod_two_eq_zero_or_one _
      rcases e p q with a | a <;> rcases e r s with b | b <;> simp [ZY, a, b]
    simp only [hZ, T4, this, G0f_eq, LinearMap.map_sum₂]; /-> ⊢ ∑ x ∈ range (2 * nM), ∑ x_1 ∈ range nK, ∑ i ∈ range nK, (ip (yy x x_1 i • EE Ψ (bb x_1) (bb i))) (∑ p ∈ range nK, ∑ q ∈ range nK, yy x p q • EE Ψ (bb p) (bb q)) = 2 * ∑ x ∈ range nK, ∑ x_1 ∈ range nK, ∑ x_2 ∈ range nK, ∑ x_3 ∈ range nK, (∑ m ∈ range (2 * nM), yy m x x_1 * yy m x_2 x_3) / 2 * (ip (EE Ψ (bb x) (bb x_1))) (EE Ψ (bb x_2) (bb x_3)) -/ sum_calc
  simp only [← mul_sum] at h; rw [a, b] at h
  --> h : 0 ≤ 2 * (↑(Nat.factorial 18) * e3) + (2 * (↑(Nat.factorial 18) * -∑ q ∈ range nK, ((gam Ψ) (bb q)) (rr q)) + ↑(Nat.factorial 18) * (2 * T4 fun p q r s => ZY p q r s * G0f Ψ (bb p) (bb q) (bb r) (bb s)))
  have p : (0 : ℝ) < Nat.factorial 18 := by positivity
  exact le_of_mul_le_mul_left (by linarith) p

theorem total (hε : 0 < ε) : (econst - zconst) * ip Ψ Ψ ≤ e1 + e2 / 2 + e3 := by
  linarith only [lift1 F st hε (th Ψ), lift2 F st, couple (Ψ := Ψ), lift3 F st, theta_le Ψ F (GT_psd F), cert Ψ F]
end HP
end

theorem main : Facts → Claim (-152.6911) := fun F =>
  HP.claim_of F (fun _ h _ _ _ _ s => HP.total F s h) F.final_.1 F.final_.2
```
